# Energy of the ion SiNH₄⁺ (SMILES [NH2+]=[SiH2]): bounds proved in Lean

## Problem

I want rigorous lower and upper bounds on the ground-state energy of the ion SiNH₄⁺ (SMILES [NH2+]=[SiH2]), in hartree. It has 24 electrons, whose total spin is free. The Hamiltonian is the nonrelativistic Coulomb one, with fixed point nuclei, and the energy includes their repulsion. The Lean file below gives their positions in bohr.

## Result

The exact value is between -349.8296 and -346.136. The bounds differ by 1.1% of the size of the lower one.

## The claim in Lean 4

```lean
import Mathlib

open MeasureTheory

abbrev Space := EuclideanSpace ℝ (Fin 3)

/-- `N` quantum particles: their masses, their potential energy, and a condition on their wave function. -/
structure Particles (N : ℕ) where
  mass : Fin N → ℝ
  potential : (Fin N → Space) → ℝ
  Allowed : ((Fin N → Space) → ℝ) → Prop

def Particles.IsState {N : ℕ} (S : Particles N) (ψ : (Fin N → Space) → ℝ) : Prop :=
  ContDiff ℝ (⊤ : ℕ∞) ψ ∧ HasCompactSupport ψ ∧ S.Allowed ψ ∧ ∫ x, ψ x ^ 2 = 1

noncomputable def kinetic {N : ℕ} (mass : Fin N → ℝ) (ψ : (Fin N → Space) → ℝ)
    (x : Fin N → Space) : ℝ :=
  ∑ i, ∑ k, fderiv ℝ ψ x (Pi.single i (EuclideanSpace.single k 1)) ^ 2 / (2 * mass i)

noncomputable def Particles.energy {N : ℕ} (S : Particles N) (ψ : (Fin N → Space) → ℝ) : ℝ :=
  ∫ x, (kinetic S.mass ψ x + S.potential x * ψ x ^ 2)

noncomputable def Particles.groundEnergy {N : ℕ} (S : Particles N) : ℝ :=
  sInf (S.energy '' {ψ | S.IsState ψ})

/-- The Pauli principle for electrons, of which the first `up` have spin up and the rest spin down. -/
def Pauli {N : ℕ} (up : ℕ) (ψ : (Fin N → Space) → ℝ) : Prop :=
  ∀ i j : Fin N, i ≠ j → (i.val < up ↔ j.val < up) → ∀ x, ψ (x ∘ Equiv.swap i j) = -ψ x

/-- The Coulomb energy of electrons at `x`, among nuclei given as (charge, position). -/
noncomputable def coulomb {N : ℕ} (nuclei : List (ℝ × Space)) (x : Fin N → Space) : ℝ :=
  ∑ i, ((∑ j ∈ Finset.Iio i, 1 / ‖x i - x j‖) - (nuclei.map fun n => n.1 / ‖x i - n.2‖).sum)

/-- The Coulomb repulsion of the nuclei, with each pair counted once. -/
noncomputable def nuclearRepulsion : List (ℝ × Space) → ℝ
  | [] => 0
  | n :: rest => (rest.map fun m => n.1 * m.1 / ‖n.2 - m.2‖).sum + nuclearRepulsion rest

/-- `N` electrons, `up` of them with spin up, among fixed nuclei. -/
noncomputable def molecule (N up : ℕ) (nuclei : List (ℝ × Space)) : Particles N where
  mass _ := 1
  potential x := coulomb nuclei x + nuclearRepulsion nuclei
  Allowed := Pauli up

/-- The same particles, with a further condition on their wave function. -/
def Particles.restrict {N : ℕ} (S : Particles N) (P : ((Fin N → Space) → ℝ) → Prop) : Particles N :=
  { S with Allowed := fun ψ => S.Allowed ψ ∧ P ψ }

/-- The same particles, with `V` added to their potential energy. -/
def Particles.perturb {N : ℕ} (S : Particles N) (V : (Fin N → Space) → ℝ) : Particles N :=
  { S with potential := fun x => S.potential x + V x }

/-- The energy levels, by the min-max principle. They are counted from 0, with multiplicity. -/
noncomputable def Particles.level {N : ℕ} (S : Particles N) (k : ℕ) : ℝ :=
  sInf {E | ∃ ψ : Fin (k + 1) → (Fin N → Space) → ℝ, ∀ c : Fin (k + 1) → ℝ, ∑ a, c a ^ 2 = 1 →
    S.IsState (∑ a, c a • ψ a) ∧ S.energy (∑ a, c a • ψ a) ≤ E}

noncomputable def mean {N : ℕ} (f ψ : (Fin N → Space) → ℝ) : ℝ :=
  ∫ x, f x * ψ x ^ 2

/-- The value of `A` in the ground state, or its least value if there are several: the lower limit of
`A ψ` as the energy of `ψ` tends to the lowest. -/
noncomputable def Particles.groundValue {N : ℕ} (S : Particles N) (A : ((Fin N → Space) → ℝ) → ℝ) : ℝ :=
  sSup {a | ∃ ε > 0, ∀ ψ, S.IsState ψ → S.energy ψ ≤ S.groundEnergy + ε → a ≤ A ψ}

noncomputable def nuclei : List (ℝ × Space) :=
  [(7, !₂[0, 0, -2.03]), (14, !₂[0, 0, 1.124]), (1, !₂[-1.579, 0, -3.126]),
   (1, !₂[1.579, 0, -3.126]), (1, !₂[-2.441, 0, 2.361]), (1, !₂[2.441, 0, 2.361])]

noncomputable def quantity : ℝ :=
  (molecule 24 12 nuclei).groundEnergy

def Claim (bound : ℝ) : Prop :=
  bound ≤ quantity
```

## Numerical facts

These assertions were checked in ball arithmetic. The proof assumes them, as the proposition `Facts` about exact real numbers, with their definitions in the namespace `Numerics`. A body of `...` stands for an array in the certificate.

```python
# Left out here: 87 repetitive lines, which define qm_cell, qm_below_gaussian, qm_below_shell, qm_below_soft, qm_below_power, qm_below_poles, qm_gauss_derivative, qm_gauss_coefficient, qm_boys_down, qm_hermite_coulomb, qm_expansion, qm_product and more.

def below_g(c: Real, a: Real, n: Nat, r: Real, R: Real, k: Nat) -> Real:
    return (c if k == 0 else 0) if a == 0 else qm_below_gaussian(c, a, n, r, R, k)

bits = 64
def xN() -> Nat: ...
def xa0(i: Nat) -> Real: ...
def xi(i: Nat) -> Nat: ...
def xl0(i: Nat) -> Nat: ...
def fn(f: Nat) -> Nat: ...
def fc(f: Nat, m: Nat) -> Real: ...
def ft(f: Nat, m: Nat) -> Nat: ...
def fp(f: Nat) -> Nat: ...
def fd(f: Nat) -> Nat: ...
def fN() -> Nat: ...

def tri(a: Nat, b: Nat) -> Nat:
    return a * (a + 1) // 2 + b if b <= a else b * (b + 1) // 2 + a

def trN() -> Nat: ...
@table(trN())
def tr1(e: Nat) -> Nat:
    return 0 if e == 0 else (tr1(e - 1) if e < tri(tr1(e - 1) + 1, 0) else tr1(e - 1) + 1)

def tr2(e: Nat) -> Nat:
    return e - tri(tr1(e), 0)

@table(xN())
def xa(i: Nat) -> Real:
    return abs(xa0(i))

@table(xN())
def xA(i: Nat) -> Real:
    return (real(xi(i)) - 5000) / 1000

@table(xN())
def xl(i: Nat) -> Nat:
    return xl0(i) if 0 < xa(i) else 0

@table(xN(), xN())
def xp(i: Nat, j: Nat) -> Real:
    return xa(i) + xa(j)

@table(xN(), xN())
def xu(i: Nat, j: Nat) -> Real:
    return xa(j) * ((real(xi(j)) - xi(i)) / 1000) / xp(i, j) if 0 < xp(i, j) else 0

@table(xN(), xN())
def xP(i: Nat, j: Nat) -> Real:
    return xA(i) + xu(i, j)

def xB() -> Nat: ...
@table(xB(), xB(), 16)
def xE(i: Nat, j: Nat, t: Nat) -> Real:
    return 0 if xl(i) + xl(j) < t else (1 if xp(i, j) <= 0 else (
        (0 if t == 0 else xE(i - 1, j, t - 1) / (2 * xp(i, j))) + xu(i, j) * xE(i - 1, j, t) + (t + 1) * xE(i - 1, j, t + 1)
        if 0 < i and xl(i) == xl(i - 1) + 1 and xi(i - 1) == xi(i) and xa0(i - 1) == xa0(i) else (
        (0 if t == 0 else xE(i, j - 1, t - 1) / (2 * xp(i, j))) + xu(j, i) * xE(i, j - 1, t) + (t + 1) * xE(i, j - 1, t + 1)
        if 0 < j and xl(i) == 0 and xl(j) == xl(j - 1) + 1 and xi(j - 1) == xi(j) and xa0(j - 1) == xa0(j) else
        qm_product(xa(i), xA(i), xl(i), xa(j), xA(j), xl(j), t))))

@table(xN(), xN())
def x0(i: Nat, j: Nat) -> Real:
    return 1 if 0 < xl(i) + xl(j) or xp(i, j) <= 0 else qm_product(xa(i), xA(i), 0, xa(j), xA(j), 0, 0)

def xF(i: Nat, j: Nat, t: Nat) -> Real:
    return x0(i, j) if t == 0 and xl(i) == 0 and xl(j) == 0 else xE(i, j, t) if t % 2 == 0 else -xE(i, j, t)

def xconv(i: Nat, j: Nat, k: Nat, l: Nat, n: Nat) -> Real:
    o = n - (xl(i) + xl(j))
    return sum(xF(k, l, o + s) * xE(i, j, n - (o + s)) for s in range(min(n, xl(k) + xl(l)) + 1 - o))

def xrec(i: Nat, j: Nat, k: Nat, l: Nat, b: Real, x: Real, r: Nat, n: Nat, u: Real, v: Real) -> Real:
    return xconv(i, j, k, l, n) * u if r == 0 else xconv(i, j, k, l, n) * u + xrec(i, j, k, l, b, x, r - 1, n + 1, b * (x * u + n * v), u)

def xrec0(i: Nat, j: Nat, b: Real, bx: Real, nb: Real, r: Nat, n: Nat, u: Real, v: Real) -> Real:
    return xE(i, j, n) * u if r == 0 else xE(i, j, n) * u + xrec0(i, j, b, bx, nb + b, r - 1, n + 1, bx * u + nb * v, u)

xpi = pi

def xcore(i: Nat, j: Nat, k: Nat, l: Nat, g: Real) -> Real:
    x = xP(i, j) - xP(k, l)
    b = -(g + g)
    e = exp(-g * (x * x))
    return xF(k, l, 0) * xrec0(i, j, b, b * x, 0, xl(i) + xl(j), 0, e, 0) if xl(k) + xl(l) == 0 else xrec(i, j, k, l, b, x, xl(i) + xl(j) + (xl(k) + xl(l)), 0, e, 0)

def xI(i: Nat, j: Nat, k: Nat, l: Nat) -> Real:
    d = xp(i, j) + xp(k, l)
    return sqrt(xpi / d) * xcore(i, j, k, l, xp(i, j) * xp(k, l) / d)

def xJ(i: Nat, j: Nat, k: Nat, l: Nat, a: Real) -> Real:
    m = xp(i, j) * xp(k, l)
    d = m + a * (xp(i, j) + xp(k, l))
    return xpi / sqrt(d) * xcore(i, j, k, l, m * a / d)

def fA() -> Nat: ...
@table(fA())
def fs(f: Nat) -> Nat:
    return 1 if fn(f) == 1 and fc(f, 0) == 1 else 0

def fI(f: Nat, g: Nat, h: Nat, k: Nat) -> Real:
    return (xI(ft(f, 0), ft(g, 0), ft(h, 0), ft(k, 0))
        if fs(f) == 1 and fs(g) == 1 and fs(h) == 1 and fs(k) == 1 else
        sum(fc(f, a) * fc(g, b) * sum(fc(h, c) * fc(k, d) * xI(ft(f, a), ft(g, b), ft(h, c), ft(k, d))
        for c in range(fn(h)) for d in range(fn(k))) for a in range(fn(f)) for b in range(fn(g))))

def fJ(f: Nat, g: Nat, h: Nat, k: Nat, w: Real) -> Real:
    return 0 if fp(f) < 2 and fp(g) < 2 and fp(h) < 2 and fp(k) < 2 and (fp(f) + fp(g) + fp(h) + fp(k)) % 2 == 1 else (
        xJ(ft(f, 0), ft(g, 0), ft(h, 0), ft(k, 0), w)
        if fs(f) == 1 and fs(g) == 1 and fs(h) == 1 and fs(k) == 1 else
        sum(fc(f, a) * fc(g, b) * sum(fc(h, c) * fc(k, d) * xJ(ft(f, a), ft(g, b), ft(h, c), ft(k, d), w)
        for c in range(fn(h)) for d in range(fn(k))) for a in range(fn(f)) for b in range(fn(g))))

assert fn(0) == 1 and fc(0, 0) == 1 and xa0(ft(0, 0)) == 0
assert all(0 < xa(ft(f + 1, m)) for f in range(fN()) for m in range(fn(f + 1)))
assert all(2 <= fp(f) or all(xa0(ft(f, fn(f) - 1 - m)) == xa0(ft(f, m)) and xl(ft(f, fn(f) - 1 - m)) == xl(ft(f, m))
    and xi(ft(f, fn(f) - 1 - m)) + xi(ft(f, m)) == 10000 and fc(f, fn(f) - 1 - m) * (-1) ** xl(ft(f, m)) == (-1) ** fp(f) * fc(f, m)
    for m in range(fn(f))) for f in range(fN() + 1))
assert all(fn(fd(f + 1)) == fn(f + 1) * 3 and all(xa0(ft(fd(f + 1), m)) == xa0(ft(f + 1, m // 3)) and xi(ft(fd(f + 1), m)) == xi(ft(f + 1, m // 3))
    and xl(ft(fd(f + 1), m)) == xl(ft(f + 1, m // 3)) + 2 * (m % 3) - 2 and fc(fd(f + 1), m) == fc(f + 1, m // 3) * (
    real(xl(ft(f + 1, m // 3))) * (real(xl(ft(f + 1, m // 3))) - 1) if m % 3 == 0 else
    (-2 * xa(ft(f + 1, m // 3)) * (2 * xl(ft(f + 1, m // 3)) + 1) if m % 3 == 1 else 4 * xa(ft(f + 1, m // 3)) ** 2))
    for m in range(fn(f + 1) * 3)) for f in range(fN()))

def bas(n: Nat) -> Nat:
    return n % fN() + 1

def nX(c: Nat, k: Nat) -> Nat:
    return (5000 if c < 2 else 3421 if c == 2 else 6579 if c == 3 else 2559 if c == 4 else 7441) if k == 0 else 5000 if k == 1 else (2970 if c == 0 else 6124 if c == 1 else 1874 if c < 4 else 7361)

def nP(c: Nat, k: Nat) -> Real:
    return (real(nX(c, k)) - 5000) / 1000

def nZ(c: Nat) -> Real:
    return 7 if c == 0 else 14 if c == 1 else 1

def nd2(a: Nat, b: Nat) -> Real:
    return sum((nP(a, k) - nP(b, k)) ** 2 for k in range(3))

enn = sum(nZ(a) * nZ(b) / sqrt(nd2(a, b)) for a in range(6) for b in range(a))
assert 0 < fN()
def sl0(i0: Nat, i1: Nat, i2: Nat) -> Nat: ...
def da(i0: Nat, i1: Nat, i2: Nat) -> Nat: ...
def db(i0: Nat, i1: Nat, i2: Nat) -> Nat: ...
def dn(i0: Nat, i1: Nat) -> Nat: ...

@table(12, 300, 300)
def sl(z: Nat, a: Nat, b: Nat) -> Nat:
    return sl0(z, a, b) if sl0(z, a, b) % 8 < 4 and sl0(z, a, b) // 8 < dn(z, sl0(z, a, b) % 8) and da(z, sl0(z, a, b) % 8, sl0(z, a, b) // 8) == a and db(z, sl0(z, a, b) % 8, sl0(z, a, b) // 8) == b else 7

def xo(a: Nat, b: Nat) -> Nat:
    return (a + b) % 2 + 2 * ((a // 2 + b // 2) % 2)

def wt(z: Nat, g: Nat, m: Nat) -> Real:
    return 1 / 2 if da(z, g, m) == db(z, g, m) else 1

def pm(s: Nat, x: Real, y: Real) -> Real:
    return x + y if s == 0 else x - y

def UNp() -> Nat: ...
def UM() -> Nat: ...
def UMM() -> Nat: ...
def Upir(i0: Nat) -> Nat: ...
def Uir(i0: Nat) -> Nat: ...
def Ucl(i0: Nat) -> Nat: ...
def Up3(i0: Nat, i1: Nat) -> Nat: ...
def Ul(i0: Nat, i1: Nat) -> Nat: ...
def Un1(i0: Nat) -> Nat: ...
def Unk() -> Nat: ...
def Umc(i0: Nat) -> Real: ...
def Uma(i0: Nat) -> Real: ...
def Ulo(i0: Nat) -> Nat: ...
def Un0(i0: Nat) -> Nat: ...
def Uol(i0: Nat) -> Nat: ...
def Uon0(i0: Nat) -> Nat: ...
def Uno(i0: Nat) -> Nat: ...
def Upv(p: Nat, k: Nat) -> Nat:
    return bas(Ul(k, Up3(p, k)))

def Un(a: Nat) -> Nat:
    return min(Un0(a), UNp() - Ulo(a))

def Uon(p: Nat) -> Nat:
    return min(Uon0(p), UM() - Uol(p))

@table(UNp(), UNp())
def Ups(p: Nat, q: Nat) -> Nat:
    return sl(5, max(p, q), min(p, q)) // 8

assert all(sl(5, a, b) % 8 == xo(Upir(a), Upir(b)) for a in range(UNp()) for b in range(a + 1)) and all(db(5, g, m) <= da(5, g, m) and da(5, g, m) < UNp() and sl(5, da(5, g, m), db(5, g, m)) == 8 * m + g for g in range(4) for m in range(dn(5, g)))
assert all(Upir(p) < 4 and fp(Upv(p, 0)) == Upir(p) % 2 and fp(Upv(p, 1)) == Upir(p) // 2 for p in range(UNp()))
assert all(sl(7, p, q) % 8 == xo(Upir(p), Upir(q)) for p in range(UNp()) for q in range(UNp()))
assert all(1 < Ucl(b) or sl(6, q, b) % 8 == xo(Upir(q), Uir(b)) for q in range(UNp()) for b in range(UMM()))
assert all(Ucl(a) < Ucl(b) or (Ucl(a) == Ucl(b) and a < b) or (0 < Ucl(b) and 1 < Ucl(a)) or sl(8, a, b) % 8 == xo(Uir(a), Uir(b)) for a in range(UMM()) for b in range(UMM()))
assert all(Upir(Ulo(a) + m) == Uir(a) for a in range(UMM()) for m in range(Un(a)))
def C1(i0: Nat, i1: Nat) -> Real: ...
def t0(i0: Nat, i1: Nat, i2: Nat, i3: Nat) -> Real: ...
def Ua(i0: Nat) -> Real: ...
def Uc(i0: Nat) -> Real: ...
def Unu(i0: Nat) -> Nat: ...
def Uo(i0: Nat, i1: Nat) -> Nat: ...
def UnT() -> Nat: ...
def Ueps() -> Real: ...
def Ug(i0: Nat) -> Real: ...
def UgN() -> Nat: ...
def vlo(i0: Nat) -> Nat: ...
def vn(i0: Nat) -> Nat: ...
@table(Un1(0), Un1(0), UnT())
def Ux0(a: Nat, b: Nat, t: Nat) -> Real:
    return fI(bas(Ul(0, a)), bas(Ul(0, b)), Uo(t, 0), 0)

@table(Un1(1), Un1(1), UnT())
def Ux1(a: Nat, b: Nat, t: Nat) -> Real:
    return fI(bas(Ul(1, a)), bas(Ul(1, b)), Uo(t, 1), 0)

@table(Un1(2), Un1(2), UnT())
def Ux2(a: Nat, b: Nat, t: Nat) -> Real:
    return fI(bas(Ul(2, a)), bas(Ul(2, b)), Uo(t, 2), 0)

def Uov(a: Nat, p: Nat, q: Nat) -> Real:
    return fI(fd(Upv(p, 0)) if 0 == a else Upv(p, 0), Upv(q, 0), 0, 0) * fI(fd(Upv(p, 1)) if 1 == a else Upv(p, 1), Upv(q, 1), 0, 0) * fI(fd(Upv(p, 2)) if 2 == a else Upv(p, 2), Upv(q, 2), 0, 0)

@table(UNp(), UNp())
def US(p: Nat, q: Nat) -> Real:
    return Uov(3, p, q) if Upir(p) == Upir(q) else 0

@table(UNp(), UNp())
def UH(p: Nat, q: Nat) -> Real:
    return sum(-1 / 2 * Uov(a, p, q) for a in range(3)) + sum(Uc(t) * (Ux0(Up3(p, 0), Up3(q, 0), t) * Ux1(Up3(p, 1), Up3(q, 1), t) * Ux2(Up3(p, 2), Up3(q, 2), t)) for t in range(UnT()))

@table(UMM(), UNp())
def USC(i: Nat, p: Nat) -> Real:
    return sum(US(p, q) * C1(i, q) for q in range(UNp()))

@table(UMM(), UMM())
def UW(i: Nat, j: Nat) -> Real:
    return sum(C1(j, p) * USC(i, p) for p in range(UNp())) - sum(UW(k, j) * UW(k, i) / UW(k, k) for k in range(i))

@table(UMM(), UNp())
def UC0(i: Nat, p: Nat) -> Real:
    return (C1(i, p) - sum(UW(k, i) / sqrt(UW(k, k)) * UC0(k, p) for k in range(i))) / sqrt(UW(i, i))

@table(UMM(), UNp())
def Uh1(b: Nat, p: Nat) -> Real:
    return sum(UH(p, q) * UC0(b, q) for q in range(UNp()))

def Uh(a: Nat, b: Nat) -> Real:
    return sum(UC0(a, p) * Uh1(b, p) for p in range(UNp()))

def oir(i: Nat) -> Nat:
    return Uir(UM() + i)

@table(12, 12, UM(), UM())
def tt(i: Nat, j: Nat, a: Nat, b: Nat) -> Real:
    return t0(i, j, a, b) + t0(j, i, b, a) if xo(Uir(a), Uir(b)) == xo(oir(i), oir(j)) else 0

@table(12, 12, UM(), UM())
def tu(i: Nat, j: Nat, a: Nat, b: Nat) -> Real:
    return 2 * tt(i, j, a, b) - tt(j, i, a, b)

def UZ(g: Nat, s: Nat, o: Nat, a: Nat, b: Nat) -> Real:
    return pm(s, tt(da(9, g, o), db(9, g, o), a, b), tt(db(9, g, o), da(9, g, o), a, b)) if xo(Uir(a), Uir(b)) == g else 0

def rr1(a: Nat, i: Nat, b: Nat, j: Nat, k: Nat, o: Nat, n: Nat) -> Real:
    return sum(tt(i, k, a, o + c) * tu(j, k, b, o + c) + tt(k, i, a, o + c) * tu(k, j, b, o + c) for c in range(n))

def nR1(a: Nat, i: Nat, b: Nat, j: Nat) -> Real:
    return sum(rr1(a, i, b, j, k, vlo(xo(Uir(a), xo(oir(i), oir(k)))), vn(xo(Uir(a), xo(oir(i), oir(k))))) for k in range(12))

def rr2(a: Nat, i: Nat, b: Nat, j: Nat, k: Nat, o: Nat, n: Nat) -> Real:
    return sum(tu(i, k, a, o + c) * tu(j, k, b, o + c) for c in range(n))

def nR2(a: Nat, i: Nat, b: Nat, j: Nat) -> Real:
    return sum(rr2(a, i, b, j, k, vlo(xo(Uir(a), xo(oir(i), oir(k)))), vn(xo(Uir(a), xo(oir(i), oir(k))))) for k in range(12))

@table(UM(), UM())
def nGV(a: Nat, b: Nat) -> Real:
    return sum(nR1(a, i, b, i) for i in range(12)) if Uir(a) == Uir(b) else 0

@table(12, 12, 12, 12)
def nGO(i: Nat, j: Nat, k: Nat, l: Nat) -> Real:
    return sum(tt(i, j, a, vlo(xo(Uir(a), xo(oir(i), oir(j)))) + b) * tu(k, l, a, vlo(xo(Uir(a), xo(oir(i), oir(j)))) + b) + tt(j, i, a, vlo(xo(Uir(a), xo(oir(i), oir(j)))) + b) * tu(l, k, a, vlo(xo(Uir(a), xo(oir(i), oir(j)))) + b) for a in range(UM()) for b in range(vn(xo(Uir(a), xo(oir(i), oir(j))))))

def nGH(i: Nat, k: Nat) -> Real:
    return sum(nGO(i, j, k, j) for j in range(12))

nNN = 1 + sum(nGV(a, a) for a in range(UM())) / 2
lam = 1 + 192 * Ueps()
def kd(i: Nat, j: Nat) -> Real:
    return 1 if i == j else 0

def PU(c: Nat, r:Real, R:Real, k: Nat) -> Real:
    return qm_below_poles(0, nZ(c), 8, r, R, k) + sum(below_g(lam * Uc(t) if Unu(t) == c else 0, abs(Ua(t)), 8, r, R, k) for t in range(UnT()))

def PV(r:Real, R:Real, k: Nat) -> Real:
    return qm_below_poles(Ueps(), -1, 8, r, R, k) + sum(below_g(lam * Umc(t), abs(Uma(t)), 8, r, R, k) for t in range(Unk()))

assert all(sl(9, a, b) % 8 == xo(oir(a), oir(b)) for a in range(12) for b in range(a + 1)) and all(db(9, g, m) <= da(9, g, m) and da(9, g, m) < 12 and sl(9, da(9, g, m), db(9, g, m)) == 8 * m + g for g in range(4) for m in range(dn(9, g)))
assert 0 < Ueps() and 0 < UgN() and Ug(0) == 0 and Ug(UgN()) == 0 and all(0 <= PV(Ug(i), Ug(i + 1), 0) + sum(min(0, PV(Ug(i), Ug(i + 1), k + 1)) for k in range(8)) for i in range(UgN())) and all(all(0 <= PU(c, Ug(i), Ug(i + 1), 0) + sum(min(0, PU(c, Ug(i), Ug(i + 1), k + 1)) for k in range(8)) for i in range(UgN())) for c in range(6))
assert all(Unu(t) < 6 and all(fn(Uo(t, k)) == 1 and fc(Uo(t, k), 0) == 1 and xl(ft(Uo(t, k), 0)) == 0 and xa0(ft(Uo(t, k), 0)) == Ua(t) and xi(ft(Uo(t, k), 0)) == nX(Unu(t), k) for k in range(3)) for t in range(UnT()))
assert UMM() == UM() + 12 and all(0 < UW(a, a) and all((Uir(a) == Upir(p) and (Ulo(a) <= p and p < Ulo(a) + Un(a)) and (UM() <= a or (Uol(p) <= a and a < Uol(p) + Uon(p)))) or UC0(a, p) == 0 for p in range(UNp())) for a in range(UMM()))
assert all(Uir(a) < 4 and vlo(Uir(a)) <= a and a < vlo(Uir(a)) + vn(Uir(a)) for a in range(UM())) and all(vn(g) <= UM() - vlo(g) for g in range(4))
assert all(Ucl(UM() + i) == 0 for i in range(12))
def UC(a: Nat, p: Nat) -> Real:
    return UC0(a, p) if Uir(a) == Upir(p) and (Ulo(a) <= p and p < Ulo(a) + Un(a)) and (UM() <= a or (Uol(p) <= a and a < Uol(p) + Uon(p))) else 0

def UJ0(e: Nat, k: Nat) -> Real:
    return fJ(bas(Ul(0, tr1(tr1(e)))), bas(Ul(0, tr2(tr1(e)))), bas(Ul(0, tr1(tr2(e)))), bas(Ul(0, tr2(tr2(e)))), abs(Uma(k)))

def UJ1(e: Nat, k: Nat) -> Real:
    return Umc(k) * fJ(bas(Ul(1, tr1(tr1(e)))), bas(Ul(1, tr2(tr1(e)))), bas(Ul(1, tr1(tr2(e)))), bas(Ul(1, tr2(tr2(e)))), abs(Uma(k)))

def UJ2(e: Nat, k: Nat) -> Real:
    return fJ(bas(Ul(2, tr1(tr1(e)))), bas(Ul(2, tr2(tr1(e)))), bas(Ul(2, tr1(tr2(e)))), bas(Ul(2, tr2(tr2(e)))), abs(Uma(k)))

def UE(p: Nat, r: Nat, q: Nat, s: Nat) -> Real:
    e0 = tri(tri(Up3(p, 0), Up3(r, 0)), tri(Up3(q, 0), Up3(s, 0)))
    e1 = tri(tri(Up3(p, 1), Up3(r, 1)), tri(Up3(q, 1), Up3(s, 1)))
    e2 = tri(tri(Up3(p, 2), Up3(r, 2)), tri(Up3(q, 2), Up3(s, 2)))
    return sum(UJ0(e0, k) * UJ1(e1, k) * UJ2(e2, k) for k in range(Unk()))

def UET0(e: Nat) -> Real:
    return UE(da(5, 0, tr1(e)), db(5, 0, tr1(e)), da(5, 0, tr2(e)), db(5, 0, tr2(e)))

def UET1(e: Nat) -> Real:
    return UE(da(5, 1, tr1(e)), db(5, 1, tr1(e)), da(5, 1, tr2(e)), db(5, 1, tr2(e)))

def UET2(e: Nat) -> Real:
    return UE(da(5, 2, tr1(e)), db(5, 2, tr1(e)), da(5, 2, tr2(e)), db(5, 2, tr2(e)))

def UET3(e: Nat) -> Real:
    return UE(da(5, 3, tr1(e)), db(5, 3, tr1(e)), da(5, 3, tr2(e)), db(5, 3, tr2(e)))

def UET(g: Nat, e: Nat) -> Real:
    return UET0(e) if g == 0 else UET1(e) if g == 1 else UET2(e) if g == 2 else UET3(e)

def UETf(g: Nat, e: Nat) -> Real:
    return UE(da(5, g, tr1(e)), db(5, g, tr1(e)), da(5, g, tr2(e)), db(5, g, tr2(e)))

def UA0(u: Nat, q: Nat, b: Nat) -> Real:
    o = Ulo(b)
    return sum(UC(b, o + m) * UET0(tri(u, Ups(q, o + m))) for m in range(Un(b)))

def UA1(u: Nat, q: Nat, b: Nat) -> Real:
    o = Ulo(b)
    return sum(UC(b, o + m) * UET1(tri(u, Ups(q, o + m))) for m in range(Un(b)))

def UA2(u: Nat, q: Nat, b: Nat) -> Real:
    o = Ulo(b)
    return sum(UC(b, o + m) * UET2(tri(u, Ups(q, o + m))) for m in range(Un(b)))

def UA3(u: Nat, q: Nat, b: Nat) -> Real:
    o = Ulo(b)
    return sum(UC(b, o + m) * UET3(tri(u, Ups(q, o + m))) for m in range(Un(b)))

def UA(g: Nat, u: Nat, q: Nat, b: Nat) -> Real:
    return UA0(u, q, b) if g == 0 else UA1(u, q, b) if g == 1 else UA2(u, q, b) if g == 2 else UA3(u, q, b)

def UAf(g: Nat, u: Nat, q: Nat, b: Nat) -> Real:
    o = Ulo(b)
    return sum(UC(b, o + m) * UET(g, tri(u, Ups(q, o + m))) for m in range(Un(b)))

def UTA0(u: Nat, v: Nat) -> Real:
    return UA(0, u, da(6, 0, v), db(6, 0, v))

def UTA1(u: Nat, v: Nat) -> Real:
    return UA(1, u, da(6, 1, v), db(6, 1, v))

def UTA2(u: Nat, v: Nat) -> Real:
    return UA(2, u, da(6, 2, v), db(6, 2, v))

def UTA3(u: Nat, v: Nat) -> Real:
    return UA(3, u, da(6, 3, v), db(6, 3, v))

def UTA(g: Nat, u: Nat, v: Nat) -> Real:
    return UTA0(u, v) if g == 0 else UTA1(u, v) if g == 1 else UTA2(u, v) if g == 2 else UTA3(u, v)

def UTAf(g: Nat, u: Nat, v: Nat) -> Real:
    return UA(g, u, da(6, g, v), db(6, g, v))

def UB0(v: Nat, p: Nat, b: Nat) -> Real:
    o = Ulo(b)
    return sum(UC(b, o + m) * UTA0(Ups(p, o + m), v) for m in range(Un(b)))

def UB1(v: Nat, p: Nat, b: Nat) -> Real:
    o = Ulo(b)
    return sum(UC(b, o + m) * UTA1(Ups(p, o + m), v) for m in range(Un(b)))

def UB2(v: Nat, p: Nat, b: Nat) -> Real:
    o = Ulo(b)
    return sum(UC(b, o + m) * UTA2(Ups(p, o + m), v) for m in range(Un(b)))

def UB3(v: Nat, p: Nat, b: Nat) -> Real:
    o = Ulo(b)
    return sum(UC(b, o + m) * UTA3(Ups(p, o + m), v) for m in range(Un(b)))

def UB(g: Nat, v: Nat, p: Nat, b: Nat) -> Real:
    return UB0(v, p, b) if g == 0 else UB1(v, p, b) if g == 1 else UB2(v, p, b) if g == 2 else UB3(v, p, b)

def UBf(g: Nat, v: Nat, p: Nat, b: Nat) -> Real:
    o = Ulo(b)
    return sum(UC(b, o + m) * UTA(g, Ups(p, o + m), v) for m in range(Un(b)))

def UTB0(w: Nat, x: Nat) -> Real:
    return UB(sl(6, db(7, 0, w), db(8, 0, x)) % 8, sl(6, db(7, 0, w), db(8, 0, x)) // 8, da(7, 0, w), da(8, 0, x))

def UTB1(w: Nat, x: Nat) -> Real:
    return UB(sl(6, db(7, 1, w), db(8, 1, x)) % 8, sl(6, db(7, 1, w), db(8, 1, x)) // 8, da(7, 1, w), da(8, 1, x))

def UTB2(w: Nat, x: Nat) -> Real:
    return UB(sl(6, db(7, 2, w), db(8, 2, x)) % 8, sl(6, db(7, 2, w), db(8, 2, x)) // 8, da(7, 2, w), da(8, 2, x))

def UTB3(w: Nat, x: Nat) -> Real:
    return UB(sl(6, db(7, 3, w), db(8, 3, x)) % 8, sl(6, db(7, 3, w), db(8, 3, x)) // 8, da(7, 3, w), da(8, 3, x))

def UTB(g: Nat, w: Nat, x: Nat) -> Real:
    return UTB0(w, x) if g == 0 else UTB1(w, x) if g == 1 else UTB2(w, x) if g == 2 else UTB3(w, x)

def UTBf(g: Nat, w: Nat, x: Nat) -> Real:
    return UB(sl(6, db(7, g, w), db(8, g, x)) % 8, sl(6, db(7, g, w), db(8, g, x)) // 8, da(7, g, w), da(8, g, x))

def UD0(x: Nat, p: Nat, b: Nat) -> Real:
    o = Ulo(b)
    return sum(UC(b, o + m) * UTB0(sl(7, p, o + m) // 8, x) for m in range(Un(b)))

def UD1(x: Nat, p: Nat, b: Nat) -> Real:
    o = Ulo(b)
    return sum(UC(b, o + m) * UTB1(sl(7, p, o + m) // 8, x) for m in range(Un(b)))

def UD2(x: Nat, p: Nat, b: Nat) -> Real:
    o = Ulo(b)
    return sum(UC(b, o + m) * UTB2(sl(7, p, o + m) // 8, x) for m in range(Un(b)))

def UD3(x: Nat, p: Nat, b: Nat) -> Real:
    o = Ulo(b)
    return sum(UC(b, o + m) * UTB3(sl(7, p, o + m) // 8, x) for m in range(Un(b)))

def UD(g: Nat, x: Nat, p: Nat, b: Nat) -> Real:
    return UD0(x, p, b) if g == 0 else UD1(x, p, b) if g == 1 else UD2(x, p, b) if g == 2 else UD3(x, p, b)

def UDf(g: Nat, x: Nat, p: Nat, b: Nat) -> Real:
    o = Ulo(b)
    return sum(UC(b, o + m) * UTB(g, sl(7, p, o + m) // 8, x) for m in range(Un(b)))

def UTD0(x: Nat, v: Nat) -> Real:
    return UD(0, x, da(6, 0, v), db(6, 0, v))

def UTD1(x: Nat, v: Nat) -> Real:
    return UD(1, x, da(6, 1, v), db(6, 1, v))

def UTD2(x: Nat, v: Nat) -> Real:
    return UD(2, x, da(6, 2, v), db(6, 2, v))

def UTD3(x: Nat, v: Nat) -> Real:
    return UD(3, x, da(6, 3, v), db(6, 3, v))

def UTD(g: Nat, x: Nat, v: Nat) -> Real:
    return UTD0(x, v) if g == 0 else UTD1(x, v) if g == 1 else UTD2(x, v) if g == 2 else UTD3(x, v)

def UTDf(g: Nat, x: Nat, v: Nat) -> Real:
    return UD(g, x, da(6, g, v), db(6, g, v))

def UHD0(x: Nat, d: Nat, b: Nat) -> Real:
    o = Ulo(b)
    return sum(UC(b, o + m) * UTD0(x, sl(6, o + m, d) // 8) for m in range(Un(b)))

def UHD1(x: Nat, d: Nat, b: Nat) -> Real:
    o = Ulo(b)
    return sum(UC(b, o + m) * UTD1(x, sl(6, o + m, d) // 8) for m in range(Un(b)))

def UHD2(x: Nat, d: Nat, b: Nat) -> Real:
    o = Ulo(b)
    return sum(UC(b, o + m) * UTD2(x, sl(6, o + m, d) // 8) for m in range(Un(b)))

def UHD3(x: Nat, d: Nat, b: Nat) -> Real:
    o = Ulo(b)
    return sum(UC(b, o + m) * UTD3(x, sl(6, o + m, d) // 8) for m in range(Un(b)))

def UHD(g: Nat, x: Nat, d: Nat, b: Nat) -> Real:
    return UHD0(x, d, b) if g == 0 else UHD1(x, d, b) if g == 1 else UHD2(x, d, b) if g == 2 else UHD3(x, d, b)

def UHDf(g: Nat, x: Nat, d: Nat, b: Nat) -> Real:
    o = Ulo(b)
    return sum(UC(b, o + m) * UTD(g, x, sl(6, o + m, d) // 8) for m in range(Un(b)))

def UF0(x: Nat, p: Nat, b: Nat) -> Real:
    o = Ulo(b)
    return sum(UC(b, o + m) * UTB0(sl(7, o + m, p) // 8, x) for m in range(Un(b)))

def UF1(x: Nat, p: Nat, b: Nat) -> Real:
    o = Ulo(b)
    return sum(UC(b, o + m) * UTB1(sl(7, o + m, p) // 8, x) for m in range(Un(b)))

def UF2(x: Nat, p: Nat, b: Nat) -> Real:
    o = Ulo(b)
    return sum(UC(b, o + m) * UTB2(sl(7, o + m, p) // 8, x) for m in range(Un(b)))

def UF3(x: Nat, p: Nat, b: Nat) -> Real:
    o = Ulo(b)
    return sum(UC(b, o + m) * UTB3(sl(7, o + m, p) // 8, x) for m in range(Un(b)))

def UF(g: Nat, x: Nat, p: Nat, b: Nat) -> Real:
    return UF0(x, p, b) if g == 0 else UF1(x, p, b) if g == 1 else UF2(x, p, b) if g == 2 else UF3(x, p, b)

def UFf(g: Nat, x: Nat, p: Nat, b: Nat) -> Real:
    o = Ulo(b)
    return sum(UC(b, o + m) * UTB(g, sl(7, o + m, p) // 8, x) for m in range(Un(b)))

def UTF0(x: Nat, v: Nat) -> Real:
    return UF(0, x, da(6, 0, v), db(6, 0, v))

def UTF1(x: Nat, v: Nat) -> Real:
    return UF(1, x, da(6, 1, v), db(6, 1, v))

def UTF2(x: Nat, v: Nat) -> Real:
    return UF(2, x, da(6, 2, v), db(6, 2, v))

def UTF3(x: Nat, v: Nat) -> Real:
    return UF(3, x, da(6, 3, v), db(6, 3, v))

def UTF(g: Nat, x: Nat, v: Nat) -> Real:
    return UTF0(x, v) if g == 0 else UTF1(x, v) if g == 1 else UTF2(x, v) if g == 2 else UTF3(x, v)

def UTFf(g: Nat, x: Nat, v: Nat) -> Real:
    return UF(g, x, da(6, g, v), db(6, g, v))

def UHF0(x: Nat, d: Nat, b: Nat) -> Real:
    o = Ulo(b)
    return sum(UC(b, o + m) * UTF0(x, sl(6, o + m, d) // 8) for m in range(Un(b)))

def UHF1(x: Nat, d: Nat, b: Nat) -> Real:
    o = Ulo(b)
    return sum(UC(b, o + m) * UTF1(x, sl(6, o + m, d) // 8) for m in range(Un(b)))

def UHF2(x: Nat, d: Nat, b: Nat) -> Real:
    o = Ulo(b)
    return sum(UC(b, o + m) * UTF2(x, sl(6, o + m, d) // 8) for m in range(Un(b)))

def UHF3(x: Nat, d: Nat, b: Nat) -> Real:
    o = Ulo(b)
    return sum(UC(b, o + m) * UTF3(x, sl(6, o + m, d) // 8) for m in range(Un(b)))

def UHF(g: Nat, x: Nat, d: Nat, b: Nat) -> Real:
    return UHF0(x, d, b) if g == 0 else UHF1(x, d, b) if g == 1 else UHF2(x, d, b) if g == 2 else UHF3(x, d, b)

def UHFf(g: Nat, x: Nat, d: Nat, b: Nat) -> Real:
    o = Ulo(b)
    return sum(UC(b, o + m) * UTF(g, x, sl(6, o + m, d) // 8) for m in range(Un(b)))

def Ufin0(a: Nat, b: Nat, c: Nat, d: Nat) -> Real:
    return UHF(sl(8, a, b) % 8, sl(8, a, b) // 8, c, d) if Ucl(c) < Ucl(d) else UHD(sl(8, a, b) % 8, sl(8, a, b) // 8, d, c)

def Ufin(a: Nat, b: Nat, c: Nat, d: Nat) -> Real:
    return Ufin0(b, a, d, c) if Ucl(a) < Ucl(b) or (Ucl(a) == Ucl(b) and a < b) else Ufin0(a, b, c, d)

def UZA0(s: Nat, o: Nat, a: Nat, b: Nat) -> Real:
    return UZ(0, s, o, a, b)

def UZA1(s: Nat, o: Nat, a: Nat, b: Nat) -> Real:
    return UZ(1, s, o, a, b)

def UZA2(s: Nat, o: Nat, a: Nat, b: Nat) -> Real:
    return UZ(2, s, o, a, b)

def UZA3(s: Nat, o: Nat, a: Nat, b: Nat) -> Real:
    return UZ(3, s, o, a, b)

def UZA(g: Nat, s: Nat, o: Nat, a: Nat, b: Nat) -> Real:
    return UZA0(s, o, a, b) if g == 0 else UZA1(s, o, a, b) if g == 1 else UZA2(s, o, a, b) if g == 2 else UZA3(s, o, a, b)

def UZAf(g: Nat, s: Nat, o: Nat, a: Nat, b: Nat) -> Real:
    return UZ(g, s, o, a, b)

def UZB0(s: Nat, o: Nat, q: Nat, a: Nat) -> Real:
    return sum(UC(Uol(q) + m, q) * UZA0(s, o, a, Uol(q) + m) for m in range(Uon(q)))

def UZB1(s: Nat, o: Nat, q: Nat, a: Nat) -> Real:
    return sum(UC(Uol(q) + m, q) * UZA1(s, o, a, Uol(q) + m) for m in range(Uon(q)))

def UZB2(s: Nat, o: Nat, q: Nat, a: Nat) -> Real:
    return sum(UC(Uol(q) + m, q) * UZA2(s, o, a, Uol(q) + m) for m in range(Uon(q)))

def UZB3(s: Nat, o: Nat, q: Nat, a: Nat) -> Real:
    return sum(UC(Uol(q) + m, q) * UZA3(s, o, a, Uol(q) + m) for m in range(Uon(q)))

def UZB(g: Nat, s: Nat, o: Nat, q: Nat, a: Nat) -> Real:
    return UZB0(s, o, q, a) if g == 0 else UZB1(s, o, q, a) if g == 1 else UZB2(s, o, q, a) if g == 2 else UZB3(s, o, q, a)

def UZBf(g: Nat, s: Nat, o: Nat, q: Nat, a: Nat) -> Real:
    return sum(UC(Uol(q) + m, q) * UZA(g, s, o, a, Uol(q) + m) for m in range(Uon(q)))

def Uz0(s: Nat, o: Nat, P: Nat) -> Real:
    return wt(5, 0, P) * sum(UC(Uol(da(5, 0, P)) + m, da(5, 0, P)) * UZB0(s, o, db(5, 0, P), Uol(da(5, 0, P)) + m) for m in range(Uon(da(5, 0, P))))

def Uz1(s: Nat, o: Nat, P: Nat) -> Real:
    return wt(5, 1, P) * sum(UC(Uol(da(5, 1, P)) + m, da(5, 1, P)) * UZB1(s, o, db(5, 1, P), Uol(da(5, 1, P)) + m) for m in range(Uon(da(5, 1, P))))

def Uz2(s: Nat, o: Nat, P: Nat) -> Real:
    return wt(5, 2, P) * sum(UC(Uol(da(5, 2, P)) + m, da(5, 2, P)) * UZB2(s, o, db(5, 2, P), Uol(da(5, 2, P)) + m) for m in range(Uon(da(5, 2, P))))

def Uz3(s: Nat, o: Nat, P: Nat) -> Real:
    return wt(5, 3, P) * sum(UC(Uol(da(5, 3, P)) + m, da(5, 3, P)) * UZB3(s, o, db(5, 3, P), Uol(da(5, 3, P)) + m) for m in range(Uon(da(5, 3, P))))

def Uz(g: Nat, s: Nat, o: Nat, P: Nat) -> Real:
    return Uz0(s, o, P) if g == 0 else Uz1(s, o, P) if g == 1 else Uz2(s, o, P) if g == 2 else Uz3(s, o, P)

def Uzf(g: Nat, s: Nat, o: Nat, P: Nat) -> Real:
    return wt(5, g, P) * sum(UC(Uol(da(5, g, P)) + m, da(5, g, P)) * UZB(g, s, o, db(5, g, P), Uol(da(5, g, P)) + m) for m in range(Uon(da(5, g, P))))

def UEE(p: Nat, r: Nat, q: Nat, s: Nat) -> Real:
    return UET(sl(5, max(p, r), min(p, r)) % 8, tri(Ups(p, r), Ups(q, s)))

def UR(g: Nat, s: Nat, P: Nat, Q: Nat) -> Real:
    return pm(s, UEE(da(5, g, P), da(5, g, Q), db(5, g, P), db(5, g, Q)), UEE(da(5, g, P), db(5, g, Q), db(5, g, P), da(5, g, Q)))

def Urow0(s: Nat, P: Nat) -> Real:
    @table(P + 1)
    def RT(Q: Nat) -> Real:
        return UR(0, s, P, Q)
    return sum(wt(9, 0, o) * (2 * (Uz0(s, o, P) * (2 * sum(RT(Q) * Uz0(s, o, Q) for Q in range(P)) + RT(P) * Uz0(s, o, P)))) for o in range(dn(9, 0)))

def Urow1(s: Nat, P: Nat) -> Real:
    @table(P + 1)
    def RT(Q: Nat) -> Real:
        return UR(1, s, P, Q)
    return sum(wt(9, 1, o) * (2 * (Uz1(s, o, P) * (2 * sum(RT(Q) * Uz1(s, o, Q) for Q in range(P)) + RT(P) * Uz1(s, o, P)))) for o in range(dn(9, 1)))

def Urow2(s: Nat, P: Nat) -> Real:
    @table(P + 1)
    def RT(Q: Nat) -> Real:
        return UR(2, s, P, Q)
    return sum(wt(9, 2, o) * (2 * (Uz2(s, o, P) * (2 * sum(RT(Q) * Uz2(s, o, Q) for Q in range(P)) + RT(P) * Uz2(s, o, P)))) for o in range(dn(9, 2)))

def Urow3(s: Nat, P: Nat) -> Real:
    @table(P + 1)
    def RT(Q: Nat) -> Real:
        return UR(3, s, P, Q)
    return sum(wt(9, 3, o) * (2 * (Uz3(s, o, P) * (2 * sum(RT(Q) * Uz3(s, o, Q) for Q in range(P)) + RT(P) * Uz3(s, o, P)))) for o in range(dn(9, 3)))

def Urow(g: Nat, s: Nat, P: Nat) -> Real:
    return Urow0(s, P) if g == 0 else Urow1(s, P) if g == 1 else Urow2(s, P) if g == 2 else Urow3(s, P)

def Urowf(g: Nat, s: Nat, P: Nat) -> Real:
    @table(P + 1)
    def RT(Q: Nat) -> Real:
        return UR(g, s, P, Q)
    return sum(wt(9, g, o) * (2 * (Uz(g, s, o, P) * (2 * sum(RT(Q) * Uz(g, s, o, Q) for Q in range(P)) + RT(P) * Uz(g, s, o, P)))) for o in range(dn(9, g)))

def Umix(a: Nat, b: Nat, i: Nat, j: Nat) -> Real:
    return Ufin(a, UM() + i, b, UM() + j) * (2 * (kd(i, j) * nGV(a, b) - nR1(a, j, b, i))) + Ufin(a, UM() + j, UM() + i, b) * (2 * nR2(a, i, b, j) - kd(j, i) * nGV(a, b) - 2 * tu(i, j, a, b)) if xo(Uir(a), Uir(b)) == xo(oir(i), oir(j)) else 0

def Uocc(i: Nat, j: Nat, k: Nat, l: Nat) -> Real:
    return (Ufin(UM() + i, UM() + k, UM() + j, UM() + l) if xo(oir(j), oir(l)) == xo(oir(i), oir(k)) else 0) * (2 * kd(k, l) * (2 * kd(i, j) * nNN - nGH(j, i)) - kd(k, j) * (2 * kd(l, i) * nNN - nGH(l, i)) + kd(l, i) * nGH(j, k) - 2 * kd(i, j) * nGH(l, k) + nGO(l, j, k, i))

def Utwo(z: Nat) -> Real:
    return sum(Urow(g, 0, P) + 3 * Urow(g, 1, P) for g in range(4) for P in range(dn(5, g))) / 2 + sum(Umix(a, b, i, j) for a in range(UM()) for b in range(UM()) for i in range(12) for j in range(12)) + sum(Uocc(i, j, k, l) for i in range(12) for j in range(12) for k in range(12) for l in range(12)) / 2

def Uall(zz: Nat) -> Real:
    @table(UMM(), UNp())
    def iUC(a: Nat, p: Nat) -> Real:
        return UC0(a, p) if Uir(a) == Upir(p) and (Ulo(a) <= p and p < Ulo(a) + Un(a)) and (UM() <= a or (Uol(p) <= a and a < Uol(p) + Uon(p))) else 0
    @table(tri(tri(Un1(0), 0), 0), Unk())
    def iUJ0(e: Nat, k: Nat) -> Real:
        return fJ(bas(Ul(0, tr1(tr1(e)))), bas(Ul(0, tr2(tr1(e)))), bas(Ul(0, tr1(tr2(e)))), bas(Ul(0, tr2(tr2(e)))), abs(Uma(k)))
    @table(tri(tri(Un1(1), 0), 0), Unk())
    def iUJ1(e: Nat, k: Nat) -> Real:
        return Umc(k) * fJ(bas(Ul(1, tr1(tr1(e)))), bas(Ul(1, tr2(tr1(e)))), bas(Ul(1, tr1(tr2(e)))), bas(Ul(1, tr2(tr2(e)))), abs(Uma(k)))
    @table(tri(tri(Un1(2), 0), 0), Unk())
    def iUJ2(e: Nat, k: Nat) -> Real:
        return fJ(bas(Ul(2, tr1(tr1(e)))), bas(Ul(2, tr2(tr1(e)))), bas(Ul(2, tr1(tr2(e)))), bas(Ul(2, tr2(tr2(e)))), abs(Uma(k)))
    def iUE(p: Nat, r: Nat, q: Nat, s: Nat) -> Real:
        e0 = tri(tri(Up3(p, 0), Up3(r, 0)), tri(Up3(q, 0), Up3(s, 0)))
        e1 = tri(tri(Up3(p, 1), Up3(r, 1)), tri(Up3(q, 1), Up3(s, 1)))
        e2 = tri(tri(Up3(p, 2), Up3(r, 2)), tri(Up3(q, 2), Up3(s, 2)))
        return sum(iUJ0(e0, k) * iUJ1(e1, k) * iUJ2(e2, k) for k in range(Unk()))
    @table(tri(dn(5, 0), 0))
    def iUET0(e: Nat) -> Real:
        return iUE(da(5, 0, tr1(e)), db(5, 0, tr1(e)), da(5, 0, tr2(e)), db(5, 0, tr2(e)))
    @table(tri(dn(5, 1), 0))
    def iUET1(e: Nat) -> Real:
        return iUE(da(5, 1, tr1(e)), db(5, 1, tr1(e)), da(5, 1, tr2(e)), db(5, 1, tr2(e)))
    @table(tri(dn(5, 2), 0))
    def iUET2(e: Nat) -> Real:
        return iUE(da(5, 2, tr1(e)), db(5, 2, tr1(e)), da(5, 2, tr2(e)), db(5, 2, tr2(e)))
    @table(tri(dn(5, 3), 0))
    def iUET3(e: Nat) -> Real:
        return iUE(da(5, 3, tr1(e)), db(5, 3, tr1(e)), da(5, 3, tr2(e)), db(5, 3, tr2(e)))
    def iUET(g: Nat, e: Nat) -> Real:
        return iUET0(e) if g == 0 else iUET1(e) if g == 1 else iUET2(e) if g == 2 else iUET3(e)
    def iUETf(g: Nat, e: Nat) -> Real:
        return iUE(da(5, g, tr1(e)), db(5, g, tr1(e)), da(5, g, tr2(e)), db(5, g, tr2(e)))
    def iUA0(u: Nat, q: Nat, b: Nat) -> Real:
        o = Ulo(b)
        return sum(iUC(b, o + m) * iUET0(tri(u, Ups(q, o + m))) for m in range(Un(b)))
    def iUA1(u: Nat, q: Nat, b: Nat) -> Real:
        o = Ulo(b)
        return sum(iUC(b, o + m) * iUET1(tri(u, Ups(q, o + m))) for m in range(Un(b)))
    def iUA2(u: Nat, q: Nat, b: Nat) -> Real:
        o = Ulo(b)
        return sum(iUC(b, o + m) * iUET2(tri(u, Ups(q, o + m))) for m in range(Un(b)))
    def iUA3(u: Nat, q: Nat, b: Nat) -> Real:
        o = Ulo(b)
        return sum(iUC(b, o + m) * iUET3(tri(u, Ups(q, o + m))) for m in range(Un(b)))
    def iUA(g: Nat, u: Nat, q: Nat, b: Nat) -> Real:
        return iUA0(u, q, b) if g == 0 else iUA1(u, q, b) if g == 1 else iUA2(u, q, b) if g == 2 else iUA3(u, q, b)
    def iUAf(g: Nat, u: Nat, q: Nat, b: Nat) -> Real:
        o = Ulo(b)
        return sum(iUC(b, o + m) * iUET(g, tri(u, Ups(q, o + m))) for m in range(Un(b)))
    @table(dn(5, 0), dn(6, 0))
    def iUTA0(u: Nat, v: Nat) -> Real:
        return iUA(0, u, da(6, 0, v), db(6, 0, v))
    @table(dn(5, 1), dn(6, 1))
    def iUTA1(u: Nat, v: Nat) -> Real:
        return iUA(1, u, da(6, 1, v), db(6, 1, v))
    @table(dn(5, 2), dn(6, 2))
    def iUTA2(u: Nat, v: Nat) -> Real:
        return iUA(2, u, da(6, 2, v), db(6, 2, v))
    @table(dn(5, 3), dn(6, 3))
    def iUTA3(u: Nat, v: Nat) -> Real:
        return iUA(3, u, da(6, 3, v), db(6, 3, v))
    def iUTA(g: Nat, u: Nat, v: Nat) -> Real:
        return iUTA0(u, v) if g == 0 else iUTA1(u, v) if g == 1 else iUTA2(u, v) if g == 2 else iUTA3(u, v)
    def iUTAf(g: Nat, u: Nat, v: Nat) -> Real:
        return iUA(g, u, da(6, g, v), db(6, g, v))
    def iUB0(v: Nat, p: Nat, b: Nat) -> Real:
        o = Ulo(b)
        return sum(iUC(b, o + m) * iUTA0(Ups(p, o + m), v) for m in range(Un(b)))
    def iUB1(v: Nat, p: Nat, b: Nat) -> Real:
        o = Ulo(b)
        return sum(iUC(b, o + m) * iUTA1(Ups(p, o + m), v) for m in range(Un(b)))
    def iUB2(v: Nat, p: Nat, b: Nat) -> Real:
        o = Ulo(b)
        return sum(iUC(b, o + m) * iUTA2(Ups(p, o + m), v) for m in range(Un(b)))
    def iUB3(v: Nat, p: Nat, b: Nat) -> Real:
        o = Ulo(b)
        return sum(iUC(b, o + m) * iUTA3(Ups(p, o + m), v) for m in range(Un(b)))
    def iUB(g: Nat, v: Nat, p: Nat, b: Nat) -> Real:
        return iUB0(v, p, b) if g == 0 else iUB1(v, p, b) if g == 1 else iUB2(v, p, b) if g == 2 else iUB3(v, p, b)
    def iUBf(g: Nat, v: Nat, p: Nat, b: Nat) -> Real:
        o = Ulo(b)
        return sum(iUC(b, o + m) * iUTA(g, Ups(p, o + m), v) for m in range(Un(b)))
    @table(dn(7, 0), dn(8, 0))
    def iUTB0(w: Nat, x: Nat) -> Real:
        return iUB(sl(6, db(7, 0, w), db(8, 0, x)) % 8, sl(6, db(7, 0, w), db(8, 0, x)) // 8, da(7, 0, w), da(8, 0, x))
    @table(dn(7, 1), dn(8, 1))
    def iUTB1(w: Nat, x: Nat) -> Real:
        return iUB(sl(6, db(7, 1, w), db(8, 1, x)) % 8, sl(6, db(7, 1, w), db(8, 1, x)) // 8, da(7, 1, w), da(8, 1, x))
    @table(dn(7, 2), dn(8, 2))
    def iUTB2(w: Nat, x: Nat) -> Real:
        return iUB(sl(6, db(7, 2, w), db(8, 2, x)) % 8, sl(6, db(7, 2, w), db(8, 2, x)) // 8, da(7, 2, w), da(8, 2, x))
    @table(dn(7, 3), dn(8, 3))
    def iUTB3(w: Nat, x: Nat) -> Real:
        return iUB(sl(6, db(7, 3, w), db(8, 3, x)) % 8, sl(6, db(7, 3, w), db(8, 3, x)) // 8, da(7, 3, w), da(8, 3, x))
    def iUTB(g: Nat, w: Nat, x: Nat) -> Real:
        return iUTB0(w, x) if g == 0 else iUTB1(w, x) if g == 1 else iUTB2(w, x) if g == 2 else iUTB3(w, x)
    def iUTBf(g: Nat, w: Nat, x: Nat) -> Real:
        return iUB(sl(6, db(7, g, w), db(8, g, x)) % 8, sl(6, db(7, g, w), db(8, g, x)) // 8, da(7, g, w), da(8, g, x))
    def iUD0(x: Nat, p: Nat, b: Nat) -> Real:
        o = Ulo(b)
        return sum(iUC(b, o + m) * iUTB0(sl(7, p, o + m) // 8, x) for m in range(Un(b)))
    def iUD1(x: Nat, p: Nat, b: Nat) -> Real:
        o = Ulo(b)
        return sum(iUC(b, o + m) * iUTB1(sl(7, p, o + m) // 8, x) for m in range(Un(b)))
    def iUD2(x: Nat, p: Nat, b: Nat) -> Real:
        o = Ulo(b)
        return sum(iUC(b, o + m) * iUTB2(sl(7, p, o + m) // 8, x) for m in range(Un(b)))
    def iUD3(x: Nat, p: Nat, b: Nat) -> Real:
        o = Ulo(b)
        return sum(iUC(b, o + m) * iUTB3(sl(7, p, o + m) // 8, x) for m in range(Un(b)))
    def iUD(g: Nat, x: Nat, p: Nat, b: Nat) -> Real:
        return iUD0(x, p, b) if g == 0 else iUD1(x, p, b) if g == 1 else iUD2(x, p, b) if g == 2 else iUD3(x, p, b)
    def iUDf(g: Nat, x: Nat, p: Nat, b: Nat) -> Real:
        o = Ulo(b)
        return sum(iUC(b, o + m) * iUTB(g, sl(7, p, o + m) // 8, x) for m in range(Un(b)))
    @table(dn(8, 0), dn(6, 0))
    def iUTD0(x: Nat, v: Nat) -> Real:
        return iUD(0, x, da(6, 0, v), db(6, 0, v))
    @table(dn(8, 1), dn(6, 1))
    def iUTD1(x: Nat, v: Nat) -> Real:
        return iUD(1, x, da(6, 1, v), db(6, 1, v))
    @table(dn(8, 2), dn(6, 2))
    def iUTD2(x: Nat, v: Nat) -> Real:
        return iUD(2, x, da(6, 2, v), db(6, 2, v))
    @table(dn(8, 3), dn(6, 3))
    def iUTD3(x: Nat, v: Nat) -> Real:
        return iUD(3, x, da(6, 3, v), db(6, 3, v))
    def iUTD(g: Nat, x: Nat, v: Nat) -> Real:
        return iUTD0(x, v) if g == 0 else iUTD1(x, v) if g == 1 else iUTD2(x, v) if g == 2 else iUTD3(x, v)
    def iUTDf(g: Nat, x: Nat, v: Nat) -> Real:
        return iUD(g, x, da(6, g, v), db(6, g, v))
    def iUHD0(x: Nat, d: Nat, b: Nat) -> Real:
        o = Ulo(b)
        return sum(iUC(b, o + m) * iUTD0(x, sl(6, o + m, d) // 8) for m in range(Un(b)))
    def iUHD1(x: Nat, d: Nat, b: Nat) -> Real:
        o = Ulo(b)
        return sum(iUC(b, o + m) * iUTD1(x, sl(6, o + m, d) // 8) for m in range(Un(b)))
    def iUHD2(x: Nat, d: Nat, b: Nat) -> Real:
        o = Ulo(b)
        return sum(iUC(b, o + m) * iUTD2(x, sl(6, o + m, d) // 8) for m in range(Un(b)))
    def iUHD3(x: Nat, d: Nat, b: Nat) -> Real:
        o = Ulo(b)
        return sum(iUC(b, o + m) * iUTD3(x, sl(6, o + m, d) // 8) for m in range(Un(b)))
    def iUHD(g: Nat, x: Nat, d: Nat, b: Nat) -> Real:
        return iUHD0(x, d, b) if g == 0 else iUHD1(x, d, b) if g == 1 else iUHD2(x, d, b) if g == 2 else iUHD3(x, d, b)
    def iUHDf(g: Nat, x: Nat, d: Nat, b: Nat) -> Real:
        o = Ulo(b)
        return sum(iUC(b, o + m) * iUTD(g, x, sl(6, o + m, d) // 8) for m in range(Un(b)))
    def iUF0(x: Nat, p: Nat, b: Nat) -> Real:
        o = Ulo(b)
        return sum(iUC(b, o + m) * iUTB0(sl(7, o + m, p) // 8, x) for m in range(Un(b)))
    def iUF1(x: Nat, p: Nat, b: Nat) -> Real:
        o = Ulo(b)
        return sum(iUC(b, o + m) * iUTB1(sl(7, o + m, p) // 8, x) for m in range(Un(b)))
    def iUF2(x: Nat, p: Nat, b: Nat) -> Real:
        o = Ulo(b)
        return sum(iUC(b, o + m) * iUTB2(sl(7, o + m, p) // 8, x) for m in range(Un(b)))
    def iUF3(x: Nat, p: Nat, b: Nat) -> Real:
        o = Ulo(b)
        return sum(iUC(b, o + m) * iUTB3(sl(7, o + m, p) // 8, x) for m in range(Un(b)))
    def iUF(g: Nat, x: Nat, p: Nat, b: Nat) -> Real:
        return iUF0(x, p, b) if g == 0 else iUF1(x, p, b) if g == 1 else iUF2(x, p, b) if g == 2 else iUF3(x, p, b)
    def iUFf(g: Nat, x: Nat, p: Nat, b: Nat) -> Real:
        o = Ulo(b)
        return sum(iUC(b, o + m) * iUTB(g, sl(7, o + m, p) // 8, x) for m in range(Un(b)))
    @table(dn(8, 0), dn(6, 0))
    def iUTF0(x: Nat, v: Nat) -> Real:
        return iUF(0, x, da(6, 0, v), db(6, 0, v))
    @table(dn(8, 1), dn(6, 1))
    def iUTF1(x: Nat, v: Nat) -> Real:
        return iUF(1, x, da(6, 1, v), db(6, 1, v))
    @table(dn(8, 2), dn(6, 2))
    def iUTF2(x: Nat, v: Nat) -> Real:
        return iUF(2, x, da(6, 2, v), db(6, 2, v))
    @table(dn(8, 3), dn(6, 3))
    def iUTF3(x: Nat, v: Nat) -> Real:
        return iUF(3, x, da(6, 3, v), db(6, 3, v))
    def iUTF(g: Nat, x: Nat, v: Nat) -> Real:
        return iUTF0(x, v) if g == 0 else iUTF1(x, v) if g == 1 else iUTF2(x, v) if g == 2 else iUTF3(x, v)
    def iUTFf(g: Nat, x: Nat, v: Nat) -> Real:
        return iUF(g, x, da(6, g, v), db(6, g, v))
    def iUHF0(x: Nat, d: Nat, b: Nat) -> Real:
        o = Ulo(b)
        return sum(iUC(b, o + m) * iUTF0(x, sl(6, o + m, d) // 8) for m in range(Un(b)))
    def iUHF1(x: Nat, d: Nat, b: Nat) -> Real:
        o = Ulo(b)
        return sum(iUC(b, o + m) * iUTF1(x, sl(6, o + m, d) // 8) for m in range(Un(b)))
    def iUHF2(x: Nat, d: Nat, b: Nat) -> Real:
        o = Ulo(b)
        return sum(iUC(b, o + m) * iUTF2(x, sl(6, o + m, d) // 8) for m in range(Un(b)))
    def iUHF3(x: Nat, d: Nat, b: Nat) -> Real:
        o = Ulo(b)
        return sum(iUC(b, o + m) * iUTF3(x, sl(6, o + m, d) // 8) for m in range(Un(b)))
    def iUHF(g: Nat, x: Nat, d: Nat, b: Nat) -> Real:
        return iUHF0(x, d, b) if g == 0 else iUHF1(x, d, b) if g == 1 else iUHF2(x, d, b) if g == 2 else iUHF3(x, d, b)
    def iUHFf(g: Nat, x: Nat, d: Nat, b: Nat) -> Real:
        o = Ulo(b)
        return sum(iUC(b, o + m) * iUTF(g, x, sl(6, o + m, d) // 8) for m in range(Un(b)))
    def iUfin0(a: Nat, b: Nat, c: Nat, d: Nat) -> Real:
        return iUHF(sl(8, a, b) % 8, sl(8, a, b) // 8, c, d) if Ucl(c) < Ucl(d) else iUHD(sl(8, a, b) % 8, sl(8, a, b) // 8, d, c)
    def iUfin(a: Nat, b: Nat, c: Nat, d: Nat) -> Real:
        return iUfin0(b, a, d, c) if Ucl(a) < Ucl(b) or (Ucl(a) == Ucl(b) and a < b) else iUfin0(a, b, c, d)
    @table(2, Uno(0), UM(), UM())
    def iUZA0(s: Nat, o: Nat, a: Nat, b: Nat) -> Real:
        return UZ(0, s, o, a, b)
    @table(2, Uno(1), UM(), UM())
    def iUZA1(s: Nat, o: Nat, a: Nat, b: Nat) -> Real:
        return UZ(1, s, o, a, b)
    @table(2, Uno(2), UM(), UM())
    def iUZA2(s: Nat, o: Nat, a: Nat, b: Nat) -> Real:
        return UZ(2, s, o, a, b)
    @table(2, Uno(3), UM(), UM())
    def iUZA3(s: Nat, o: Nat, a: Nat, b: Nat) -> Real:
        return UZ(3, s, o, a, b)
    def iUZA(g: Nat, s: Nat, o: Nat, a: Nat, b: Nat) -> Real:
        return iUZA0(s, o, a, b) if g == 0 else iUZA1(s, o, a, b) if g == 1 else iUZA2(s, o, a, b) if g == 2 else iUZA3(s, o, a, b)
    def iUZAf(g: Nat, s: Nat, o: Nat, a: Nat, b: Nat) -> Real:
        return UZ(g, s, o, a, b)
    @table(2, Uno(0), UNp(), UM())
    def iUZB0(s: Nat, o: Nat, q: Nat, a: Nat) -> Real:
        return sum(iUC(Uol(q) + m, q) * iUZA0(s, o, a, Uol(q) + m) for m in range(Uon(q)))
    @table(2, Uno(1), UNp(), UM())
    def iUZB1(s: Nat, o: Nat, q: Nat, a: Nat) -> Real:
        return sum(iUC(Uol(q) + m, q) * iUZA1(s, o, a, Uol(q) + m) for m in range(Uon(q)))
    @table(2, Uno(2), UNp(), UM())
    def iUZB2(s: Nat, o: Nat, q: Nat, a: Nat) -> Real:
        return sum(iUC(Uol(q) + m, q) * iUZA2(s, o, a, Uol(q) + m) for m in range(Uon(q)))
    @table(2, Uno(3), UNp(), UM())
    def iUZB3(s: Nat, o: Nat, q: Nat, a: Nat) -> Real:
        return sum(iUC(Uol(q) + m, q) * iUZA3(s, o, a, Uol(q) + m) for m in range(Uon(q)))
    def iUZB(g: Nat, s: Nat, o: Nat, q: Nat, a: Nat) -> Real:
        return iUZB0(s, o, q, a) if g == 0 else iUZB1(s, o, q, a) if g == 1 else iUZB2(s, o, q, a) if g == 2 else iUZB3(s, o, q, a)
    def iUZBf(g: Nat, s: Nat, o: Nat, q: Nat, a: Nat) -> Real:
        return sum(iUC(Uol(q) + m, q) * iUZA(g, s, o, a, Uol(q) + m) for m in range(Uon(q)))
    @table(2, Uno(0), dn(5, 0))
    def iUz0(s: Nat, o: Nat, P: Nat) -> Real:
        return wt(5, 0, P) * sum(iUC(Uol(da(5, 0, P)) + m, da(5, 0, P)) * iUZB0(s, o, db(5, 0, P), Uol(da(5, 0, P)) + m) for m in range(Uon(da(5, 0, P))))
    @table(2, Uno(1), dn(5, 1))
    def iUz1(s: Nat, o: Nat, P: Nat) -> Real:
        return wt(5, 1, P) * sum(iUC(Uol(da(5, 1, P)) + m, da(5, 1, P)) * iUZB1(s, o, db(5, 1, P), Uol(da(5, 1, P)) + m) for m in range(Uon(da(5, 1, P))))
    @table(2, Uno(2), dn(5, 2))
    def iUz2(s: Nat, o: Nat, P: Nat) -> Real:
        return wt(5, 2, P) * sum(iUC(Uol(da(5, 2, P)) + m, da(5, 2, P)) * iUZB2(s, o, db(5, 2, P), Uol(da(5, 2, P)) + m) for m in range(Uon(da(5, 2, P))))
    @table(2, Uno(3), dn(5, 3))
    def iUz3(s: Nat, o: Nat, P: Nat) -> Real:
        return wt(5, 3, P) * sum(iUC(Uol(da(5, 3, P)) + m, da(5, 3, P)) * iUZB3(s, o, db(5, 3, P), Uol(da(5, 3, P)) + m) for m in range(Uon(da(5, 3, P))))
    def iUz(g: Nat, s: Nat, o: Nat, P: Nat) -> Real:
        return iUz0(s, o, P) if g == 0 else iUz1(s, o, P) if g == 1 else iUz2(s, o, P) if g == 2 else iUz3(s, o, P)
    def iUzf(g: Nat, s: Nat, o: Nat, P: Nat) -> Real:
        return wt(5, g, P) * sum(iUC(Uol(da(5, g, P)) + m, da(5, g, P)) * iUZB(g, s, o, db(5, g, P), Uol(da(5, g, P)) + m) for m in range(Uon(da(5, g, P))))
    def iUEE(p: Nat, r: Nat, q: Nat, s: Nat) -> Real:
        return iUET(sl(5, max(p, r), min(p, r)) % 8, tri(Ups(p, r), Ups(q, s)))
    def iUR(g: Nat, s: Nat, P: Nat, Q: Nat) -> Real:
        return pm(s, iUEE(da(5, g, P), da(5, g, Q), db(5, g, P), db(5, g, Q)), iUEE(da(5, g, P), db(5, g, Q), db(5, g, P), da(5, g, Q)))
    def iUrow0(s: Nat, P: Nat) -> Real:
        @table(P + 1)
        def RT(Q: Nat) -> Real:
            return iUR(0, s, P, Q)
        return sum(wt(9, 0, o) * (2 * (iUz0(s, o, P) * (2 * sum(RT(Q) * iUz0(s, o, Q) for Q in range(P)) + RT(P) * iUz0(s, o, P)))) for o in range(dn(9, 0)))
    def iUrow1(s: Nat, P: Nat) -> Real:
        @table(P + 1)
        def RT(Q: Nat) -> Real:
            return iUR(1, s, P, Q)
        return sum(wt(9, 1, o) * (2 * (iUz1(s, o, P) * (2 * sum(RT(Q) * iUz1(s, o, Q) for Q in range(P)) + RT(P) * iUz1(s, o, P)))) for o in range(dn(9, 1)))
    def iUrow2(s: Nat, P: Nat) -> Real:
        @table(P + 1)
        def RT(Q: Nat) -> Real:
            return iUR(2, s, P, Q)
        return sum(wt(9, 2, o) * (2 * (iUz2(s, o, P) * (2 * sum(RT(Q) * iUz2(s, o, Q) for Q in range(P)) + RT(P) * iUz2(s, o, P)))) for o in range(dn(9, 2)))
    def iUrow3(s: Nat, P: Nat) -> Real:
        @table(P + 1)
        def RT(Q: Nat) -> Real:
            return iUR(3, s, P, Q)
        return sum(wt(9, 3, o) * (2 * (iUz3(s, o, P) * (2 * sum(RT(Q) * iUz3(s, o, Q) for Q in range(P)) + RT(P) * iUz3(s, o, P)))) for o in range(dn(9, 3)))
    def iUrow(g: Nat, s: Nat, P: Nat) -> Real:
        return iUrow0(s, P) if g == 0 else iUrow1(s, P) if g == 1 else iUrow2(s, P) if g == 2 else iUrow3(s, P)
    def iUrowf(g: Nat, s: Nat, P: Nat) -> Real:
        @table(P + 1)
        def RT(Q: Nat) -> Real:
            return iUR(g, s, P, Q)
        return sum(wt(9, g, o) * (2 * (iUz(g, s, o, P) * (2 * sum(RT(Q) * iUz(g, s, o, Q) for Q in range(P)) + RT(P) * iUz(g, s, o, P)))) for o in range(dn(9, g)))
    def iUmix(a: Nat, b: Nat, i: Nat, j: Nat) -> Real:
        return iUfin(a, UM() + i, b, UM() + j) * (2 * (kd(i, j) * nGV(a, b) - nR1(a, j, b, i))) + iUfin(a, UM() + j, UM() + i, b) * (2 * nR2(a, i, b, j) - kd(j, i) * nGV(a, b) - 2 * tu(i, j, a, b)) if xo(Uir(a), Uir(b)) == xo(oir(i), oir(j)) else 0
    def iUocc(i: Nat, j: Nat, k: Nat, l: Nat) -> Real:
        return (iUfin(UM() + i, UM() + k, UM() + j, UM() + l) if xo(oir(j), oir(l)) == xo(oir(i), oir(k)) else 0) * (2 * kd(k, l) * (2 * kd(i, j) * nNN - nGH(j, i)) - kd(k, j) * (2 * kd(l, i) * nNN - nGH(l, i)) + kd(l, i) * nGH(j, k) - 2 * kd(i, j) * nGH(l, k) + nGO(l, j, k, i))
    def iUtwo(z: Nat) -> Real:
        return sum(iUrow(g, 0, P) + 3 * iUrow(g, 1, P) for g in range(4) for P in range(dn(5, g))) / 2 + sum(iUmix(a, b, i, j) for a in range(UM()) for b in range(UM()) for i in range(12) for j in range(12)) + sum(iUocc(i, j, k, l) for i in range(12) for j in range(12) for k in range(12) for l in range(12)) / 2
    return iUtwo(0)

upE = lam * (enn / lam * nNN + sum(Uh(a, b) * nGV(a, b) for a in range(UM()) for b in range(UM())) + sum(Uh(UM() + i, UM() + j) * (2 * kd(i, j) * nNN - nGH(j, i)) for i in range(12) for j in range(12)) + Uall(0))

def yn(i: Nat) -> Nat:
    return (((((1 if i < 1 else 1) if i < 2 else (1 if i < 3 else 1)) if i < 4 else ((1 if i < 5 else 1) if i < 6 else (3 if i < 7 else (1 if i < 8 else 2)))) if i < 9 else (((2 if i < 10 else 1) if i < 11 else (3 if i < 12 else 3)) if i < 13 else ((3 if i < 14 else 2) if i < 15 else (2 if i < 16 else (2 if i < 17 else 2))))) if i < 18 else ((((3 if i < 19 else 3) if i < 20 else (6 if i < 21 else 3)) if i < 22 else ((4 if i < 23 else 2) if i < 24 else (3 if i < 25 else (3 if i < 26 else 2)))) if i < 27 else (((5 if i < 28 else 3) if i < 29 else (6 if i < 30 else 6)) if i < 31 else ((6 if i < 32 else 4) if i < 33 else (5 if i < 34 else (3 if i < 35 else 3))))))
def ycode(i: Nat, k: Nat) -> Nat:
    return (((((51204096 if i < 1 else 51204104) if i < 2 else (51204160 if i < 3 else 51204097)) if i < 4 else ((51224585 if i < 5 else 51212360) if i < 6 else ((51197954 if k < 1 else (51197968 if k < 2 else 51204224)) if i < 7 else (51212353 if i < 8 else (51212290 if k < 1 else 51187728))))) if i < 9 else ((((51384330 if k < 1 else 51138584) if i < 10 else 51322953) if i < 11 else ((51193866 if k < 1 else (51193880 if k < 2 else 51224712)) if i < 12 else (51193922 if k < 1 else (51193936 if k < 2 else 51204288)))) if i < 13 else (((51193859 if k < 1 else (51193873 if k < 2 else 51224705)) if i < 14 else (51261506 if k < 1 else 51138640)) if i < 15 else ((51261443 if k < 1 else 51015697) if i < 16 else ((52920331 if k < 1 else 49479705) if i < 17 else (52490314 if k < 1 else 50770008)))))) if i < 18 else (((((51138571 if k < 1 else (51138585 if k < 2 else 51568777)) if i < 19 else (51169354 if k < 1 else (51169368 if k < 2 else 51241160))) if i < 20 else (((51201540 if k < 1 else (51203090 if k < 2 else 51187842)) if k < 3 else (51201568 if k < 4 else (51187856 if k < 5 else 51204352))) if i < 21 else (51169347 if k < 1 else (51169361 if k < 2 else 51241153)))) if i < 22 else ((((51169284 if k < 1 else 51384450) if k < 2 else (51230752 if k < 3 else 51015824)) if i < 23 else (51630147 if k < 1 else 49909841)) if i < 24 else ((51630084 if k < 1 else (48619538 if k < 2 else 51630112)) if i < 25 else ((70553612 if k < 1 else (12492826 if k < 2 else 55070760)) if i < 26 else (66682955 if k < 1 else 35717209))))) if i < 27 else (((((50554892 if k < 1 else 50769946) if k < 2 else (56361098 if k < 3 else (51415080 if k < 4 else 49479832))) if i < 28 else (50769995 if k < 1 else (50770009 if k < 2 else 52060361))) if i < 29 else (((51207692 if k < 1 else (51215386 if k < 2 else 51107978)) if k < 3 else (51207720 if k < 4 else (51107992 if k < 5 else 51261704))) if i < 30 else ((51207748 if k < 1 else (51215442 if k < 2 else 51179714)) if k < 3 else (51207776 if k < 4 else (51179728 if k < 5 else 51204416))))) if i < 31 else ((((51207685 if k < 1 else (51215379 if k < 2 else 51107971)) if k < 3 else (51207713 if k < 4 else (51107985 if k < 5 else 51261697))) if i < 32 else ((50985028 if k < 1 else 51630274) if k < 2 else (51415136 if k < 3 else 50770128))) if i < 33 else (((50984965 if k < 1 else 51630099) if k < 2 else (52920451 if k < 3 else (51845153 if k < 4 else 46039185))) if i < 34 else ((55070788 if k < 1 else (27975762 if k < 2 else 55070816)) if i < 35 else (55070725 if k < 1 else (12492819 if k < 2 else 70553633))))))))
def yc(i: Nat, k: Nat) -> Real:
    return real(ycode(i, k) // 512) - 100000
def ye(i: Nat, k: Nat, t: Nat) -> Nat:
    return ycode(i, k) // 8 ** t % 8
@table(6, 11)
def yw(l: Nat, k: Nat) -> Real:
    return (2 * real(l) + 1) * factorial(l - ((k - l) + (l - k))) / ((real(4) if k == l else 2) * pi * factorial(l + ((k - l) + (l - k)))) / 64
def mom(n: Nat, s: Real) -> Real:
    return sqrt(pi / s) / 2 if n == 0 else (real(n) - 1 / 2) / s * mom(n - 1, s)

def gl0(i0: Nat, i1: Nat) -> Nat: ...
def b3(i0: Nat, i1: Nat) -> Nat: ...
def og(i0: Nat, i1: Nat) -> Nat: ...
def uo(i0: Nat, i1: Nat) -> Nat: ...
def un(i0: Nat) -> Nat: ...
def ua0(i0: Nat) -> Real: ...
def uc(i0: Nat) -> Real: ...
def nU() -> Nat: ...
def nR() -> Nat: ...
def nB() -> Nat: ...
def nA() -> Nat: ...
def nlb(i0: Nat) -> Nat: ...
def nla(i0: Nat) -> Nat: ...
def nou(i0: Nat) -> Nat: ...
def noa(i0: Nat) -> Nat: ...
def th(i0: Nat) -> Real: ...
def ee(i0: Nat) -> Real: ...
def vl(i0: Nat) -> Nat: ...
def vo(i0: Nat) -> Nat: ...
def vp(i0: Nat) -> Nat: ...
def vi0(i0: Nat) -> Nat: ...
def vv0(i0: Nat) -> Real: ...
def cp(i0: Nat, i1: Nat, i2: Nat) -> Nat: ...
def nD() -> Nat: ...
def nM() -> Nat: ...
def vT() -> Nat: ...
def vZ() -> Nat: ...
def nZz() -> Nat: ...
def oY(i0: Nat, i1: Nat) -> Real: ...
def oh(i0: Nat, i1: Nat) -> Real: ...
def om() -> Real: ...
def tx() -> Real: ...
def rL(i0: Nat) -> Nat: ...
def rk(i0: Nat, i1: Nat) -> Nat: ...
def rnd(i0: Nat, i1: Nat, i2: Nat) -> Nat: ...
def rwh(i0: Nat, i1: Nat, i2: Nat) -> Nat: ...
def rN(i0: Nat, i1: Nat) -> Nat: ...
def rg(i0: Nat, i1: Nat, i2: Nat) -> Real: ...
def rP(i0: Nat, i1: Nat, i2: Nat) -> Real: ...
def de(i0: Nat) -> Real: ...
def u0(i0: Nat) -> Nat: ...
def u1(i0: Nat) -> Nat: ...
def rJ(i0: Nat, i1: Nat) -> Nat: ...
def ra(i0: Nat, i1: Nat, i2: Nat) -> Real: ...
def ru(i0: Nat, i1: Nat, i2: Nat, i3: Nat) -> Real: ...
def pJ(i0: Nat, i1: Nat) -> Nat: ...
def pa(i0: Nat, i1: Nat, i2: Nat) -> Real: ...
def pc(i0: Nat, i1: Nat, i2: Nat, i3: Nat) -> Real: ...

#CUT
def ua(t: Nat) -> Real:
    return abs(ua0(t))

def gl(k: Nat, d: Nat, l: Nat) -> Nat:
    return bas(gl0(k, l)) if d == 0 else fd(bas(gl0(k, l)))

def dl(a: Nat, k: Nat) -> Nat:
    return 1 if k == a else 0

@table(2, nla(0), 2, nla(0))
def o20(d: Nat, l: Nat, e: Nat, m: Nat) -> Real:
    return fI(gl(0, d, l), gl(0, e, m), 0, 0)

def o30(d: Nat, l: Nat, m: Nat, o: Nat) -> Real:
    return fI(gl(0, d, l), gl(0, 0, m), og(0, o), 0)

def o40(e: Nat, o: Nat) -> Real:
    return fI(gl(0, 0, tr1(e)), gl(0, 0, tr2(e)), og(0, tr1(o)), og(0, tr2(o)))

@table(2, nla(1), 2, nla(1))
def o21(d: Nat, l: Nat, e: Nat, m: Nat) -> Real:
    return fI(gl(1, d, l), gl(1, e, m), 0, 0)

def o31(d: Nat, l: Nat, m: Nat, o: Nat) -> Real:
    return fI(gl(1, d, l), gl(1, 0, m), og(1, o), 0)

def o41(e: Nat, o: Nat) -> Real:
    return fI(gl(1, 0, tr1(e)), gl(1, 0, tr2(e)), og(1, tr1(o)), og(1, tr2(o)))

@table(2, nla(2), 2, nla(2))
def o22(d: Nat, l: Nat, e: Nat, m: Nat) -> Real:
    return fI(gl(2, d, l), gl(2, e, m), 0, 0)

def o32(d: Nat, l: Nat, m: Nat, o: Nat) -> Real:
    return fI(gl(2, d, l), gl(2, 0, m), og(2, o), 0)

def o42(e: Nat, o: Nat) -> Real:
    return fI(gl(2, 0, tr1(e)), gl(2, 0, tr2(e)), og(2, tr1(o)), og(2, tr2(o)))

def m2(a: Nat, i: Nat, b: Nat, j: Nat) -> Real:
    return o20(dl(a, 0), b3(i, 0), dl(b, 0), b3(j, 0)) * o21(dl(a, 1), b3(i, 1), dl(b, 1), b3(j, 1)) * o22(dl(a, 2), b3(i, 2), dl(b, 2), b3(j, 2))

def m3(a: Nat, i: Nat, j: Nat, t: Nat) -> Real:
    return o30(dl(a, 0), b3(i, 0), b3(j, 0), uo(t, 0)) * o31(dl(a, 1), b3(i, 1), b3(j, 1), uo(t, 1)) * o32(dl(a, 2), b3(i, 2), b3(j, 2), uo(t, 2))

def m4(x: Nat, y: Nat, z: Nat, t: Nat, s: Nat) -> Real:
    return o40(x, tri(uo(t, 0), uo(s, 0))) * (o41(y, tri(uo(t, 1), uo(s, 1))) * o42(z, tri(uo(t, 2), uo(s, 2))))

def mU(a: Nat, i: Nat, j: Nat) -> Real:
    return sum(uc(t) * m3(a, i, j, t) for t in range(nU()))

def yz(y: Nat) -> Nat:
    return 1 if fp(gl(1, 0, tr1(y))) == fp(gl(1, 0, tr2(y))) else sum(0 if o41(y, tri(uo(t, 1), uo(s, 1))) == 0 else 1 for t in range(nU()) for s in range(nU()))

def mUU(x: Nat, y: Nat, z: Nat) -> Real:
    return 0 if yz(y) == 0 else sum(uc(t) * (2 * sum(uc(s) * m4(x, y, z, t, s) for s in range(t)) + uc(t) * m4(x, y, z, t, t)) for t in range(nU()))

@table(nA(), nA())
def tS(i: Nat, j: Nat) -> Real:
    return m2(3, i, 3, j)

def tT(i: Nat, j: Nat) -> Real:
    return -1 / 2 * sum(m2(3, i, a, j) for a in range(3))

def tTT(i: Nat, j: Nat) -> Real:
    return sum(m2(a, i, b, j) for a in range(3) for b in range(3)) / 4

def tU(i: Nat, j: Nat) -> Real:
    return mU(3, i, j)

def tTU(i: Nat, j: Nat) -> Real:
    return -1 / 2 * sum(mU(a, i, j) for a in range(3))

def tH(i: Nat, j: Nat) -> Real:
    return th(6) * tT(i, j) + ee(6) * tS(i, j) + tU(i, j)

def tTH(i: Nat, j: Nat) -> Real:
    return th(6) * tTT(i, j) + ee(6) * tT(j, i) + tTU(i, j)

def tZ(i: Nat, j: Nat) -> Real:
    return tTT(i, j) / om() + tT(i, j) / tx()

def mK(i: Nat, j: Nat) -> Real:
    return tH(i, j) - (th(6) * (tTH(i, j) + tTU(j, i)) + ee(6) * (tH(i, j) + tU(j, i)) + mUU(tri(b3(i, 0), b3(j, 0)), tri(b3(i, 1), b3(j, 1)), tri(b3(i, 2), b3(j, 2)))) / om() - 2 * sum(uc(nU() + t) * m3(3, i, j, nU() + t) for t in range(nR()))

def tK0(e: Nat) -> Real:
    return mK(tr1(e), tr2(e))

def tK(i: Nat, j: Nat) -> Real:
    return tK0(tri(i, j))

def vi(a: Nat, m: Nat) -> Nat:
    return vi0(vp(a) + m)

def bv(i: Nat, k: Nat) -> Nat:
    return bas(gl0(k, b3(i, k)))

assert all(un(t) < 6 and all(fn(og(k, uo(t, k))) == 1 and fc(og(k, uo(t, k)), 0) == 1 and xl(ft(og(k, uo(t, k)), 0)) == 0
    and xa0(ft(og(k, uo(t, k)), 0)) == ua0(t) and xi(ft(og(k, uo(t, k)), 0)) == nX(un(t), k) for k in range(3)) for t in range(nU() + nR()))
assert u0(0) == 0 and u0(6) == nU() and all(u0(c + 1) == u0(c) + u1(c) and all(un(u0(c) + t) == c for t in range(u1(c))) for c in range(6))

def rV(c: Nat, l: Nat, i: Nat) -> Real:
    return (ee(c) - de(c) + sum(min(uc(u0(c) + t) * exp(-ua(u0(c) + t) * rg(c, l, i) ** 2), uc(u0(c) + t) * exp(-ua(u0(c) + t) * rg(c, l, i + 1) ** 2)) for t in range(u1(c)))) / th(c)

def ral(c: Nat, l: Nat, i: Nat) -> Real:
    return -2 * (rP(c, l, i) / rg(c, l, i)) ** 2 if rwh(c, l, i) < rk(c, l) else (rP(c, l, i + 1) - rP(c, l, i)) / (rg(c, l, i + 1) - rg(c, l, i)) + 0.00000001

def rm(c: Nat, l: Nat, i: Nat) -> Real:
    return max(0 if i == 0 else abs(rP(c, l, i)) / rg(c, l, i), abs(rP(c, l, i) + ral(c, l, i) * (rg(c, l, i + 1) - rg(c, l, i))) / rg(c, l, i + 1)) + 0.000000000001

assert all(0 < th(c) and rL(c) <= 6 and rk(c, rL(c)) == 0 and all(rg(c, l, 0) == 0 and rP(c, l, 0) == 0 and rP(c, l, rN(c, l)) == 0
    and 0 <= ee(c) - de(c) + sum(min(uc(u0(c) + t) * exp(-ua(u0(c) + t) * rg(c, l, rN(c, l)) ** 2), uc(u0(c) + t) * 0) for t in range(u1(c)))
    and all(rg(c, l, i) < rg(c, l, i + 1) and abs(rP(c, l, i)) <= rm(c, l, i) * rg(c, l, i)
        and abs(rP(c, l, i) + ral(c, l, i) * (rg(c, l, i + 1) - rg(c, l, i))) <= rm(c, l, i) * rg(c, l, i + 1)
        and ral(c, l, i) + rm(c, l, i) ** 2 <= l * (l + 1) + 2 * min(rg(c, l, i) ** 2 * rV(c, l, i), rg(c, l, i + 1) ** 2 * rV(c, l, i))
        and ((rwh(c, l, i) < rk(c, l) and rnd(c, l, rwh(c, l, i)) == i + 1) or rP(c, l, i + 1) <= rP(c, l, i) + ral(c, l, i) * (rg(c, l, i + 1) - rg(c, l, i)))
        for i in range(rN(c, l))) for l in range(rL(c) + 1)) for c in range(6))

def qc(c: Nat, l: Nat, a: Real, s: Nat) -> Real:
    return th(c) * a * (2 * real(l) + 3) + (ee(c) - de(c)) if s == 0 else -2 * th(c) * a ** 2 if s == 1 else uc(u0(c) + (s - 2))

def qn(s: Nat) -> Nat:
    return 1 if s == 1 else 0

def qa(c: Nat, a: Real, s: Nat) -> Real:
    return a if s < 2 else a + ua(u0(c) + (s - 2))

def qQ(c: Nat, l: Nat, a: Real, n: Nat, b: Real) -> Real:
    return sum(qc(c, l, a, s) * mom(l + qn(s) + n + 1, qa(c, a, s) + b) for s in range(u1(c) + 2))

def rcheck(c: Nat, l: Nat) -> Real:
    @table(rJ(c, l), rJ(c, l))
    def QQ2(i: Nat, j: Nat) -> Real:
        return sum(qc(c, l, ra(c, l, j), s) * qQ(c, l, ra(c, l, i), qn(s), qa(c, ra(c, l, j), s)) for s in range(u1(c) + 2))
    return sum(sum(ru(c, l, a, j) * sum(ru(c, l, a, i) * QQ2(i, j) for i in range(rJ(c, l))) for j in range(rJ(c, l)))
        - 2 * sum(pc(c, l, a, j) * sum(ru(c, l, a, i) * qQ(c, l, ra(c, l, i), 0, pa(c, l, j)) for i in range(rJ(c, l))) for j in range(pJ(c, l)))
        + sum(pc(c, l, a, j) * sum(pc(c, l, a, i) * mom(l + 0 + 0 + 1, pa(c, l, i) + pa(c, l, j)) for i in range(pJ(c, l))) for j in range(pJ(c, l))) for a in range(rk(c, l)))

@table(6, 7, 80, 80)
def qT(c: Nat, l: Nat, i: Nat, j: Nat) -> Real:
    return qQ(c, l, ra(c, l, i), 0, ra(c, l, j))

assert all(all(0 < ra(c, l, j) for j in range(rJ(c, l))) and all(0 < pa(c, l, j) for j in range(pJ(c, l))) and 2 * rcheck(c, l) <= de(c)
    and psd(rk(c, l), lambda a, b: -sum(ru(c, l, b, j) * sum(ru(c, l, a, i) * qT(c, l, i, j) for i in range(rJ(c, l))) for j in range(rJ(c, l))) - (real(1) if a == b else 0))
    for c in range(6) for l in range(rL(c) + 1))
assert all(cp(c, l, k) + a < nD() and vl(cp(c, l, k) + a) == pJ(c, l) * yn(l * l + k) and all(
    vv0(vo(cp(c, l, k) + a) + m) == pc(c, l, a, m // yn(l * l + k)) * yc(l * l + k, m % yn(l * l + k)) and all(
    fn(bv(vi(cp(c, l, k) + a, m), t)) == 1 and fc(bv(vi(cp(c, l, k) + a, m), t), 0) == 1 and xl(ft(bv(vi(cp(c, l, k) + a, m), t), 0)) == ye(l * l + k, m % yn(l * l + k), t) and xa0(ft(bv(vi(cp(c, l, k) + a, m), t), 0)) == pa(c, l, m // yn(l * l + k)) and xi(ft(bv(vi(cp(c, l, k) + a, m), t), 0)) == nX(c, t) for t in range(3))
    for m in range(pJ(c, l) * yn(l * l + k))) for c in range(6) for l in range(rL(c)) for k in range(2 * l + 1) for a in range(rk(c, l)))
assert all(0 <= uc(nU() + t) and 0 < ua(nU() + t) for t in range(nR()))
assert 0 < tx() and 0 < om() and nM() <= nD() and om() + sum(ee(c) for c in range(6)) <= ee(6) and tx() + sum(th(c) for c in range(6)) + sum(8 * uc(nU() + t) / ua(nU() + t) for t in range(nR())) <= th(6)

def wK1(j: Nat, a: Nat) -> Real:
    return sum(vv0(vo(vT() + a) + m) * tK(vi(vT() + a, m), j) for m in range(vl(vT() + a)))

def wK(a: Nat, b: Nat) -> Real:
    return sum(vv0(vo(vT() + b) + n) * wK1(vi(vT() + b, n), a) for n in range(vl(vT() + b)))

def wH1(j: Nat, a: Nat) -> Real:
    return sum(vv0(vo(a) + m) * tH(vi(a, m), j) for m in range(vl(a)))

def wH(a: Nat, b: Nat) -> Real:
    return sum(vv0(vo(vT() + b) + n) * wH1(vi(vT() + b, n), a) for n in range(vl(vT() + b)))

def wS1(j: Nat, a: Nat) -> Real:
    return sum(vv0(vo(a) + m) * tS(vi(a, m), j) for m in range(vl(a)))

def wS(a: Nat, b: Nat) -> Real:
    return sum(vv0(vo(vT() + b) + n) * wS1(vi(vT() + b, n), a) for n in range(vl(vT() + b)))

@table(nA(), nD())
def wD1(j: Nat, a: Nat) -> Real:
    return sum(vv0(vo(a) + m) * tS(vi(a, m), j) for m in range(vl(a)))

@table(nD(), nD())
def wD(a: Nat, b: Nat) -> Real:
    return sum(vv0(vo(b) + n) * wD1(vi(b, n), a) for n in range(vl(b)))

def wT1(j: Nat, a: Nat) -> Real:
    return sum(vv0(vo(a) + m) * tT(vi(a, m), j) for m in range(vl(a)))

def wT(a: Nat, b: Nat) -> Real:
    return sum(vv0(vo(vZ() + b) + n) * wT1(vi(vZ() + b, n), a) for n in range(vl(vZ() + b)))

def wZ1(j: Nat, a: Nat) -> Real:
    return sum(vv0(vo(vZ() + a) + m) * tZ(vi(vZ() + a, m), j) for m in range(vl(vZ() + a)))

def wZ(a: Nat, b: Nat) -> Real:
    return sum(vv0(vo(vZ() + b) + n) * wZ1(vi(vZ() + b, n), a) for n in range(vl(vZ() + b)))

def wX1(j: Nat, a: Nat) -> Real:
    return sum(vv0(vo(vZ() + a) + m) * tTH(vi(vZ() + a, m), j) for m in range(vl(vZ() + a)))

def wX(a: Nat, b: Nat) -> Real:
    return sum(vv0(vo(vT() + b) + n) * wX1(vi(vT() + b, n), a) for n in range(vl(vT() + b)))

def wE(a: Nat, k: Nat) -> Real:
    return (real(1) if a == k else 0) - wS(k, a)

def wF(a: Nat, k: Nat) -> Real:
    return 2 * wE(a, k) + (2 * (wH(k, a) - wT(k, a)) - sum(oY(a, l) * wD(l, k) for l in range(nD()))) / om()

def oF(a: Nat, b: Nat) -> Real:
    return (wK(a, b) - wZ(a, b) + (2 / om()) * wX(a, b) + sum(wF(a, k) * oY(b, k) for k in range(nD()))
    - 2 * sum(yw(l, k) * sum(wE(a, cp(c, l, k) + j) * wE(b, cp(c, l, k) + j) for j in range(rk(c, l))) for c in range(6) for l in range(rL(c)) for k in range(2 * l + 1)) - (oh(a, b) if a < nM() and b < nM() else 0))
def os(i0: Nat) -> Real: ...
def oD(i0: Nat) -> Real: ...
def oeps() -> Real: ...
def oerr(zz: Nat) -> Real:
    @table(2, nla(0), nlb(0), noa(0))
    def io30(d: Nat, l: Nat, m: Nat, o: Nat) -> Real:
        return fI(gl(0, d, l), gl(0, 0, m), og(0, o), 0)
    @table(tri(nlb(0), 0), tri(nou(0), 0))
    def io40(e: Nat, o: Nat) -> Real:
        return fI(gl(0, 0, tr1(e)), gl(0, 0, tr2(e)), og(0, tr1(o)), og(0, tr2(o)))
    @table(2, nla(1), nlb(1), noa(1))
    def io31(d: Nat, l: Nat, m: Nat, o: Nat) -> Real:
        return fI(gl(1, d, l), gl(1, 0, m), og(1, o), 0)
    @table(tri(nlb(1), 0), tri(nou(1), 0))
    def io41(e: Nat, o: Nat) -> Real:
        return fI(gl(1, 0, tr1(e)), gl(1, 0, tr2(e)), og(1, tr1(o)), og(1, tr2(o)))
    @table(2, nla(2), nlb(2), noa(2))
    def io32(d: Nat, l: Nat, m: Nat, o: Nat) -> Real:
        return fI(gl(2, d, l), gl(2, 0, m), og(2, o), 0)
    @table(tri(nlb(2), 0), tri(nou(2), 0))
    def io42(e: Nat, o: Nat) -> Real:
        return fI(gl(2, 0, tr1(e)), gl(2, 0, tr2(e)), og(2, tr1(o)), og(2, tr2(o)))
    def im3(a: Nat, i: Nat, j: Nat, t: Nat) -> Real:
        return io30(dl(a, 0), b3(i, 0), b3(j, 0), uo(t, 0)) * io31(dl(a, 1), b3(i, 1), b3(j, 1), uo(t, 1)) * io32(dl(a, 2), b3(i, 2), b3(j, 2), uo(t, 2))
    def im4(x: Nat, y: Nat, z: Nat, t: Nat, s: Nat) -> Real:
        return io40(x, tri(uo(t, 0), uo(s, 0))) * (io41(y, tri(uo(t, 1), uo(s, 1))) * io42(z, tri(uo(t, 2), uo(s, 2))))
    def imU(a: Nat, i: Nat, j: Nat) -> Real:
        return sum(uc(t) * im3(a, i, j, t) for t in range(nU()))
    @table(tri(nlb(1), 0))
    def iyz(y: Nat) -> Nat:
        return 1 if fp(gl(1, 0, tr1(y))) == fp(gl(1, 0, tr2(y))) else sum(0 if io41(y, tri(uo(t, 1), uo(s, 1))) == 0 else 1 for t in range(nU()) for s in range(nU()))
    def imUU(x: Nat, y: Nat, z: Nat) -> Real:
        return 0 if iyz(y) == 0 else sum(uc(t) * (2 * sum(uc(s) * im4(x, y, z, t, s) for s in range(t)) + uc(t) * im4(x, y, z, t, t)) for t in range(nU()))
    @table(nA(), nZz())
    def itT(i: Nat, j: Nat) -> Real:
        return -1 / 2 * sum(m2(3, i, a, j) for a in range(3))
    @table(nZz(), nZz())
    def itTT(i: Nat, j: Nat) -> Real:
        return sum(m2(a, i, b, j) for a in range(3) for b in range(3)) / 4
    @table(nA(), nB())
    def itU(i: Nat, j: Nat) -> Real:
        return imU(3, i, j)
    @table(nZz(), nB())
    def itTU(i: Nat, j: Nat) -> Real:
        return -1 / 2 * sum(imU(a, i, j) for a in range(3))
    @table(nA(), nB())
    def itH(i: Nat, j: Nat) -> Real:
        return th(6) * itT(i, j) + ee(6) * tS(i, j) + itU(i, j)
    @table(nZz(), nB())
    def itTH(i: Nat, j: Nat) -> Real:
        return th(6) * itTT(i, j) + ee(6) * itT(j, i) + itTU(i, j)
    @table(nZz(), nZz())
    def itZ(i: Nat, j: Nat) -> Real:
        return itTT(i, j) / om() + itT(i, j) / tx()
    def imK(i: Nat, j: Nat) -> Real:
        return itH(i, j) - (th(6) * (itTH(i, j) + itTU(j, i)) + ee(6) * (itH(i, j) + itU(j, i)) + imUU(tri(b3(i, 0), b3(j, 0)), tri(b3(i, 1), b3(j, 1)), tri(b3(i, 2), b3(j, 2)))) / om() - 2 * sum(uc(nU() + t) * im3(3, i, j, nU() + t) for t in range(nR()))
    @table(tri(nB(), 0))
    def itK0(e: Nat) -> Real:
        return imK(tr1(e), tr2(e))
    def itK(i: Nat, j: Nat) -> Real:
        return itK0(tri(i, j))
    @table(nB(), nD())
    def iwK1(j: Nat, a: Nat) -> Real:
        return sum(vv0(vo(vT() + a) + m) * itK(vi(vT() + a, m), j) for m in range(vl(vT() + a)))
    @table(nD(), nD())
    def iwK(a: Nat, b: Nat) -> Real:
        return sum(vv0(vo(vT() + b) + n) * iwK1(vi(vT() + b, n), a) for n in range(vl(vT() + b)))
    @table(nB(), nD())
    def iwH1(j: Nat, a: Nat) -> Real:
        return sum(vv0(vo(a) + m) * itH(vi(a, m), j) for m in range(vl(a)))
    @table(nD(), nD())
    def iwH(a: Nat, b: Nat) -> Real:
        return sum(vv0(vo(vT() + b) + n) * iwH1(vi(vT() + b, n), a) for n in range(vl(vT() + b)))
    @table(nB(), nD())
    def iwS1(j: Nat, a: Nat) -> Real:
        return sum(vv0(vo(a) + m) * tS(vi(a, m), j) for m in range(vl(a)))
    @table(nD(), nD())
    def iwS(a: Nat, b: Nat) -> Real:
        return sum(vv0(vo(vT() + b) + n) * iwS1(vi(vT() + b, n), a) for n in range(vl(vT() + b)))
    @table(nZz(), nD())
    def iwT1(j: Nat, a: Nat) -> Real:
        return sum(vv0(vo(a) + m) * itT(vi(a, m), j) for m in range(vl(a)))
    @table(nD(), nD())
    def iwT(a: Nat, b: Nat) -> Real:
        return sum(vv0(vo(vZ() + b) + n) * iwT1(vi(vZ() + b, n), a) for n in range(vl(vZ() + b)))
    @table(nZz(), nD())
    def iwZ1(j: Nat, a: Nat) -> Real:
        return sum(vv0(vo(vZ() + a) + m) * itZ(vi(vZ() + a, m), j) for m in range(vl(vZ() + a)))
    @table(nD(), nD())
    def iwZ(a: Nat, b: Nat) -> Real:
        return sum(vv0(vo(vZ() + b) + n) * iwZ1(vi(vZ() + b, n), a) for n in range(vl(vZ() + b)))
    @table(nB(), nD())
    def iwX1(j: Nat, a: Nat) -> Real:
        return sum(vv0(vo(vZ() + a) + m) * itTH(vi(vZ() + a, m), j) for m in range(vl(vZ() + a)))
    @table(nD(), nD())
    def iwX(a: Nat, b: Nat) -> Real:
        return sum(vv0(vo(vT() + b) + n) * iwX1(vi(vT() + b, n), a) for n in range(vl(vT() + b)))
    @table(nD(), nD())
    def iwE(a: Nat, k: Nat) -> Real:
        return (real(1) if a == k else 0) - iwS(k, a)
    @table(nD(), nD())
    def iwF(a: Nat, k: Nat) -> Real:
        return 2 * iwE(a, k) + (2 * (iwH(k, a) - iwT(k, a)) - sum(oY(a, l) * wD(l, k) for l in range(nD()))) / om()
    def ioF(a: Nat, b: Nat) -> Real:
        return (iwK(a, b) - iwZ(a, b) + (2 / om()) * iwX(a, b) + sum(iwF(a, k) * oY(b, k) for k in range(nD()))
        - 2 * sum(yw(l, k) * sum(iwE(a, cp(c, l, k) + j) * iwE(b, cp(c, l, k) + j) for j in range(rk(c, l))) for c in range(6) for l in range(rL(c)) for k in range(2 * l + 1)) - (oh(a, b) if a < nM() and b < nM() else 0))
    return sum(((os(a) * ioF(a, b) * os(b) + os(b) * ioF(b, a) * os(a)) / 2 - oD(tri(a, b))) ** 2 for a in range(nD()) for b in range(nD()))
assert all(0 < os(a) for a in range(nD())) and show(oerr(0)) <= oeps() ** 2 and 0 <= oeps() and psd(nD(), lambda a, b: oD(tri(a, b)) - (oeps() if a == b else 0))

def LNp() -> Nat: ...
def LM() -> Nat: ...
def LMM() -> Nat: ...
def Lpir(i0: Nat) -> Nat: ...
def Lir(i0: Nat) -> Nat: ...
def Lcl(i0: Nat) -> Nat: ...
def Lp3(i0: Nat, i1: Nat) -> Nat: ...
def Ll(i0: Nat, i1: Nat) -> Nat: ...
def Ln1(i0: Nat) -> Nat: ...
def Lnk() -> Nat: ...
def Lmc(i0: Nat) -> Real: ...
def Lma(i0: Nat) -> Real: ...
def Llo(i0: Nat) -> Nat: ...
def Ln0(i0: Nat) -> Nat: ...
def Lol(i0: Nat) -> Nat: ...
def Lon0(i0: Nat) -> Nat: ...
def Lno(i0: Nat) -> Nat: ...
def Lpv(p: Nat, k: Nat) -> Nat:
    return bas(Ll(k, Lp3(p, k)))

def Ln(a: Nat) -> Nat:
    return min(Ln0(a), LNp() - Llo(a))

def Lon(p: Nat) -> Nat:
    return min(Lon0(p), LM() - Lol(p))

@table(LNp(), LNp())
def Lps(p: Nat, q: Nat) -> Nat:
    return sl(0, max(p, q), min(p, q)) // 8

assert all(sl(0, a, b) % 8 == xo(Lpir(a), Lpir(b)) for a in range(LNp()) for b in range(a + 1)) and all(db(0, g, m) <= da(0, g, m) and da(0, g, m) < LNp() and sl(0, da(0, g, m), db(0, g, m)) == 8 * m + g for g in range(4) for m in range(dn(0, g)))
assert all(Lpir(p) < 4 and fp(Lpv(p, 0)) == Lpir(p) % 2 and fp(Lpv(p, 1)) == Lpir(p) // 2 for p in range(LNp()))
assert all(sl(2, p, q) % 8 == xo(Lpir(p), Lpir(q)) for p in range(LNp()) for q in range(LNp()))
assert all(1 < Lcl(b) or sl(1, q, b) % 8 == xo(Lpir(q), Lir(b)) for q in range(LNp()) for b in range(LMM()))
assert all(Lcl(a) < Lcl(b) or (Lcl(a) == Lcl(b) and a < b) or (0 < Lcl(b) and 1 < Lcl(a)) or sl(3, a, b) % 8 == xo(Lir(a), Lir(b)) for a in range(LMM()) for b in range(LMM()))
assert all(Lpir(Llo(a) + m) == Lir(a) for a in range(LMM()) for m in range(Ln(a)))
def LC0(i0: Nat, i1: Nat) -> Real: ...
def zn(i0: Nat, i1: Nat) -> Nat: ...
def zr(i0: Nat, i1: Nat) -> Nat: ...
def zo(i0: Nat, i1: Nat) -> Nat: ...
def zp(i0: Nat, i1: Nat, i2: Nat) -> Nat: ...
def zs(i0: Nat, i1: Nat, i2: Nat) -> Real: ...
def zh(i0: Nat) -> Nat: ...
def zl(i0: Nat) -> Nat: ...
def zN() -> Nat: ...
def zg(i0: Nat, i1: Nat, i2: Nat) -> Real: ...
@table(zN())
def zL(e: Nat) -> Nat:
    return zh(e) * 256 + zl(e)

@table(6, 4, 1800)
def zS(u: Nat, g: Nat, i: Nat) -> Nat:
    return sum(zL(zo(u, g) + i * zr(u, g) + k) for k in range(zr(u, g))) if i < zn(u, g) else 0

def zd(u: Nat, g: Nat, i: Nat, j: Nat) -> Real:
    a = zo(u, g) + i * zr(u, g)
    b = zo(u, g) + j * zr(u, g)
    return real(sum(zL(a + k) * zL(b + k) for k in range(zr(u, g))) + zr(u, g) * (32896 * 32896)) - 32896 * (zS(u, g, i) + zS(u, g, j)) + (zg(u, g, i) * zg(u, g, j) if i == j else 0) if i < zn(u, g) and j < zn(u, g) else 0

@table(4, tri(zn(0, 0), 0))
def zT0(g: Nat, e: Nat) -> Real:
    return zd(0, g, tr1(e), tr2(e))

@table(4, tri(zn(1, 0), 0))
def zT1(g: Nat, e: Nat) -> Real:
    return zd(1, g, tr1(e), tr2(e))

@table(4, tri(zn(2, 0), 0))
def zT2(g: Nat, e: Nat) -> Real:
    return zd(2, g, tr1(e), tr2(e))

@table(4, tri(zn(3, 0), 0))
def zT3(g: Nat, e: Nat) -> Real:
    return zd(3, g, tr1(e), tr2(e))

@table(4, tri(zn(4, 0), 0))
def zT4(g: Nat, e: Nat) -> Real:
    return zd(4, g, tr1(e), tr2(e))

@table(4, tri(zn(5, 0), 0))
def zT5(g: Nat, e: Nat) -> Real:
    return zd(5, g, tr1(e), tr2(e))

def zT(u: Nat, g: Nat, e: Nat) -> Real:
    return zT0(g, e) if u == 0 else zT1(g, e) if u == 1 else zT2(g, e) if u == 2 else zT3(g, e) if u == 3 else zT4(g, e) if u == 4 else zT5(g, e) if u == 5 else zd(u, g, tr1(e), tr2(e))

@table(6, LM() + 1, LM() + 1)
def zm(u: Nat, p: Nat, q: Nat) -> Nat:
    return (xo(Lir(p), Lir(q)) if Lcl(p) == 0 or Lcl(q) == 0 else 4) if u // 2 == 1 else (xo(Lir(p), Lir(q)) if Lcl(p) <= 1 and Lcl(q) <= 1 else 4)

def zZ(u: Nat, p: Nat, q: Nat, r: Nat, s: Nat) -> Real:
    return zs(u, p, q) * zs(u, r, s) * zT(u, zm(u, p, q), tri(zp(u, p, q), zp(u, r, s))) if zm(u, p, q) < 4 and zm(u, p, q) == zm(u, r, s) else 0

def Zs(p: Nat, q: Nat, r: Nat, s: Nat) -> Real:
    return zZ(0, p, q, r, s) + zZ(2, p, q, r, s)

def Zt(p: Nat, q: Nat, r: Nat, s: Nat) -> Real:
    return zZ(1, p, q, r, s) + zZ(3, p, q, r, s)

def Zq(p: Nat, q: Nat, r: Nat, s: Nat) -> Real:
    return zZ(4, p, q, r, s) + zZ(5, p, q, r, s)

def W0(p: Nat, q: Nat, r: Nat, s: Nat) -> Real:
    return Zs(p, r, s, q) - 2 * Zt(p, s, r, q) - Zt(p, r, s, q) + Zq(p, q, r, s)

def WW(p: Nat, q: Nat, r: Nat, s: Nat) -> Real:
    return (W0(p, q, r, s) + W0(q, p, s, r) + W0(r, s, p, q) + W0(s, r, q, p)) / 2

def LZ(g: Nat, s: Nat, o: Nat, a: Nat, b: Nat) -> Real:
    return wt(4, g, o) / 2 * pm(s, WW(a, b, da(4, g, o), db(4, g, o)), WW(a, b, db(4, g, o), da(4, g, o))) if xo(Lir(a), Lir(b)) == g and 0 < Lcl(a) and 0 < Lcl(b) and 2 < Lcl(a) + Lcl(b) else 0

@table(LMM(), LNp())
def LC(a: Nat, p: Nat) -> Real:
    return LC0(a, p) if Lir(a) == Lpir(p) and (Llo(a) <= p and p < Llo(a) + Ln(a)) and (LM() <= a or (Lol(p) <= a and a < Lol(p) + Lon(p))) else 0

@table(tri(tri(Ln1(0), 0), 0), Lnk())
def LJ0(e: Nat, k: Nat) -> Real:
    return fJ(bas(Ll(0, tr1(tr1(e)))), bas(Ll(0, tr2(tr1(e)))), bas(Ll(0, tr1(tr2(e)))), bas(Ll(0, tr2(tr2(e)))), abs(Lma(k)))

@table(tri(tri(Ln1(1), 0), 0), Lnk())
def LJ1(e: Nat, k: Nat) -> Real:
    return Lmc(k) * fJ(bas(Ll(1, tr1(tr1(e)))), bas(Ll(1, tr2(tr1(e)))), bas(Ll(1, tr1(tr2(e)))), bas(Ll(1, tr2(tr2(e)))), abs(Lma(k)))

@table(tri(tri(Ln1(2), 0), 0), Lnk())
def LJ2(e: Nat, k: Nat) -> Real:
    return fJ(bas(Ll(2, tr1(tr1(e)))), bas(Ll(2, tr2(tr1(e)))), bas(Ll(2, tr1(tr2(e)))), bas(Ll(2, tr2(tr2(e)))), abs(Lma(k)))

def LE(p: Nat, r: Nat, q: Nat, s: Nat) -> Real:
    e0 = tri(tri(Lp3(p, 0), Lp3(r, 0)), tri(Lp3(q, 0), Lp3(s, 0)))
    e1 = tri(tri(Lp3(p, 1), Lp3(r, 1)), tri(Lp3(q, 1), Lp3(s, 1)))
    e2 = tri(tri(Lp3(p, 2), Lp3(r, 2)), tri(Lp3(q, 2), Lp3(s, 2)))
    return sum(LJ0(e0, k) * LJ1(e1, k) * LJ2(e2, k) for k in range(Lnk()))

@table(tri(dn(0, 0), 0))
def LET0(e: Nat) -> Real:
    return LE(da(0, 0, tr1(e)), db(0, 0, tr1(e)), da(0, 0, tr2(e)), db(0, 0, tr2(e)))

@table(tri(dn(0, 1), 0))
def LET1(e: Nat) -> Real:
    return LE(da(0, 1, tr1(e)), db(0, 1, tr1(e)), da(0, 1, tr2(e)), db(0, 1, tr2(e)))

@table(tri(dn(0, 2), 0))
def LET2(e: Nat) -> Real:
    return LE(da(0, 2, tr1(e)), db(0, 2, tr1(e)), da(0, 2, tr2(e)), db(0, 2, tr2(e)))

@table(tri(dn(0, 3), 0))
def LET3(e: Nat) -> Real:
    return LE(da(0, 3, tr1(e)), db(0, 3, tr1(e)), da(0, 3, tr2(e)), db(0, 3, tr2(e)))

def LET(g: Nat, e: Nat) -> Real:
    return LET0(e) if g == 0 else LET1(e) if g == 1 else LET2(e) if g == 2 else LET3(e)

def LETf(g: Nat, e: Nat) -> Real:
    return LE(da(0, g, tr1(e)), db(0, g, tr1(e)), da(0, g, tr2(e)), db(0, g, tr2(e)))

def LA0(u: Nat, q: Nat, b: Nat) -> Real:
    o = Llo(b)
    return sum(LC(b, o + m) * LET0(tri(u, Lps(q, o + m))) for m in range(Ln(b)))

def LA1(u: Nat, q: Nat, b: Nat) -> Real:
    o = Llo(b)
    return sum(LC(b, o + m) * LET1(tri(u, Lps(q, o + m))) for m in range(Ln(b)))

def LA2(u: Nat, q: Nat, b: Nat) -> Real:
    o = Llo(b)
    return sum(LC(b, o + m) * LET2(tri(u, Lps(q, o + m))) for m in range(Ln(b)))

def LA3(u: Nat, q: Nat, b: Nat) -> Real:
    o = Llo(b)
    return sum(LC(b, o + m) * LET3(tri(u, Lps(q, o + m))) for m in range(Ln(b)))

def LA(g: Nat, u: Nat, q: Nat, b: Nat) -> Real:
    return LA0(u, q, b) if g == 0 else LA1(u, q, b) if g == 1 else LA2(u, q, b) if g == 2 else LA3(u, q, b)

def LAf(g: Nat, u: Nat, q: Nat, b: Nat) -> Real:
    o = Llo(b)
    return sum(LC(b, o + m) * LET(g, tri(u, Lps(q, o + m))) for m in range(Ln(b)))

@table(dn(0, 0), dn(1, 0))
def LTA0(u: Nat, v: Nat) -> Real:
    return LA(0, u, da(1, 0, v), db(1, 0, v))

@table(dn(0, 1), dn(1, 1))
def LTA1(u: Nat, v: Nat) -> Real:
    return LA(1, u, da(1, 1, v), db(1, 1, v))

@table(dn(0, 2), dn(1, 2))
def LTA2(u: Nat, v: Nat) -> Real:
    return LA(2, u, da(1, 2, v), db(1, 2, v))

@table(dn(0, 3), dn(1, 3))
def LTA3(u: Nat, v: Nat) -> Real:
    return LA(3, u, da(1, 3, v), db(1, 3, v))

def LTA(g: Nat, u: Nat, v: Nat) -> Real:
    return LTA0(u, v) if g == 0 else LTA1(u, v) if g == 1 else LTA2(u, v) if g == 2 else LTA3(u, v)

def LTAf(g: Nat, u: Nat, v: Nat) -> Real:
    return LA(g, u, da(1, g, v), db(1, g, v))

def LB0(v: Nat, p: Nat, b: Nat) -> Real:
    o = Llo(b)
    return sum(LC(b, o + m) * LTA0(Lps(p, o + m), v) for m in range(Ln(b)))

def LB1(v: Nat, p: Nat, b: Nat) -> Real:
    o = Llo(b)
    return sum(LC(b, o + m) * LTA1(Lps(p, o + m), v) for m in range(Ln(b)))

def LB2(v: Nat, p: Nat, b: Nat) -> Real:
    o = Llo(b)
    return sum(LC(b, o + m) * LTA2(Lps(p, o + m), v) for m in range(Ln(b)))

def LB3(v: Nat, p: Nat, b: Nat) -> Real:
    o = Llo(b)
    return sum(LC(b, o + m) * LTA3(Lps(p, o + m), v) for m in range(Ln(b)))

def LB(g: Nat, v: Nat, p: Nat, b: Nat) -> Real:
    return LB0(v, p, b) if g == 0 else LB1(v, p, b) if g == 1 else LB2(v, p, b) if g == 2 else LB3(v, p, b)

def LBf(g: Nat, v: Nat, p: Nat, b: Nat) -> Real:
    o = Llo(b)
    return sum(LC(b, o + m) * LTA(g, Lps(p, o + m), v) for m in range(Ln(b)))

@table(dn(2, 0), dn(3, 0))
def LTB0(w: Nat, x: Nat) -> Real:
    return LB(sl(1, db(2, 0, w), db(3, 0, x)) % 8, sl(1, db(2, 0, w), db(3, 0, x)) // 8, da(2, 0, w), da(3, 0, x))

@table(dn(2, 1), dn(3, 1))
def LTB1(w: Nat, x: Nat) -> Real:
    return LB(sl(1, db(2, 1, w), db(3, 1, x)) % 8, sl(1, db(2, 1, w), db(3, 1, x)) // 8, da(2, 1, w), da(3, 1, x))

@table(dn(2, 2), dn(3, 2))
def LTB2(w: Nat, x: Nat) -> Real:
    return LB(sl(1, db(2, 2, w), db(3, 2, x)) % 8, sl(1, db(2, 2, w), db(3, 2, x)) // 8, da(2, 2, w), da(3, 2, x))

@table(dn(2, 3), dn(3, 3))
def LTB3(w: Nat, x: Nat) -> Real:
    return LB(sl(1, db(2, 3, w), db(3, 3, x)) % 8, sl(1, db(2, 3, w), db(3, 3, x)) // 8, da(2, 3, w), da(3, 3, x))

def LTB(g: Nat, w: Nat, x: Nat) -> Real:
    return LTB0(w, x) if g == 0 else LTB1(w, x) if g == 1 else LTB2(w, x) if g == 2 else LTB3(w, x)

def LTBf(g: Nat, w: Nat, x: Nat) -> Real:
    return LB(sl(1, db(2, g, w), db(3, g, x)) % 8, sl(1, db(2, g, w), db(3, g, x)) // 8, da(2, g, w), da(3, g, x))

def LD0(x: Nat, p: Nat, b: Nat) -> Real:
    o = Llo(b)
    return sum(LC(b, o + m) * LTB0(sl(2, p, o + m) // 8, x) for m in range(Ln(b)))

def LD1(x: Nat, p: Nat, b: Nat) -> Real:
    o = Llo(b)
    return sum(LC(b, o + m) * LTB1(sl(2, p, o + m) // 8, x) for m in range(Ln(b)))

def LD2(x: Nat, p: Nat, b: Nat) -> Real:
    o = Llo(b)
    return sum(LC(b, o + m) * LTB2(sl(2, p, o + m) // 8, x) for m in range(Ln(b)))

def LD3(x: Nat, p: Nat, b: Nat) -> Real:
    o = Llo(b)
    return sum(LC(b, o + m) * LTB3(sl(2, p, o + m) // 8, x) for m in range(Ln(b)))

def LD(g: Nat, x: Nat, p: Nat, b: Nat) -> Real:
    return LD0(x, p, b) if g == 0 else LD1(x, p, b) if g == 1 else LD2(x, p, b) if g == 2 else LD3(x, p, b)

def LDf(g: Nat, x: Nat, p: Nat, b: Nat) -> Real:
    o = Llo(b)
    return sum(LC(b, o + m) * LTB(g, sl(2, p, o + m) // 8, x) for m in range(Ln(b)))

@table(dn(3, 0), dn(1, 0))
def LTD0(x: Nat, v: Nat) -> Real:
    return LD(0, x, da(1, 0, v), db(1, 0, v))

@table(dn(3, 1), dn(1, 1))
def LTD1(x: Nat, v: Nat) -> Real:
    return LD(1, x, da(1, 1, v), db(1, 1, v))

@table(dn(3, 2), dn(1, 2))
def LTD2(x: Nat, v: Nat) -> Real:
    return LD(2, x, da(1, 2, v), db(1, 2, v))

@table(dn(3, 3), dn(1, 3))
def LTD3(x: Nat, v: Nat) -> Real:
    return LD(3, x, da(1, 3, v), db(1, 3, v))

def LTD(g: Nat, x: Nat, v: Nat) -> Real:
    return LTD0(x, v) if g == 0 else LTD1(x, v) if g == 1 else LTD2(x, v) if g == 2 else LTD3(x, v)

def LTDf(g: Nat, x: Nat, v: Nat) -> Real:
    return LD(g, x, da(1, g, v), db(1, g, v))

def LHD0(x: Nat, d: Nat, b: Nat) -> Real:
    o = Llo(b)
    return sum(LC(b, o + m) * LTD0(x, sl(1, o + m, d) // 8) for m in range(Ln(b)))

def LHD1(x: Nat, d: Nat, b: Nat) -> Real:
    o = Llo(b)
    return sum(LC(b, o + m) * LTD1(x, sl(1, o + m, d) // 8) for m in range(Ln(b)))

def LHD2(x: Nat, d: Nat, b: Nat) -> Real:
    o = Llo(b)
    return sum(LC(b, o + m) * LTD2(x, sl(1, o + m, d) // 8) for m in range(Ln(b)))

def LHD3(x: Nat, d: Nat, b: Nat) -> Real:
    o = Llo(b)
    return sum(LC(b, o + m) * LTD3(x, sl(1, o + m, d) // 8) for m in range(Ln(b)))

def LHD(g: Nat, x: Nat, d: Nat, b: Nat) -> Real:
    return LHD0(x, d, b) if g == 0 else LHD1(x, d, b) if g == 1 else LHD2(x, d, b) if g == 2 else LHD3(x, d, b)

def LHDf(g: Nat, x: Nat, d: Nat, b: Nat) -> Real:
    o = Llo(b)
    return sum(LC(b, o + m) * LTD(g, x, sl(1, o + m, d) // 8) for m in range(Ln(b)))

def LF0(x: Nat, p: Nat, b: Nat) -> Real:
    o = Llo(b)
    return sum(LC(b, o + m) * LTB0(sl(2, o + m, p) // 8, x) for m in range(Ln(b)))

def LF1(x: Nat, p: Nat, b: Nat) -> Real:
    o = Llo(b)
    return sum(LC(b, o + m) * LTB1(sl(2, o + m, p) // 8, x) for m in range(Ln(b)))

def LF2(x: Nat, p: Nat, b: Nat) -> Real:
    o = Llo(b)
    return sum(LC(b, o + m) * LTB2(sl(2, o + m, p) // 8, x) for m in range(Ln(b)))

def LF3(x: Nat, p: Nat, b: Nat) -> Real:
    o = Llo(b)
    return sum(LC(b, o + m) * LTB3(sl(2, o + m, p) // 8, x) for m in range(Ln(b)))

def LF(g: Nat, x: Nat, p: Nat, b: Nat) -> Real:
    return LF0(x, p, b) if g == 0 else LF1(x, p, b) if g == 1 else LF2(x, p, b) if g == 2 else LF3(x, p, b)

def LFf(g: Nat, x: Nat, p: Nat, b: Nat) -> Real:
    o = Llo(b)
    return sum(LC(b, o + m) * LTB(g, sl(2, o + m, p) // 8, x) for m in range(Ln(b)))

@table(dn(3, 0), dn(1, 0))
def LTF0(x: Nat, v: Nat) -> Real:
    return LF(0, x, da(1, 0, v), db(1, 0, v))

@table(dn(3, 1), dn(1, 1))
def LTF1(x: Nat, v: Nat) -> Real:
    return LF(1, x, da(1, 1, v), db(1, 1, v))

@table(dn(3, 2), dn(1, 2))
def LTF2(x: Nat, v: Nat) -> Real:
    return LF(2, x, da(1, 2, v), db(1, 2, v))

@table(dn(3, 3), dn(1, 3))
def LTF3(x: Nat, v: Nat) -> Real:
    return LF(3, x, da(1, 3, v), db(1, 3, v))

def LTF(g: Nat, x: Nat, v: Nat) -> Real:
    return LTF0(x, v) if g == 0 else LTF1(x, v) if g == 1 else LTF2(x, v) if g == 2 else LTF3(x, v)

def LTFf(g: Nat, x: Nat, v: Nat) -> Real:
    return LF(g, x, da(1, g, v), db(1, g, v))

def LHF0(x: Nat, d: Nat, b: Nat) -> Real:
    o = Llo(b)
    return sum(LC(b, o + m) * LTF0(x, sl(1, o + m, d) // 8) for m in range(Ln(b)))

def LHF1(x: Nat, d: Nat, b: Nat) -> Real:
    o = Llo(b)
    return sum(LC(b, o + m) * LTF1(x, sl(1, o + m, d) // 8) for m in range(Ln(b)))

def LHF2(x: Nat, d: Nat, b: Nat) -> Real:
    o = Llo(b)
    return sum(LC(b, o + m) * LTF2(x, sl(1, o + m, d) // 8) for m in range(Ln(b)))

def LHF3(x: Nat, d: Nat, b: Nat) -> Real:
    o = Llo(b)
    return sum(LC(b, o + m) * LTF3(x, sl(1, o + m, d) // 8) for m in range(Ln(b)))

def LHF(g: Nat, x: Nat, d: Nat, b: Nat) -> Real:
    return LHF0(x, d, b) if g == 0 else LHF1(x, d, b) if g == 1 else LHF2(x, d, b) if g == 2 else LHF3(x, d, b)

def LHFf(g: Nat, x: Nat, d: Nat, b: Nat) -> Real:
    o = Llo(b)
    return sum(LC(b, o + m) * LTF(g, x, sl(1, o + m, d) // 8) for m in range(Ln(b)))

def Lfin0(a: Nat, b: Nat, c: Nat, d: Nat) -> Real:
    return LHF(sl(3, a, b) % 8, sl(3, a, b) // 8, c, d) if Lcl(c) < Lcl(d) else LHD(sl(3, a, b) % 8, sl(3, a, b) // 8, d, c)

def Lfin(a: Nat, b: Nat, c: Nat, d: Nat) -> Real:
    return Lfin0(b, a, d, c) if Lcl(a) < Lcl(b) or (Lcl(a) == Lcl(b) and a < b) else Lfin0(a, b, c, d)

@table(2, Lno(0), LM(), LM())
def LZA0(s: Nat, o: Nat, a: Nat, b: Nat) -> Real:
    return LZ(0, s, o, a, b)

@table(2, Lno(1), LM(), LM())
def LZA1(s: Nat, o: Nat, a: Nat, b: Nat) -> Real:
    return LZ(1, s, o, a, b)

@table(2, Lno(2), LM(), LM())
def LZA2(s: Nat, o: Nat, a: Nat, b: Nat) -> Real:
    return LZ(2, s, o, a, b)

@table(2, Lno(3), LM(), LM())
def LZA3(s: Nat, o: Nat, a: Nat, b: Nat) -> Real:
    return LZ(3, s, o, a, b)

def LZA(g: Nat, s: Nat, o: Nat, a: Nat, b: Nat) -> Real:
    return LZA0(s, o, a, b) if g == 0 else LZA1(s, o, a, b) if g == 1 else LZA2(s, o, a, b) if g == 2 else LZA3(s, o, a, b)

def LZAf(g: Nat, s: Nat, o: Nat, a: Nat, b: Nat) -> Real:
    return LZ(g, s, o, a, b)

@table(2, Lno(0), LNp(), LM())
def LZB0(s: Nat, o: Nat, q: Nat, a: Nat) -> Real:
    return sum(LC(Lol(q) + m, q) * LZA0(s, o, a, Lol(q) + m) for m in range(Lon(q)))

@table(2, Lno(1), LNp(), LM())
def LZB1(s: Nat, o: Nat, q: Nat, a: Nat) -> Real:
    return sum(LC(Lol(q) + m, q) * LZA1(s, o, a, Lol(q) + m) for m in range(Lon(q)))

@table(2, Lno(2), LNp(), LM())
def LZB2(s: Nat, o: Nat, q: Nat, a: Nat) -> Real:
    return sum(LC(Lol(q) + m, q) * LZA2(s, o, a, Lol(q) + m) for m in range(Lon(q)))

@table(2, Lno(3), LNp(), LM())
def LZB3(s: Nat, o: Nat, q: Nat, a: Nat) -> Real:
    return sum(LC(Lol(q) + m, q) * LZA3(s, o, a, Lol(q) + m) for m in range(Lon(q)))

def LZB(g: Nat, s: Nat, o: Nat, q: Nat, a: Nat) -> Real:
    return LZB0(s, o, q, a) if g == 0 else LZB1(s, o, q, a) if g == 1 else LZB2(s, o, q, a) if g == 2 else LZB3(s, o, q, a)

def LZBf(g: Nat, s: Nat, o: Nat, q: Nat, a: Nat) -> Real:
    return sum(LC(Lol(q) + m, q) * LZA(g, s, o, a, Lol(q) + m) for m in range(Lon(q)))

@table(2, Lno(0), dn(0, 0))
def Lz0(s: Nat, o: Nat, P: Nat) -> Real:
    return wt(0, 0, P) * sum(LC(Lol(da(0, 0, P)) + m, da(0, 0, P)) * LZB0(s, o, db(0, 0, P), Lol(da(0, 0, P)) + m) for m in range(Lon(da(0, 0, P))))

@table(2, Lno(1), dn(0, 1))
def Lz1(s: Nat, o: Nat, P: Nat) -> Real:
    return wt(0, 1, P) * sum(LC(Lol(da(0, 1, P)) + m, da(0, 1, P)) * LZB1(s, o, db(0, 1, P), Lol(da(0, 1, P)) + m) for m in range(Lon(da(0, 1, P))))

@table(2, Lno(2), dn(0, 2))
def Lz2(s: Nat, o: Nat, P: Nat) -> Real:
    return wt(0, 2, P) * sum(LC(Lol(da(0, 2, P)) + m, da(0, 2, P)) * LZB2(s, o, db(0, 2, P), Lol(da(0, 2, P)) + m) for m in range(Lon(da(0, 2, P))))

@table(2, Lno(3), dn(0, 3))
def Lz3(s: Nat, o: Nat, P: Nat) -> Real:
    return wt(0, 3, P) * sum(LC(Lol(da(0, 3, P)) + m, da(0, 3, P)) * LZB3(s, o, db(0, 3, P), Lol(da(0, 3, P)) + m) for m in range(Lon(da(0, 3, P))))

def Lz(g: Nat, s: Nat, o: Nat, P: Nat) -> Real:
    return Lz0(s, o, P) if g == 0 else Lz1(s, o, P) if g == 1 else Lz2(s, o, P) if g == 2 else Lz3(s, o, P)

def Lzf(g: Nat, s: Nat, o: Nat, P: Nat) -> Real:
    return wt(0, g, P) * sum(LC(Lol(da(0, g, P)) + m, da(0, g, P)) * LZB(g, s, o, db(0, g, P), Lol(da(0, g, P)) + m) for m in range(Lon(da(0, g, P))))

def LEE(p: Nat, r: Nat, q: Nat, s: Nat) -> Real:
    return LET(sl(0, max(p, r), min(p, r)) % 8, tri(Lps(p, r), Lps(q, s)))

def LR(g: Nat, s: Nat, P: Nat, Q: Nat) -> Real:
    return pm(s, LEE(da(0, g, P), da(0, g, Q), db(0, g, P), db(0, g, Q)), LEE(da(0, g, P), db(0, g, Q), db(0, g, P), da(0, g, Q)))


def ns(i0: Nat) -> Nat: ...
def dOO(i0: Nat, i1: Nat, i2: Nat) -> Real: ...
def qs(i0: Nat, i1: Nat, i2: Nat) -> Real: ...
def qg(i0: Nat, i1: Nat, i2: Nat) -> Real: ...
def qw(i0: Nat, i1: Nat, i2: Nat) -> Real: ...
def qd(i0: Nat, i1: Nat, i2: Nat) -> Nat: ...
def qK(i0: Nat, i1: Nat) -> Real: ...
def errB(i0: Nat, i1: Nat) -> Real: ...
def nu() -> Real: ...
def Mq(i0: Nat) -> Real: ...
def nn(g: Nat) -> Nat:
    return ns(g) + Lno(g)

@table(2)
def err0(s: Nat) -> Real:
    @table(tri(dn(0, 0), 0))
    def RT(e: Nat) -> Real:
        return LR(0, s, tr1(e), tr2(e))
    @table(dn(0, 0), Lno(0))
    def YT(P: Nat, o: Nat) -> Real:
        return 2 * sum(RT(tri(P, Q)) * Lz0(s, o, Q) for Q in range(P)) + RT(tri(P, P)) * Lz0(s, o, P)
    return sum(abs(sum(Lz0(s, o, P) * YT(P, n) + Lz0(s, n, P) * YT(P, o) for P in range(dn(0, 0))) - dOO(0, s, tri(o, n))) for o in range(Lno(0)) for n in range(Lno(0)))

@table(2)
def err1(s: Nat) -> Real:
    @table(tri(dn(0, 1), 0))
    def RT(e: Nat) -> Real:
        return LR(1, s, tr1(e), tr2(e))
    @table(dn(0, 1), Lno(1))
    def YT(P: Nat, o: Nat) -> Real:
        return 2 * sum(RT(tri(P, Q)) * Lz1(s, o, Q) for Q in range(P)) + RT(tri(P, P)) * Lz1(s, o, P)
    return sum(abs(sum(Lz1(s, o, P) * YT(P, n) + Lz1(s, n, P) * YT(P, o) for P in range(dn(0, 1))) - dOO(1, s, tri(o, n))) for o in range(Lno(1)) for n in range(Lno(1)))

@table(2)
def err2(s: Nat) -> Real:
    @table(tri(dn(0, 2), 0))
    def RT(e: Nat) -> Real:
        return LR(2, s, tr1(e), tr2(e))
    @table(dn(0, 2), Lno(2))
    def YT(P: Nat, o: Nat) -> Real:
        return 2 * sum(RT(tri(P, Q)) * Lz2(s, o, Q) for Q in range(P)) + RT(tri(P, P)) * Lz2(s, o, P)
    return sum(abs(sum(Lz2(s, o, P) * YT(P, n) + Lz2(s, n, P) * YT(P, o) for P in range(dn(0, 2))) - dOO(2, s, tri(o, n))) for o in range(Lno(2)) for n in range(Lno(2)))

@table(2)
def err3(s: Nat) -> Real:
    @table(tri(dn(0, 3), 0))
    def RT(e: Nat) -> Real:
        return LR(3, s, tr1(e), tr2(e))
    @table(dn(0, 3), Lno(3))
    def YT(P: Nat, o: Nat) -> Real:
        return 2 * sum(RT(tri(P, Q)) * Lz3(s, o, Q) for Q in range(P)) + RT(tri(P, P)) * Lz3(s, o, P)
    return sum(abs(sum(Lz3(s, o, P) * YT(P, n) + Lz3(s, n, P) * YT(P, o) for P in range(dn(0, 3))) - dOO(3, s, tri(o, n))) for o in range(Lno(3)) for n in range(Lno(3)))

def err(g: Nat, s: Nat) -> Real:
    return err0(s) if g == 0 else err1(s) if g == 1 else err2(s) if g == 2 else err3(s)

def errf(g: Nat, s: Nat) -> Real:
    @table(tri(dn(0, g), 0))
    def RT(e: Nat) -> Real:
        return LR(g, s, tr1(e), tr2(e))
    @table(dn(0, g), Lno(g))
    def YT(P: Nat, o: Nat) -> Real:
        return 2 * sum(RT(tri(P, Q)) * Lz(g, s, o, Q) for Q in range(P)) + RT(tri(P, P)) * Lz(g, s, o, P)
    return sum(abs(sum(Lz(g, s, o, P) * YT(P, n) + Lz(g, s, n, P) * YT(P, o) for P in range(dn(0, g))) - dOO(g, s, tri(o, n))) for o in range(Lno(g)) for n in range(Lno(g)))

@table(dn(0, 0))
def wa0(P: Nat) -> Nat:
    return sl(2, da(0, 0, P), db(0, 0, P)) // 8

@table(dn(0, 1))
def wa1(P: Nat) -> Nat:
    return sl(2, da(0, 1, P), db(0, 1, P)) // 8

@table(dn(0, 2))
def wa2(P: Nat) -> Nat:
    return sl(2, da(0, 2, P), db(0, 2, P)) // 8

@table(dn(0, 3))
def wa3(P: Nat) -> Nat:
    return sl(2, da(0, 3, P), db(0, 3, P)) // 8

def wa(g: Nat, P: Nat) -> Nat:
    return wa0(P) if g == 0 else wa1(P) if g == 1 else wa2(P) if g == 2 else wa3(P)

def waf(g: Nat, P: Nat) -> Nat:
    return sl(2, da(0, g, P), db(0, g, P)) // 8

@table(dn(0, 0))
def wb0(P: Nat) -> Nat:
    return sl(2, db(0, 0, P), da(0, 0, P)) // 8

@table(dn(0, 1))
def wb1(P: Nat) -> Nat:
    return sl(2, db(0, 1, P), da(0, 1, P)) // 8

@table(dn(0, 2))
def wb2(P: Nat) -> Nat:
    return sl(2, db(0, 2, P), da(0, 2, P)) // 8

@table(dn(0, 3))
def wb3(P: Nat) -> Nat:
    return sl(2, db(0, 3, P), da(0, 3, P)) // 8

def wb(g: Nat, P: Nat) -> Nat:
    return wb0(P) if g == 0 else wb1(P) if g == 1 else wb2(P) if g == 2 else wb3(P)

def wbf(g: Nat, P: Nat) -> Nat:
    return sl(2, db(0, g, P), da(0, g, P)) // 8

@table(dn(3, 0), 2, Lno(0))
def cr0(x: Nat, s: Nat, o: Nat) -> Real:
    return 2 * sum(Lz0(s, o, P) * pm(s, LTB0(wa0(P), x), LTB0(wb0(P), x)) for P in range(dn(0, 0)))

@table(dn(3, 1), 2, Lno(1))
def cr1(x: Nat, s: Nat, o: Nat) -> Real:
    return 2 * sum(Lz1(s, o, P) * pm(s, LTB1(wa1(P), x), LTB1(wb1(P), x)) for P in range(dn(0, 1)))

@table(dn(3, 2), 2, Lno(2))
def cr2(x: Nat, s: Nat, o: Nat) -> Real:
    return 2 * sum(Lz2(s, o, P) * pm(s, LTB2(wa2(P), x), LTB2(wb2(P), x)) for P in range(dn(0, 2)))

@table(dn(3, 3), 2, Lno(3))
def cr3(x: Nat, s: Nat, o: Nat) -> Real:
    return 2 * sum(Lz3(s, o, P) * pm(s, LTB3(wa3(P), x), LTB3(wb3(P), x)) for P in range(dn(0, 3)))

def cr(g: Nat, x: Nat, s: Nat, o: Nat) -> Real:
    return cr0(x, s, o) if g == 0 else cr1(x, s, o) if g == 1 else cr2(x, s, o) if g == 2 else cr3(x, s, o)

def crf(g: Nat, x: Nat, s: Nat, o: Nat) -> Real:
    return 2 * sum(Lz(g, s, o, P) * pm(s, LTB(g, wa(g, P), x), LTB(g, wb(g, P), x)) for P in range(dn(0, g)))

def cross(g: Nat, s: Nat, o: Nat, a: Nat, b: Nat) -> Real:
    return pm(s, 0, cr(g, sl(3, b, a) // 8, s, o)) if Lcl(a) < Lcl(b) or (Lcl(a) == Lcl(b) and a < b) else cr(g, sl(3, a, b) // 8, s, o)

def Gp(g: Nat, s: Nat, i: Nat, j: Nat) -> Real:
    return (2 * pm(s, Lfin(da(4, g, i), db(4, g, i), da(4, g, j), db(4, g, j)), Lfin(da(4, g, i), db(4, g, i), db(4, g, j), da(4, g, j))) if j < ns(g) else cross(g, s, j - ns(g), da(4, g, i), db(4, g, i))) if i < ns(g) else cross(g, s, i - ns(g), da(4, g, j), db(4, g, j)) if j < ns(g) else dOO(g, s, tri(i - ns(g), j - ns(g))) + (errB(g, s) if i == j else 0)

def Wt(g: Nat, s: Nat, i: Nat, j: Nat) -> Real:
    return wt(4, g, i) * (wt(4, g, j) / 2 * pm(s, WW(da(4, g, i), db(4, g, i), da(4, g, j), db(4, g, j)), WW(da(4, g, i), db(4, g, i), db(4, g, j), da(4, g, j))))

def Wp(g: Nat, s: Nat, i: Nat, j: Nat) -> Real:
    return (Wt(g, s, i, j) if i < ns(g) and j < ns(g) else 0) + (real(1) if i == ns(g) + j else 0) + (real(1) if j == ns(g) + i else 0)

def qz(x:Real, lo: Nat, k: Nat, h: Nat) -> Nat:
    return lo if k == 0 else qz(x, lo if x < real(lo + h) else lo + h, k - 1, h // 2)

@table(2, tri(nn(0), 0))
def GT0(s: Nat, e: Nat) -> Real:
    return Gp(0, s, tr1(e), tr2(e))

@table(2, tri(nn(1), 0))
def GT1(s: Nat, e: Nat) -> Real:
    return Gp(1, s, tr1(e), tr2(e))

@table(2, tri(nn(2), 0))
def GT2(s: Nat, e: Nat) -> Real:
    return Gp(2, s, tr1(e), tr2(e))

@table(2, tri(nn(3), 0))
def GT3(s: Nat, e: Nat) -> Real:
    return Gp(3, s, tr1(e), tr2(e))

def GT(g: Nat, s: Nat, e: Nat) -> Real:
    return GT0(s, e) if g == 0 else GT1(s, e) if g == 1 else GT2(s, e) if g == 2 else GT3(s, e)

def GTf(g: Nat, s: Nat, e: Nat) -> Real:
    return Gp(g, s, tr1(e), tr2(e))

@table(2, tri(nn(0), 0))
def WT0(s: Nat, e: Nat) -> Real:
    return Wp(0, s, tr1(e), tr2(e))

@table(2, tri(nn(1), 0))
def WT1(s: Nat, e: Nat) -> Real:
    return Wp(1, s, tr1(e), tr2(e))

@table(2, tri(nn(2), 0))
def WT2(s: Nat, e: Nat) -> Real:
    return Wp(2, s, tr1(e), tr2(e))

@table(2, tri(nn(3), 0))
def WT3(s: Nat, e: Nat) -> Real:
    return Wp(3, s, tr1(e), tr2(e))

def WT(g: Nat, s: Nat, e: Nat) -> Real:
    return WT0(s, e) if g == 0 else WT1(s, e) if g == 1 else WT2(s, e) if g == 2 else WT3(s, e)

def WTf(g: Nat, s: Nat, e: Nat) -> Real:
    return Wp(g, s, tr1(e), tr2(e))

@table(2, tri(nn(0), 0))
def gt0(s: Nat, e: Nat) -> Nat:
    return qz(qs(0, s, tr1(e)) * qs(0, s, tr2(e)) * GT0(s, e) + (qg(0, s, tr1(e)) if tr1(e) == tr2(e) else 0) + 8388608.5 + qd(0, s, e) / 4, 0, 24, 8388608)

@table(2, tri(nn(1), 0))
def gt1(s: Nat, e: Nat) -> Nat:
    return qz(qs(1, s, tr1(e)) * qs(1, s, tr2(e)) * GT1(s, e) + (qg(1, s, tr1(e)) if tr1(e) == tr2(e) else 0) + 8388608.5 + qd(1, s, e) / 4, 0, 24, 8388608)

@table(2, tri(nn(2), 0))
def gt2(s: Nat, e: Nat) -> Nat:
    return qz(qs(2, s, tr1(e)) * qs(2, s, tr2(e)) * GT2(s, e) + (qg(2, s, tr1(e)) if tr1(e) == tr2(e) else 0) + 8388608.5 + qd(2, s, e) / 4, 0, 24, 8388608)

@table(2, tri(nn(3), 0))
def gt3(s: Nat, e: Nat) -> Nat:
    return qz(qs(3, s, tr1(e)) * qs(3, s, tr2(e)) * GT3(s, e) + (qg(3, s, tr1(e)) if tr1(e) == tr2(e) else 0) + 8388608.5 + qd(3, s, e) / 4, 0, 24, 8388608)

def gt(g: Nat, s: Nat, e: Nat) -> Nat:
    return gt0(s, e) if g == 0 else gt1(s, e) if g == 1 else gt2(s, e) if g == 2 else gt3(s, e)

def gtf(g: Nat, s: Nat, e: Nat) -> Nat:
    return qz(qs(g, s, tr1(e)) * qs(g, s, tr2(e)) * GT(g, s, e) + (qg(g, s, tr1(e)) if tr1(e) == tr2(e) else 0) + 8388608.5 + qd(g, s, e) / 4, 0, 24, 8388608)

@table(2, tri(nn(0), 0))
def ww0(s: Nat, e: Nat) -> Nat:
    return qz(qK(0, s) * WT0(s, e) / (qs(0, s, tr1(e)) * qs(0, s, tr2(e))) + (qw(0, s, tr1(e)) if tr1(e) == tr2(e) else 0) + 8388608.5, 0, 24, 8388608)

@table(2, tri(nn(1), 0))
def ww1(s: Nat, e: Nat) -> Nat:
    return qz(qK(1, s) * WT1(s, e) / (qs(1, s, tr1(e)) * qs(1, s, tr2(e))) + (qw(1, s, tr1(e)) if tr1(e) == tr2(e) else 0) + 8388608.5, 0, 24, 8388608)

@table(2, tri(nn(2), 0))
def ww2(s: Nat, e: Nat) -> Nat:
    return qz(qK(2, s) * WT2(s, e) / (qs(2, s, tr1(e)) * qs(2, s, tr2(e))) + (qw(2, s, tr1(e)) if tr1(e) == tr2(e) else 0) + 8388608.5, 0, 24, 8388608)

@table(2, tri(nn(3), 0))
def ww3(s: Nat, e: Nat) -> Nat:
    return qz(qK(3, s) * WT3(s, e) / (qs(3, s, tr1(e)) * qs(3, s, tr2(e))) + (qw(3, s, tr1(e)) if tr1(e) == tr2(e) else 0) + 8388608.5, 0, 24, 8388608)

def ww(g: Nat, s: Nat, e: Nat) -> Nat:
    return ww0(s, e) if g == 0 else ww1(s, e) if g == 1 else ww2(s, e) if g == 2 else ww3(s, e)

def wwf(g: Nat, s: Nat, e: Nat) -> Nat:
    return qz(qK(g, s) * WT(g, s, e) / (qs(g, s, tr1(e)) * qs(g, s, tr2(e))) + (qw(g, s, tr1(e)) if tr1(e) == tr2(e) else 0) + 8388608.5, 0, 24, 8388608)

@table(2, nn(0), nn(0))
def gq0(s: Nat, i: Nat, j: Nat) -> Nat:
    return gt0(s, tri(i, j))

@table(2, nn(1), nn(1))
def gq1(s: Nat, i: Nat, j: Nat) -> Nat:
    return gt1(s, tri(i, j))

@table(2, nn(2), nn(2))
def gq2(s: Nat, i: Nat, j: Nat) -> Nat:
    return gt2(s, tri(i, j))

@table(2, nn(3), nn(3))
def gq3(s: Nat, i: Nat, j: Nat) -> Nat:
    return gt3(s, tri(i, j))

def gq(g: Nat, s: Nat, i: Nat, j: Nat) -> Nat:
    return gq0(s, i, j) if g == 0 else gq1(s, i, j) if g == 1 else gq2(s, i, j) if g == 2 else gq3(s, i, j)

def gqf(g: Nat, s: Nat, i: Nat, j: Nat) -> Nat:
    return gt(g, s, tri(i, j))

@table(2, nn(0), nn(0))
def wq0(s: Nat, i: Nat, j: Nat) -> Nat:
    return ww0(s, tri(i, j))

@table(2, nn(1), nn(1))
def wq1(s: Nat, i: Nat, j: Nat) -> Nat:
    return ww1(s, tri(i, j))

@table(2, nn(2), nn(2))
def wq2(s: Nat, i: Nat, j: Nat) -> Nat:
    return ww2(s, tri(i, j))

@table(2, nn(3), nn(3))
def wq3(s: Nat, i: Nat, j: Nat) -> Nat:
    return ww3(s, tri(i, j))

def wq(g: Nat, s: Nat, i: Nat, j: Nat) -> Nat:
    return wq0(s, i, j) if g == 0 else wq1(s, i, j) if g == 1 else wq2(s, i, j) if g == 2 else wq3(s, i, j)

def wqf(g: Nat, s: Nat, i: Nat, j: Nat) -> Nat:
    return ww(g, s, tri(i, j))

@table(2, nn(0), nn(0))
def hq0(s: Nat, j: Nat, i: Nat) -> Nat:
    return sum(wq0(s, i, k) * gq0(s, j, k) for k in range(nn(0)))

@table(2, nn(1), nn(1))
def hq1(s: Nat, j: Nat, i: Nat) -> Nat:
    return sum(wq1(s, i, k) * gq1(s, j, k) for k in range(nn(1)))

@table(2, nn(2), nn(2))
def hq2(s: Nat, j: Nat, i: Nat) -> Nat:
    return sum(wq2(s, i, k) * gq2(s, j, k) for k in range(nn(2)))

@table(2, nn(3), nn(3))
def hq3(s: Nat, j: Nat, i: Nat) -> Nat:
    return sum(wq3(s, i, k) * gq3(s, j, k) for k in range(nn(3)))

def hq(g: Nat, s: Nat, j: Nat, i: Nat) -> Nat:
    return hq0(s, j, i) if g == 0 else hq1(s, j, i) if g == 1 else hq2(s, j, i) if g == 2 else hq3(s, j, i)

def hqf(g: Nat, s: Nat, j: Nat, i: Nat) -> Nat:
    return sum(wq(g, s, i, k) * gq(g, s, j, k) for k in range(nn(g)))

def Gs(g: Nat, s: Nat, i: Nat, j: Nat) -> Real:
    return real(gq(g, s, i, j)) - 8388608

def Ws(g: Nat, s: Nat, i: Nat, j: Nat) -> Real:
    return real(wq(g, s, i, j)) - 8388608

@table(2, nn(0))
def sgq0(s: Nat, i: Nat) -> Real:
    return sum(Gs(0, s, i, k) for k in range(nn(0)))

@table(2, nn(1))
def sgq1(s: Nat, i: Nat) -> Real:
    return sum(Gs(1, s, i, k) for k in range(nn(1)))

@table(2, nn(2))
def sgq2(s: Nat, i: Nat) -> Real:
    return sum(Gs(2, s, i, k) for k in range(nn(2)))

@table(2, nn(3))
def sgq3(s: Nat, i: Nat) -> Real:
    return sum(Gs(3, s, i, k) for k in range(nn(3)))

def sgq(g: Nat, s: Nat, i: Nat) -> Real:
    return sgq0(s, i) if g == 0 else sgq1(s, i) if g == 1 else sgq2(s, i) if g == 2 else sgq3(s, i)

def sgqf(g: Nat, s: Nat, i: Nat) -> Real:
    return sum(Gs(g, s, i, k) for k in range(nn(g)))

@table(2, nn(0))
def swq0(s: Nat, i: Nat) -> Nat:
    return sum(wq0(s, i, k) for k in range(nn(0)))

@table(2, nn(1))
def swq1(s: Nat, i: Nat) -> Nat:
    return sum(wq1(s, i, k) for k in range(nn(1)))

@table(2, nn(2))
def swq2(s: Nat, i: Nat) -> Nat:
    return sum(wq2(s, i, k) for k in range(nn(2)))

@table(2, nn(3))
def swq3(s: Nat, i: Nat) -> Nat:
    return sum(wq3(s, i, k) for k in range(nn(3)))

def swq(g: Nat, s: Nat, i: Nat) -> Nat:
    return swq0(s, i) if g == 0 else swq1(s, i) if g == 1 else swq2(s, i) if g == 2 else swq3(s, i)

def swqf(g: Nat, s: Nat, i: Nat) -> Nat:
    return sum(wq(g, s, i, k) for k in range(nn(g)))

@table(2, nn(0))
def sgn0(s: Nat, i: Nat) -> Nat:
    return sum(gq0(s, i, k) for k in range(nn(0)))

@table(2, nn(1))
def sgn1(s: Nat, i: Nat) -> Nat:
    return sum(gq1(s, i, k) for k in range(nn(1)))

@table(2, nn(2))
def sgn2(s: Nat, i: Nat) -> Nat:
    return sum(gq2(s, i, k) for k in range(nn(2)))

@table(2, nn(3))
def sgn3(s: Nat, i: Nat) -> Nat:
    return sum(gq3(s, i, k) for k in range(nn(3)))

def sgn(g: Nat, s: Nat, i: Nat) -> Nat:
    return sgn0(s, i) if g == 0 else sgn1(s, i) if g == 1 else sgn2(s, i) if g == 2 else sgn3(s, i)

def sgnf(g: Nat, s: Nat, i: Nat) -> Nat:
    return sum(gq(g, s, i, k) for k in range(nn(g)))

def hA(g: Nat, s: Nat, j: Nat, i: Nat) -> Nat:
    return hq(g, s, j, i) + nn(g) * (8388608 * 8388608) + 9007199254740992

def hB(g: Nat, s: Nat, j: Nat, i: Nat) -> Nat:
    return 8388608 * (swq(g, s, i) + sgn(g, s, j))

@table(2, nn(0), nn(0))
def hc0(s: Nat, j: Nat, i: Nat) -> Nat:
    return hA(0, s, j, i) - hB(0, s, j, i)

@table(2, nn(1), nn(1))
def hc1(s: Nat, j: Nat, i: Nat) -> Nat:
    return hA(1, s, j, i) - hB(1, s, j, i)

@table(2, nn(2), nn(2))
def hc2(s: Nat, j: Nat, i: Nat) -> Nat:
    return hA(2, s, j, i) - hB(2, s, j, i)

@table(2, nn(3), nn(3))
def hc3(s: Nat, j: Nat, i: Nat) -> Nat:
    return hA(3, s, j, i) - hB(3, s, j, i)

def hc(g: Nat, s: Nat, j: Nat, i: Nat) -> Nat:
    return hc0(s, j, i) if g == 0 else hc1(s, j, i) if g == 1 else hc2(s, j, i) if g == 2 else hc3(s, j, i)

def hcf(g: Nat, s: Nat, j: Nat, i: Nat) -> Nat:
    return hA(g, s, j, i) - hB(g, s, j, i)

@table(2, nn(0))
def shc0(s: Nat, j: Nat) -> Real:
    return sum(real(hc0(s, j, k)) - 9007199254740992 for k in range(nn(0)))

@table(2, nn(1))
def shc1(s: Nat, j: Nat) -> Real:
    return sum(real(hc1(s, j, k)) - 9007199254740992 for k in range(nn(1)))

@table(2, nn(2))
def shc2(s: Nat, j: Nat) -> Real:
    return sum(real(hc2(s, j, k)) - 9007199254740992 for k in range(nn(2)))

@table(2, nn(3))
def shc3(s: Nat, j: Nat) -> Real:
    return sum(real(hc3(s, j, k)) - 9007199254740992 for k in range(nn(3)))

def shc(g: Nat, s: Nat, j: Nat) -> Real:
    return shc0(s, j) if g == 0 else shc1(s, j) if g == 1 else shc2(s, j) if g == 2 else shc3(s, j)

def shcf(g: Nat, s: Nat, j: Nat) -> Real:
    return sum(real(hc(g, s, j, k)) - 9007199254740992 for k in range(nn(g)))

def gwg0(s: Nat, i: Nat, j: Nat) -> Real:
    return (real(sum(gq0(s, i, k) * (hc0(s, j, k) // 134217728) for k in range(nn(0)))) - 67108864 * sgn(0, s, i)) * 134217728 + sum(gq0(s, i, k) * (hc0(s, j, k) % 134217728) for k in range(nn(0))) - 8388608 * shc(0, s, j)

def gwg1(s: Nat, i: Nat, j: Nat) -> Real:
    return (real(sum(gq1(s, i, k) * (hc1(s, j, k) // 134217728) for k in range(nn(1)))) - 67108864 * sgn(1, s, i)) * 134217728 + sum(gq1(s, i, k) * (hc1(s, j, k) % 134217728) for k in range(nn(1))) - 8388608 * shc(1, s, j)

def gwg2(s: Nat, i: Nat, j: Nat) -> Real:
    return (real(sum(gq2(s, i, k) * (hc2(s, j, k) // 134217728) for k in range(nn(2)))) - 67108864 * sgn(2, s, i)) * 134217728 + sum(gq2(s, i, k) * (hc2(s, j, k) % 134217728) for k in range(nn(2))) - 8388608 * shc(2, s, j)

def gwg3(s: Nat, i: Nat, j: Nat) -> Real:
    return (real(sum(gq3(s, i, k) * (hc3(s, j, k) // 134217728) for k in range(nn(3)))) - 67108864 * sgn(3, s, i)) * 134217728 + sum(gq3(s, i, k) * (hc3(s, j, k) % 134217728) for k in range(nn(3))) - 8388608 * shc(3, s, j)

def gwg(g: Nat, s: Nat, i: Nat, j: Nat) -> Real:
    return gwg0(s, i, j) if g == 0 else gwg1(s, i, j) if g == 1 else gwg2(s, i, j) if g == 2 else gwg3(s, i, j)

def gwgf(g: Nat, s: Nat, i: Nat, j: Nat) -> Real:
    return (real(sum(gq(g, s, i, k) * (hc(g, s, j, k) // 134217728) for k in range(nn(g)))) - 67108864 * sgn(g, s, i)) * 134217728 + sum(gq(g, s, i, k) * (hc(g, s, j, k) % 134217728) for k in range(nn(g))) - 8388608 * shc(g, s, j)

@table(2, tri(nn(0), 0))
def gT0(s: Nat, e: Nat) -> Real:
    return gwg(0, s, tr1(e), tr2(e))

@table(2, tri(nn(1), 0))
def gT1(s: Nat, e: Nat) -> Real:
    return gwg(1, s, tr1(e), tr2(e))

@table(2, tri(nn(2), 0))
def gT2(s: Nat, e: Nat) -> Real:
    return gwg(2, s, tr1(e), tr2(e))

@table(2, tri(nn(3), 0))
def gT3(s: Nat, e: Nat) -> Real:
    return gwg(3, s, tr1(e), tr2(e))

def gT(g: Nat, s: Nat, e: Nat) -> Real:
    return gT0(s, e) if g == 0 else gT1(s, e) if g == 1 else gT2(s, e) if g == 2 else gT3(s, e)

def gTf(g: Nat, s: Nat, e: Nat) -> Real:
    return gwg(g, s, tr1(e), tr2(e))

assert all(sl(4, a, b) % 8 == xo(Lir(a), Lir(b)) for a in range(LM()) for b in range(a + 1)) and all(db(4, g, m) <= da(4, g, m) and da(4, g, m) < LM() and sl(4, da(4, g, m), db(4, g, m)) == 8 * m + g for g in range(4) for m in range(dn(4, g)))
assert LM() == LMM() and all(Lno(g) <= ns(g) and ns(g) <= dn(4, g) and all((m < Lno(g) or 0 < Lcl(da(4, g, m)) + Lcl(db(4, g, m))) and
    ((m < ns(g) and (Lcl(da(4, g, m)) == 0 or Lcl(db(4, g, m)) == 0 or Lcl(da(4, g, m)) + Lcl(db(4, g, m)) <= 2)) or (ns(g) <= m and 0 < Lcl(da(4, g, m)) and 0 < Lcl(db(4, g, m)) and 2 < Lcl(da(4, g, m)) + Lcl(db(4, g, m)))) for m in range(dn(4, g))) for g in range(4))
assert all(0 < qK(g, s) and show(err(g, s)) <= errB(g, s) and all(0 < qs(g, s, i) and all(hB(g, s, i, j) <= hA(g, s, i, j) for j in range(nn(g))) for i in range(nn(g)))
    and psd(nn(g), lambda i, j: Gs(g, s, i, j) - qs(g, s, i) * GT(g, s, tri(i, j)) * qs(g, s, j))
    and psd(nn(g), lambda i, j: Ws(g, s, i, j) - qK(g, s) * WT(g, s, tri(i, j)) / (qs(g, s, i) * qs(g, s, j)))
    and psd(nn(g), lambda i, j: Gs(g, s, i, j) - (real(1) if i == j else 0))
    and psd(nn(g), lambda i, j: qK(g, s) * Gs(g, s, i, j) - gT(g, s, tri(i, j))) for g in range(4) for s in range(2))
def Y1(p: Nat, r: Nat) -> Real:
    return sum(Zs(p, q, r, q) + 3 * Zt(p, q, r, q) - 2 * Zq(q, p, q, r) - 2 * Zq(p, q, r, q) + Zq(q, p, r, q) + Zq(p, q, q, r) for q in range(LM())) + 2 * Zs(p, r, LM(), LM())

sosC = sum(4 * Zq(p, q, p, q) - 2 * Zq(p, q, q, p) for p in range(LM()) for q in range(LM())) + Zs(LM(), LM(), LM(), LM()) + 24 * nu() + 2 * sum(Mq(tri(p, p)) for p in range(LM()))
def Lh(p: Nat, q: Nat) -> Real: ...
assert 0 <= nu() and psd(LM(), lambda p, q: Mq(tri(p, q))) and psd(LM(), lambda p, q: Lh(p, q) - Y1(p, q) + Mq(tri(p, q)) + (nu() if p == q else 0))

def kn() -> Nat: ...
def ks(i0: Nat) -> Real: ...
def kw(i0: Nat) -> Real: ...
def kq(i0: Nat, i1: Nat) -> Real: ...
def kv(i0: Nat) -> Real: ...
def c0() -> Real: ...
def pe(i0: Nat) -> Real: ...
def pB(i0: Nat) -> Real: ...
def pg(i0: Nat) -> Real: ...
def pN() -> Nat: ...
def mg(i0: Nat) -> Real: ...
def mN() -> Nat: ...
def mA(i0: Nat) -> Real: ...
def mb(i0: Nat) -> Real: ...
def kco(t: Nat, v:Real) -> Real:
    return kw(t) / sqrt(v) ** 3

def PN(c: Nat, r:Real, R:Real, k: Nat) -> Real:
    return qm_below_poles(pe(c), -nZ(c), 8, r, R, k) + sum(below_g(kq(c, j) * kco(t, ks(t) + (ks(t) + kv(j))), 1 / (ks(t) + (ks(t) + kv(j))), 8, r, R, k) for t in range(kn()) for j in range(3)) + sum(below_g(-uc(t) if un(t) == c else 0, ua(t), 8, r, R, k) for t in range(nU())) + sum(below_g(uc(nU() + t) if un(nU() + t) == c else 0, ua(nU() + t), 8, r, R, k) for t in range(nR()))

def PM(i: Nat, r:Real, R:Real, k: Nat) -> Real:
    return sum(below_g(Lmc(t), abs(Lma(t)) + mb(i), 5, r, R, k) for t in range(Lnk()))

def PW(i: Nat, r:Real, R:Real, k: Nat) -> Real:
    return qm_below_poles(0, 1, 5, r, R, k) + sum(below_g(-kco(t, ks(t) + ks(t)), 1 / (ks(t) + ks(t)), 5, r, R, k) for t in range(kn())) + below_g(-1 / mA(i), mb(i), 5, r, R, k)

assert all(0 < ks(t) and 0 <= kw(t) for t in range(kn())) and all(0 <= kv(j) for j in range(3)) and th(6) + 8 * sum(pe(c) for c in range(6)) <= 1
assert 0 < pN() and pg(0) == 0 and pg(pN()) == 0 and all(0 < pe(c) and all(pB(c) <= PN(c, pg(i), pg(i + 1), 0) + sum(min(0, PN(c, pg(i), pg(i + 1), k + 1)) for k in range(8)) for i in range(pN())) for c in range(6))
assert 0 < mN() and mg(0) == 0 and mg(mN()) == 0 and all(0 < mA(i) and 0 <= mb(i) and 0 <= mg(i) for i in range(mN())) and all(mA(i) <= PM(i, mg(i), mg(i + 1), 0) + sum(min(0, PM(i, mg(i), mg(i + 1), k + 1)) for k in range(5)) for i in range(mN())) and all(-c0() <= PW(i, mg(i), mg(i + 1), 0) + sum(min(0, PW(i, mg(i), mg(i + 1), k + 1)) for k in range(5)) for i in range(mN()))
assert nM() == LM() and all(vl(a) == Ln(a) and all(vv0(vo(a) + m) == LC(a, Llo(a) + m) and all(bv(vi(a, m), k) == Lpv(Llo(a) + m, k) for k in range(3)) for m in range(Ln(a))) and all(oh(a, b) == Lh(a, b) for b in range(LM())) for a in range(LM()))
assert psd(LM(), lambda a, b: (real(1) if a == b else 0) - wD(a, b))
def kself(t: Nat) -> Real:
    return sum(kq(a, i) * (exp(-nd2(a, b) / (ks(t) + kv(i) + (ks(t) + kv(j)))) / sqrt(ks(t) + kv(i) + (ks(t) + kv(j))) ** 3) * kq(b, j) for a in range(6) for i in range(3) for b in range(6) for j in range(3))

kC = sum(12 * kco(t, ks(t) + ks(t)) + kw(t) * kself(t) / 2 for t in range(kn()))
lowE = enn - kC - 276 * c0() + 24 * (sum(pB(c) for c in range(6)) - ee(6)) - sosC

assert -349.8296 <= show(lowE)
assert upE < -346.136 * nNN and show(upE / nNN) < 0
```

## Proof

Comments that start with `-->` or `/->` are Lean's own output: what is new in the first goal and its hypotheses before the next tactic, apart from very long entries. In them, … is a subterm that hasn't changed since that goal or hypothesis was last shown.

```lean
-- Left out here: 1335 repetitive declarations (Config, unit, unitOf, …, overlap_wave).
section
theorem My.minorant_g {r₀ a : ℝ} {n : ℕ} (c : ℝ) (ha : 0 ≤ a) : QM.Minorant r₀ n (fun x => c * Real.exp (-a * x ^ 2)) (Numerics.below_g c a n) := by
  intro r R x h1 h2 h3 h4 h5
  by_cases h : a = 0
  · simp [Numerics.below_g, h, Finset.sum_range_succ']
  · have e (k) : Numerics.below_g c a n r R k = Numerics.qm_below_gaussian c a n r R k := by simp [Numerics.below_g, h]
    simp only [e]; exact QM.minorant_gaussian c ha r R x h1 h2 h3 h4 h5
end

-- Module Ints
def Ints.Facts : Prop :=
  (((Numerics.«fn» (0 : ℕ)) = (1 : ℕ)) ∧ (((Numerics.«fc» (0 : ℕ) (0 : ℕ)) = (1 : ℝ)) ∧ ((Numerics.«xa0» (Numerics.«ft» (0 : ℕ) (0 : ℕ))) = (0 : ℝ)))) ∧
  (∀ «f» : ℕ, «f» < (Numerics.«fN») → (∀ «m» : ℕ, «m» < (Numerics.«fn» («f» + (1 : ℕ))) → ((0 : ℝ) < (Numerics.«xa» … (the rest restates the numerics in Lean)
section
noncomputable section
namespace My
open QM Numerics Finset Real QM.Gaussian QM.HermiteGaussian

lemma tri_zero (a : ℕ) : tri a 0 = a*(a+1)/2 := by simp [tri]
lemma tri_succ (a : ℕ) : tri (a+1) 0 = tri a 0 + a + 1 := by
  simp only [tri_zero]
  --> ⊢ (a + 1) * (a + 1 + 1) / 2 = a * (a + 1) / 2 + a + 1
  have : (a+1)*(a+1+1) = a*(a+1)+2*(a+1) := by ring
  omega
lemma tri_mono : Monotone fun a => tri a 0 := monotone_nat_of_le_succ fun a => by rw [tri_succ]; /-> ⊢ tri a 0 ≤ tri a 0 + a + 1 -/ omega
lemma tr1_spec (e : ℕ) : tri (tr1 e) 0 ≤ e ∧ e < tri (tr1 e+1) 0 := by
  induction e with
  --> ⊢ tri (tr1 0) 0 ≤ 0 ∧ 0 < tri (tr1 0 + 1) 0
  | zero => rw [tr1]; /-> ⊢ tri (if 0 = 0 then 0 else if 0 < tri (tr1 (0 - 1) + 1) 0 then tr1 (0 - 1) else tr1 (0 - 1) + 1) 0 ≤ 0 ∧ 0 < tri ((if 0 = 0 then 0 else if 0 < tri (tr1 (0 - 1) + 1) 0 then tr1 (0 - 1) else tr1 (0 - 1) + 1) + 1) 0 -/ simp [tri]
  | succ e ih =>
    --> ih : tri (tr1 e) 0 ≤ e ∧ e < tri (tr1 e + 1) 0
    --> ⊢ tri (tr1 (e + 1)) 0 ≤ e + 1 ∧ e + 1 < tri (tr1 (e + 1) + 1) 0
    rw [tr1]; simp only [Nat.succ_ne_zero, if_false, Nat.add_sub_cancel]
    --> ⊢ tri (if e + 1 < tri (tr1 e + 1) 0 then tr1 e else tr1 e + 1) 0 ≤ e + 1 ∧ e + 1 < tri ((if e + 1 < tri (tr1 e + 1) 0 then tr1 e else tr1 e + 1) + 1) 0
    have := tri_succ (tr1 e+1)
    --> this : tri (tr1 e + 1 + 1) 0 = tri (tr1 e + 1) 0 + (tr1 e + 1) + 1
    split_ifs <;> omega
lemma tri_uniq {a b c : ℕ} (h : b ≤ a) (h1 : tri c 0 ≤ tri a 0 + b) (h2 : tri a 0 + b < tri (c+1) 0) : c = a := by
  have := tri_succ a
  --> this : tri (a + 1) 0 = tri a 0 + a + 1
  rcases lt_trichotomy c a with k|k|k
  --> k : c < a
  · have := tri_mono (show c+1 ≤ a from k); dsimp at this; /-> this : tri (c + 1) 0 ≤ tri a 0 -/ omega
  --> k : c = a
  · exact k
  --> k : a < c
  · have := tri_mono (show a+1 ≤ c from k); dsimp at this; /-> this : tri (a + 1) 0 ≤ tri c 0 -/ omega
lemma tri_eq (a b : ℕ) : tri a b = if b ≤ a then tri a 0 + b else tri b 0 + a := by simp [tri]
lemma tr_tri (a b : ℕ) : (tr1 (tri a b) = a ∧ tr2 (tri a b) = b) ∨ (tr1 (tri a b) = b ∧ tr2 (tri a b) = a) := by
  have k {a b : ℕ} (h : b ≤ a) : tr1 (tri a 0 + b) = a := tri_uniq h (tr1_spec _).1 (tr1_spec _).2
  rw [tri_eq]; split_ifs with h
  --> h : b ≤ a
  --> ⊢ tr1 (tri a 0 + b) = a ∧ tr2 (tri a 0 + b) = b ∨ tr1 (tri a 0 + b) = b ∧ tr2 (tri a 0 + b) = a
  · left; /-> ⊢ tr1 (tri a 0 + b) = a ∧ tr2 (tri a 0 + b) = b -/ simp [tr2, k h]
  --> h : ¬b ≤ a
  --> ⊢ tr1 (tri b 0 + a) = a ∧ tr2 (tri b 0 + a) = b ∨ tr1 (tri b 0 + a) = b ∧ tr2 (tri b 0 + a) = a
  · right; /-> ⊢ tr1 (tri b 0 + a) = b ∧ tr2 (tri b 0 + a) = a -/ simp [tr2, k (show a ≤ b by omega)]
lemma tr_symm (f : ℕ → ℕ → ℝ) (h : ∀ a b, f a b = f b a) (a b : ℕ) : f (tr1 (tri a b)) (tr2 (tri a b)) = f a b := by
  rcases tr_tri a b with ⟨x,y⟩|⟨x,y⟩ <;> rw [x,y]; /-> x : tr1 (tri a b) = b;  y : tr2 (tri a b) = a  ⊢ f b a = f a b -/ exact h _ _

def At (i : ℕ) (x : ℝ) : ℝ := line (xa i) (xA i) (xl i) x
def F1 (f : ℕ) (x : ℝ) : ℝ := ∑ m ∈ range (fn f), fc f m * At (ft f m) x
lemma xa_nn (i : ℕ) : 0 ≤ xa i := abs_nonneg _
lemma xp_nn (i j : ℕ) : 0 ≤ xp i j := add_nonneg (xa_nn i) (xa_nn j)
lemma xu_eq {i j : ℕ} (h : 0 < xp i j) : xu i j = xa j * (xA j - xA i) / (xa i + xa j) := by
  rw [xu, if_pos (by simpa using h)]; simp only [xp, xA]; /-> ⊢ xa j * ((↑(xi j) - ↑(xi i)) / 1000) / (xa i + xa j) = xa j * ((↑(xi j) - 5000) / 1000 - (↑(xi i) - 5000) / 1000) / (xa i + xa j) -/ ring

lemma xE_eq (i j t : ℕ) (h : 0 < xp i j) : xE i j t = qm_product (xa i) (xA i) (xl i) (xa j) (xA j) (xl j) t := by
  induction' hn : i + j using Nat.strong_induction_on with n ih generalizing i j t
  --> n : ℕ
  --> ih : ∀ m < n, ∀ (i j t : ℕ), 0 < xp i j → i + j = m → xE i j t = qm_product (xa i) (xA i) (xl i) (xa j) (xA j) (xl j) t
  --> hn : i + j = n
  rw [xE]
  by_cases h0 : xl i + xl j < t
  --> h0 : xl i + xl j < t  ⊢ (long)
  · rw [if_pos h0, qm_product_eq_zero h0]
  --> h0 : ¬xl i + xl j < t  ⊢ (long)
  rw [if_neg h0, if_neg (not_le.2 h)]
  split
  --> h✝ : 0 < i ∧ xl i = xl (i - 1) + 1 ∧ xi (i - 1) = xi i ∧ xa0 (i - 1) = xa0 i
  --> ⊢ (if t = 0 then 0 else xE (i - 1) j (t - 1) / (2 * xp i j)) + xu i j * xE (i - 1) j t + ↑(t + 1) * xE (i - 1) j (t + 1) = …
  · rename_i c
    --> c : 0 < i ∧ xl i = xl (i - 1) + 1 ∧ xi (i - 1) = xi i ∧ xa0 (i - 1) = xa0 i
    obtain ⟨c0,c1,c2,c3⟩ := c
    --> c0 : 0 < i;  c1 : xl i = xl (i - 1) + 1;  c2 : xi (i - 1) = xi i;  c3 : xa0 (i - 1) = xa0 i
    have ea : xa (i-1) = xa i := by simp only [xa, c3]
    have eA : xA (i-1) = xA i := by simp only [xA, c2]
    have k (t) := ih (i-1+j) (by omega) (i-1) j t (by simpa only [xp, ea] using h) rfl
    --> k : ∀ (t : ℕ), xE (i - 1) j t = qm_product (xa (i - 1)) (xA (i - 1)) (xl (i - 1)) (xa j) (xA j) (xl j) t
    simp only [k, ea, eA, c1, qm_product, expansion_left, raise, xu_eq h, xp]
    split_ifs <;> push_cast <;> ring
  --> h✝ : ¬(0 < i ∧ xl i = xl (i - 1) + 1 ∧ xi (i - 1) = xi i ∧ xa0 (i - 1) = xa0 i)
  --> ⊢ (if 0 < j ∧ xl i = 0 ∧ xl j = xl (j - 1) + 1 ∧ xi (j - 1) = xi j ∧ xa0 (j - 1) = xa0 j then (if t = 0 then 0 else xE i (j - 1) (t - 1) / (2 * xp i j)) + xu j i * xE i (j - 1) t + ↑(t + 1) * xE i (j - 1) (t + 1) else …) = qm_product (xa i) (xA i) (xl i) (xa j) (xA j) (xl j) t
  split
  --> h✝ : 0 < j ∧ xl i = 0 ∧ xl j = xl (j - 1) + 1 ∧ xi (j - 1) = xi j ∧ xa0 (j - 1) = xa0 j
  --> ⊢ (if t = 0 then 0 else xE i (j - 1) (t - 1) / (2 * xp i j)) + xu j i * xE i (j - 1) t + ↑(t + 1) * xE i (j - 1) (t + 1) = qm_product (xa i) (xA i) (xl i) (xa j) (xA j) (xl j) t
  · rename_i c
    --> c : 0 < j ∧ xl i = 0 ∧ xl j = xl (j - 1) + 1 ∧ xi (j - 1) = xi j ∧ xa0 (j - 1) = xa0 j
    obtain ⟨c0,c4,c1,c2,c3⟩ := c
    --> c0 : 0 < j;  c4 : xl i = 0;  c1 : xl j = xl (j - 1) + 1;  c2 : xi (j - 1) = xi j
    --> c3 : xa0 (j - 1) = xa0 j
    have ea : xa (j-1) = xa j := by simp only [xa, c3]
    have eA : xA (j-1) = xA j := by simp only [xA, c2]
    have k (t) := ih (i+(j-1)) (by omega) i (j-1) t (by simpa only [xp, ea] using h) rfl
    --> k : ∀ (t : ℕ), xE i (j - 1) t = qm_product (xa i) (xA i) (xl i) (xa (j - 1)) (xA (j - 1)) (xl (j - 1)) t
    have h' : 0 < xp j i := by simpa only [xp, add_comm] using h
    simp only [k, ea, eA, c1, c4, qm_product, expansion_right, raise, xu_eq h', xp, add_comm (xa j) (xa i)]
    split_ifs <;> push_cast <;> ring
  --> h✝ : ¬(0 < j ∧ xl i = 0 ∧ xl j = xl (j - 1) + 1 ∧ xi (j - 1) = xi j ∧ xa0 (j - 1) = xa0 j)
  --> ⊢ qm_product (xa i) (xA i) (xl i) (xa j) (xA j) (xl j) t = qm_product (xa i) (xA i) (xl i) (xa j) (xA j) (xl j) t
  rfl

lemma At_mul (i j : ℕ) (x : ℝ) : At i x * At j x = ∑ t ∈ range (xl i + xl j + 1), xE i j t * D t (xp i j) (xP i j - x) := by
  by_cases h : 0 < xp i j
  --> h : 0 < xp i j
  · have h' : 0 < xa i + xa j := h
    have : xP i j = (xa i * xA i + xa j * xA j)/(xa i + xa j) := by rw [xP, xu_eq h]; field_simp; /-> ⊢ xA i * (xa i + xa j) + xa j * (xA j - xA i) = xA i * xa i + xa j * xA j -/ ring
    simp only [xE_eq _ _ _ h, this]; /-> ⊢ At i x * At j x = ∑ x_1 ∈ range (xl i + xl j + 1), qm_product (xa i) (xA i) (xl i) (xa j) (xA j) (xl j) x_1 * D x_1 (xp i j) ((xa i * xA i + xa j * xA j) / (xa i + xa j) - x) -/ exact line_mul h.ne' x
  --> h : ¬0 < xp i j
  · have := xa_nn i; have := xa_nn j
    --> this✝ : 0 ≤ xa i;  this : 0 ≤ xa j
    have a : xa i = 0 := by unfold xp at h; /-> h : ¬0 < xa i + xa j -/ linarith
    have b : xa j = 0 := by unfold xp at h; linarith
    have : xE i j 0 = 1 := by rw [xE]; simp [xp, a, b]
    simp [At, line, xl, a, b, this, D_zero, xp]

lemma xF_eq (i j t : ℕ) : xF i j t = (-1)^t * xE i j t := by
  rw [xF]; split
  --> h✝ : t = 0 ∧ xl i = 0 ∧ xl j = 0  ⊢ x0 i j = (-1) ^ t * xE i j t
  · rename_i c; obtain ⟨rfl,a,b⟩ := c; rw [xE]; /-> a : xl i = 0;  b : xl j = 0  ⊢ (long) -/ simp [x0, a, b]
  --> h✝ : ¬(t = 0 ∧ xl i = 0 ∧ xl j = 0)
  --> ⊢ (if t % 2 = 0 then xE i j t else -xE i j t) = (-1) ^ t * xE i j t
  · rw [neg_one_pow_eq_pow_mod_two]; /-> ⊢ (if t % 2 = 0 then xE i j t else -xE i j t) = (-1) ^ (t % 2) * xE i j t -/ rcases Nat.mod_two_eq_zero_or_one t with h|h <;> simp [h]
lemma xrec_eq (i j k l : ℕ) (g x : ℝ) (r n : ℕ) (u v : ℝ) (hu : u = D n g x) (hv : n * v = n * D (n-1) g x) :
    xrec i j k l (-(g+g)) x r n u v = ∑ m ∈ range (r+1), xconv i j k l (n+m) * D (n+m) g x := by
  induction r generalizing n u v with
  --> ⊢ xrec i j k l (-(g + g)) x 0 n u v = ∑ m ∈ range (0 + 1), xconv i j k l (n + m) * D (n + m) g x
  | zero => rw [xrec]; /-> ⊢ (if 0 = 0 then xconv i j k l n * u else xconv i j k l n * u + xrec i j k l (-(g + g)) x (0 - 1) (n + 1) (-(g + g) * (x * u + ↑n * v)) u) = … -/ simp [hu]
  | succ r ih =>
    --> ih : ∀ (n : ℕ) (u v : ℝ), u = D n g x → ↑n * v = ↑n * D (n - 1) g x → xrec i j k l (-(g + g)) x r n u v = ∑ m ∈ range (r + 1), xconv i j k l (n + m) * D (n + m) g x
    --> ⊢ xrec i j k l (-(g + g)) x (r + 1) n u v = ∑ m ∈ range (r + 1 + 1), xconv i j k l (n + m) * D (n + m) g x
    rw [xrec, if_neg (by omega), Nat.add_sub_cancel, ih, sum_range_succ' _ (r+1), add_comm, hu]
    --> ⊢ ∑ m ∈ range (r + 1), xconv i j k l (n + 1 + m) * D (n + 1 + m) g x + xconv i j k l n * D n g x = ∑ k_1 ∈ range (r + 1), xconv i j k l (n + (k_1 + 1)) * D (n + (k_1 + 1)) g x + xconv i j k l (n + 0) * D (n + 0) g x
    · simp only [add_zero, add_assoc n 1, add_comm 1]
    --> ⊢ -(g + g) * (x * u + ↑n * v) = D (n + 1) g x
    · rw [D_succ, hu, hv]; /-> ⊢ -(g + g) * (x * D n g x + ↑n * D (n - 1) g x) = -2 * g * (x * D n g x + ↑n * D (n - 1) g x) -/ ring
    --> ⊢ ↑(n + 1) * u = ↑(n + 1) * D (n + 1 - 1) g x
    · simp [hu]

lemma xrec0_eq (i j k l : ℕ) (z : xl k + xl l = 0) (b x : ℝ) (r n : ℕ) (h : n+r ≤ xl i + xl j) (nb u v : ℝ) (e : nb = n*b) :
    xF k l 0 * xrec0 i j b (b*x) nb r n u v = xrec i j k l b x r n u v := by
  have c {n} (h : n ≤ xl i + xl j) : xconv i j k l n = xF k l 0 * xE i j n := by simp [xconv, z, Nat.sub_eq_zero_of_le h]
  induction r generalizing n nb u v with
  --> h : n + 0 ≤ xl i + xl j  ⊢ xF k l 0 * xrec0 i j b (b * x) nb 0 n u v = xrec i j k l b x 0 n u v
  | zero => rw [xrec, xrec0, if_pos rfl, if_pos rfl, c (by omega), mul_assoc]
  | succ r ih =>
    --> ih : ∀ (n : ℕ), n + r ≤ xl i + xl j → ∀ (nb u v : ℝ), nb = ↑n * b → xF k l 0 * xrec0 i j b (b * x) nb r n u v = xrec i j k l b x r n u v
    --> h : n + (r + 1) ≤ xl i + xl j
    --> ⊢ xF k l 0 * xrec0 i j b (b * x) nb (r + 1) n u v = xrec i j k l b x (r + 1) n u v
    rw [xrec, xrec0, if_neg (by omega), if_neg (by omega), c (by omega), mul_add, Nat.add_sub_cancel, ih _ (by omega) _ _ _ (by rw [e]; push_cast; ring), mul_assoc, e]
    --> ⊢ xF k l 0 * (xE i j n * u) + xrec i j k l b x r (n + 1) (b * (x * u) + ↑n * b * v) u = xF k l 0 * xE i j n * u + xrec i j k l b x r (n + 1) (b * (x * u + ↑n * v)) u
    rw [show b*(x*u)+n*b*v = b*(x*u+n*v) by ring]; /-> ⊢ xF k l 0 * (xE i j n * u) + … = xF k l 0 * xE i j n * u + xrec i j k l b x r (n + 1) (b * (x * u + ↑n * v)) u -/ ring
lemma xcore_u (i j k l : ℕ) (g : ℝ) : xcore i j k l g = xrec i j k l (-(g+g)) (xP i j - xP k l) (xl i + xl j + (xl k + xl l)) 0 (exp (-g*((xP i j - xP k l)*(xP i j - xP k l)))) 0 := by
  simp only [xcore]; split_ifs with z
  --> z : xl k + xl l = 0
  --> ⊢ xF k l 0 * xrec0 i j (-(g + g)) (-(g + g) * (xP i j - xP k l)) 0 (xl i + xl j) 0 … 0 = xrec i j k l (-(g + g)) (xP i j - xP k l) (xl i + xl j + (xl k + xl l)) 0 (rexp (-g * ((xP i j - xP k l) * (xP i j - xP k l)))) 0
  · rw [xrec0_eq i j k l z _ _ _ _ (by omega) _ _ _ (by simp), z]; /-> ⊢ xrec i j k l (-(g + g)) (xP i j - xP k l) (xl i + xl j) 0 … 0 = xrec i j k l (-(g + g)) (xP i j - xP k l) (xl i + xl j + 0) 0 … 0 -/ rfl
  --> z : ¬xl k + xl l = 0
  --> ⊢ … = xrec i j k l (-(g + g)) (xP i j - xP k l) (xl i + xl j + (xl k + xl l)) 0 (rexp (-g * ((xP i j - xP k l) * (xP i j - xP k l)))) 0
  · rfl
lemma fs_iff (f : ℕ) : fs f = 1 ↔ fn f = 1 ∧ fc f 0 = 1 := by simp [fs]
lemma xcore_eq (i j k l : ℕ) (g : ℝ) : xcore i j k l g = ∑ t ∈ range (xl i + xl j + 1), xE i j t * ∑ s ∈ range (xl k + xl l + 1), xE k l s * ((-1)^s * D (t+s) g (xP i j - xP k l)) := by
  rw [xcore_u, xrec_eq _ _ _ _ _ _ _ _ _ _ (by rw [D_zero, sq]) (by simp)]
  --> ⊢ ∑ m ∈ range (xl i + xl j + (xl k + xl l) + 1), xconv i j k l (0 + m) * D (0 + m) g (xP i j - xP k l) = …
  simp only [xconv, zero_add, mul_sum, sum_mul]
  --> ⊢ ∑ x ∈ …, ∑ i_1 ∈ range (min x (xl k + xl l) + 1 - (x - (xl i + xl j))), xF k l (x - (xl i + xl j) + i_1) * xE i j (x - (x - (xl i + xl j) + i_1)) * D x g (xP i j - xP k l) = ∑ x ∈ range (xl i + xl j + 1), ∑ i_1 ∈ range (xl k + xl l + 1), xE i j x * (xE k l i_1 * ((-1) ^ i_1 * D (x + i_1) g (xP i j - xP k l)))
  rw [sum_sigma', sum_sigma']
  --> ⊢ ∑ x ∈ (range (xl i + xl j + (xl k + xl l) + 1)).sigma fun x => …, xF k l (x.fst - (xl i + xl j) + x.snd) * xE i j (x.fst - (x.fst - (xl i + xl j) + x.snd)) * D x.fst g (xP i j - xP k l) = ∑ x ∈ (range (xl i + xl j + 1)).sigma fun x => range (xl k + xl l + 1), xE i j x.fst * (xE k l x.snd * ((-1) ^ x.snd * D (x.fst + x.snd) g (xP i j - xP k l)))
  generalize xl i + xl j = A; generalize xl k + xl l = B
  --> A B : ℕ
  --> ⊢ ∑ x ∈ (range (A + B + 1)).sigma fun x => range (min x B + 1 - (x - A)), xF k l (x.fst - A + x.snd) * xE i j (x.fst - (x.fst - A + x.snd)) * D x.fst g (xP i j - xP k l) = ∑ x ∈ (range (A + 1)).sigma fun x => range (B + 1), …
  refine sum_nbij' (fun p => ⟨p.1-(p.1-A+p.2), p.1-A+p.2⟩) (fun p => ⟨p.1+p.2, p.2-(p.1+p.2-A)⟩) ?_ ?_ ?_ ?_ ?_
  --> ⊢ ∀ a ∈ …, ⟨a.fst - (a.fst - A + a.snd), a.fst - A + a.snd⟩ ∈ …
  iterate 4 (rintro ⟨a,b⟩ h; simp only [mem_sigma, mem_range, Sigma.mk.injEq, heq_eq_eq] at h ⊢; omega)
  rintro ⟨a,b⟩ h; simp only [mem_sigma, mem_range] at h ⊢
  --> a b : ℕ;  h : a < A + B + 1 ∧ b < min a B + 1 - (a - A)
  --> ⊢ xF k l (a - A + b) * xE i j (a - (a - A + b)) * D a g (xP i j - xP k l) = xE i j (a - (a - A + b)) * (xE k l (a - A + b) * ((-1) ^ (a - A + b) * D (a - (a - A + b) + (a - A + b)) g (xP i j - xP k l)))
  rw [show a-(a-A+b)+(a-A+b) = a by omega, xF_eq]; /-> ⊢ (-1) ^ (a - A + b) * xE k l (a - A + b) * xE i j (a - (a - A + b)) * D a g (xP i j - xP k l) = xE i j (a - (a - A + b)) * (xE k l (a - A + b) * ((-1) ^ (a - A + b) * D a g (xP i j - xP k l))) -/ ring

lemma trD {p : ℝ} (hp : 0 < p) (t : ℕ) (P : ℝ) : Trial fun x => D t p (P - x) :=
  (trial_D hp t).comp (by fun_prop)
lemma teD {p : ℝ} (hp : 0 ≤ p) (t : ℕ) (P : ℝ) : Tempered fun x => D t p (P - x) :=
  (tempered_D hp t).comp (by fun_prop)
lemma D_flip (s : ℕ) (q Q x : ℝ) : D s q (Q - x) = (-1)^s * D s q (x - Q) := by rw [← D_neg, neg_sub]
lemma DD {p q : ℝ} (hp : 0 < p) (hq : 0 ≤ q) (t s : ℕ) (P Q : ℝ) :
    ∫ x, D t p (P - x) * D s q (Q - x) = √(π/(p+q)) * ((-1)^s * D (t+s) (p*q/(p+q)) (P-Q)) := by
  simp only [D_flip s q Q, mul_left_comm _ ((-1:ℝ)^s), integral_const_mul, integral_D_mul_D hp hq]
lemma sumDD (i j k l : ℕ) (h : 0 < xp i j) {q : ℝ} (hq : 0 ≤ q) :
    ∫ x, At i x * At j x * ∑ s ∈ range (xl k + xl l + 1), xE k l s * D s q (xP k l - x) = √(π/(xp i j+q)) * xcore i j k l (xp i j*q/(xp i j+q)) := by
  simp only [At_mul]
  --> ⊢ ∫ (x : ℝ), (∑ t ∈ range (xl i + xl j + 1), xE i j t * D t (xp i j) (xP i j - x)) * … = …
  rw [integral_sum_mul_sum _ _ _ _ fun t _ s _ => ((trD h t _).mul_tempered (teD hq s _)).integrable]
  --> ⊢ ∑ i_1 ∈ range (xl i + xl j + 1), ∑ j_1 ∈ range (xl k + xl l + 1), (xE i j i_1 * ∫ (x : ℝ), D i_1 (xp i j) (xP i j - x) * D j_1 q (xP k l - x)) * xE k l j_1 = …
  simp only [DD h hq, xcore_eq, mul_sum]
  --> ⊢ ∑ x ∈ range (xl i + xl j + 1), ∑ x_1 ∈ range (xl k + xl l + 1), xE i j x * (√(π / (xp i j + q)) * ((-1) ^ x_1 * D (x + x_1) (xp i j * q / (xp i j + q)) (xP i j - xP k l))) * xE k l x_1 = ∑ x ∈ range (xl i + xl j + 1), ∑ i_1 ∈ range (xl k + xl l + 1), √(π / (xp i j + q)) * (xE i j x * (xE k l i_1 * ((-1) ^ i_1 * D (x + i_1) (xp i j * q / (xp i j + q)) (xP i j - xP k l))))
  exact sum_congr rfl fun t _ => sum_congr rfl fun s _ => by ring
lemma xI_eq (i j k l : ℕ) (h : 0 < xp i j) : ∫ x, At i x * At j x * (At k x * At l x) = xI i j k l := by
  simp only [At_mul k l]; /-> ⊢ ∫ (x : ℝ), At i x * At j x * ∑ t ∈ range (xl k + xl l + 1), xE k l t * D t (xp k l) (xP k l - x) = xI i j k l -/ exact sumDD i j k l h (xp_nn k l)

def cv (a : ℝ) (f : ℝ → ℝ) (x : ℝ) : ℝ := ∫ y, f y * exp (-a * (x-y)^2)
lemma cv_At (k l : ℕ) (h : 0 < xp k l) {a : ℝ} (ha : 0 ≤ a) (x : ℝ) : cv a (fun y => At k y * At l y) x =
    √(π/(xp k l+a)) * ∑ s ∈ range (xl k + xl l + 1), xE k l s * D s (xp k l*a/(xp k l+a)) (xP k l - x) := by
  simp only [cv, At_mul, ← D_zero, sum_mul, mul_assoc]
  --> ⊢ ∫ (y : ℝ), ∑ x_1 ∈ range (xl k + xl l + 1), xE k l x_1 * (D x_1 (xp k l) (xP k l - y) * D 0 a (x - y)) = …
  rw [integral_finsetSum _ fun t _ => ((trD h t _).mul_tempered (teD ha 0 _)).integrable.const_mul _]
  --> ⊢ ∑ i ∈ range (xl k + xl l + 1), ∫ (a_1 : ℝ), xE k l i * (D i (xp k l) (xP k l - a_1) * D 0 a (x - a_1)) = …
  simp only [integral_const_mul, DD h ha, mul_sum]
  --> ⊢ ∑ x_1 ∈ range (xl k + xl l + 1), xE k l x_1 * (√(π / (xp k l + a)) * ((-1) ^ 0 * D (x_1 + 0) (xp k l * a / (xp k l + a)) (xP k l - x))) = ∑ i ∈ range (xl k + xl l + 1), √(π / (xp k l + a)) * (xE k l i * D i (xp k l * a / (xp k l + a)) (xP k l - x))
  exact sum_congr rfl fun t _ => by simp only [add_zero]; /-> t : ℕ;  x✝ : t ∈ range (xl k + xl l + 1)  ⊢ xE k l t * (√(π / (xp k l + a)) * ((-1) ^ 0 * D t (xp k l * a / (xp k l + a)) (xP k l - x))) = √(π / (xp k l + a)) * (xE k l t * D t (xp k l * a / (xp k l + a)) (xP k l - x)) -/ ring
lemma xJ_eq (i j k l : ℕ) (h : 0 < xp i j) (h' : 0 < xp k l) {a : ℝ} (ha : 0 ≤ a) :
    ∫ x, At i x * At j x * cv a (fun y => At k y * At l y) x = xJ i j k l a := by
  simp only [cv_At k l h' ha, mul_left_comm _ (√_), integral_const_mul]
  --> ⊢ √(π / (xp k l + a)) * ∫ (a_1 : ℝ), At i a_1 * At j a_1 * ∑ s ∈ range (xl k + xl l + 1), xE k l s * D s (xp k l * a / (xp k l + a)) (xP k l - a_1) = xJ i j k l a
  rw [sumDD i j k l h (by positivity), ← mul_assoc, xJ, xpi]
  --> ⊢ √(π / (xp k l + a)) * √(π / (xp i j + xp k l * a / (xp k l + a))) * xcore i j k l (xp i j * (xp k l * a / (xp k l + a)) / (xp i j + xp k l * a / (xp k l + a))) = π / √(xp i j * xp k l + a * (xp i j + xp k l)) * xcore i j k l (xp i j * xp k l * a / (xp i j * xp k l + a * (xp i j + xp k l)))
  congr 1
  --> ⊢ √(π / (xp k l + a)) * √(π / (xp i j + xp k l * a / (xp k l + a))) = π / √(xp i j * xp k l + a * (xp i j + xp k l))
  · rw [← sqrt_mul (by positivity)]
    --> ⊢ √(π / (xp k l + a) * …) = …
    conv_rhs => rw [← sqrt_sq pi_pos.le, ← sqrt_div (sq_nonneg _)]
    --> ⊢ … = √(π ^ 2 / …)
    congr 1; field_simp; /-> ⊢ xp k l * xp i j + a * (xp i j + xp k l) = (xp k l + a) * xp i j + xp k l * a -/ ring
  --> ⊢ xcore i j k l (xp i j * (xp k l * a / (xp k l + a)) / (xp i j + xp k l * a / (xp k l + a))) = xcore i j k l (xp i j * xp k l * a / (xp i j * xp k l + a * (xp i j + xp k l)))
  · congr 1; field_simp; /-> ⊢ a * (xp i j * xp k l + a * (xp i j + xp k l)) = a * (xp i j * (xp k l + a) + xp k l * a) -/ ring

def Good (f : ℕ) : Prop := ∀ m < fn f, 0 < xa (ft f m)
@[fun_prop] lemma te_At (i : ℕ) : Tempered (At i) := by
  have := tempered_D (xa_nn i) 0
  --> this : Tempered fun x => D 0 (xa i) x
  unfold At line; simp only [← D_zero]
  --> ⊢ Tempered fun x => (x - xA i) ^ xl i * D 0 (xa i) (x - xA i)
  exact Tempered.mul (by fun_prop) (this.comp (by fun_prop))
lemma tr_At {i : ℕ} (h : 0 < xa i) : Trial (At i) := by
  unfold At line; simp only [← D_zero]
  --> ⊢ Trial fun x => (x - xA i) ^ xl i * D 0 (xa i) (x - xA i)
  exact Trial.tempered_mul ((trial_D h 0).comp (by fun_prop)) (by fun_prop)
@[fun_prop] lemma te_F1 (f : ℕ) : Tempered (F1 f) := by unfold F1; /-> ⊢ Tempered fun x => ∑ m ∈ range (fn f), fc f m * At (ft f m) x -/ fun_prop
lemma F1_mul (f g : ℕ) (x : ℝ) : F1 f x * F1 g x = ∑ m ∈ range (fn f) ×ˢ range (fn g), (fc f m.1 * fc g m.2) * (At (ft f m.1) x * At (ft g m.2) x) := by
  rw [F1, F1, sum_mul_sum, sum_product]
  --> ⊢ ∑ i ∈ range (fn f), ∑ j ∈ range (fn g), fc f i * At (ft f i) x * (fc g j * At (ft g j) x) = ∑ x_1 ∈ range (fn f), ∑ y ∈ range (fn g), fc f (x_1, y).1 * fc g (x_1, y).2 * (At (ft f (x_1, y).1) x * At (ft g (x_1, y).2) x)
  exact sum_congr rfl fun t _ => sum_congr rfl fun s _ => by ring
lemma Good.pos {f n : ℕ} (h : Good f) {m : ℕ × ℕ} (hm : m ∈ range (fn f) ×ˢ range n) : 0 < xa (ft f m.1) := h _ (mem_range.1 (mem_product.1 hm).1)
lemma xp_pos {i : ℕ} (h : 0 < xa i) (j : ℕ) : 0 < xp i j := add_pos_of_pos_of_nonneg h (xa_nn j)
lemma fI_eq {f : ℕ} (hf : Good f) (g h k : ℕ) : fI f g h k = ∫ x, F1 f x * F1 g x * (F1 h x * F1 k x) := by
  have : fI f g h k = ∑ m ∈ range (fn f) ×ˢ range (fn g), fc f m.1 * fc g m.2 * ∑ n ∈ range (fn h) ×ˢ range (fn k), fc h n.1 * fc k n.2 * xI (ft f m.1) (ft g m.2) (ft h n.1) (ft k n.2) := by
    simp only [fI, sum_product]; split_ifs with c
    --> c : fs f = 1 ∧ fs g = 1 ∧ fs h = 1 ∧ fs k = 1
    --> ⊢ xI (ft f 0) (ft g 0) (ft h 0) (ft k 0) = ∑ a ∈ range (fn f), ∑ b ∈ range (fn g), fc f a * fc g b * ∑ c ∈ range (fn h), ∑ d ∈ range (fn k), fc h c * fc k d * xI (ft f a) (ft g b) (ft h c) (ft k d)
    · simp only [fs_iff] at c; /-> c : (fn f = 1 ∧ fc f 0 = 1) ∧ (fn g = 1 ∧ fc g 0 = 1) ∧ (fn h = 1 ∧ fc h 0 = 1) ∧ fn k = 1 ∧ fc k 0 = 1 -/ simp [c]
    --> c : ¬(fs f = 1 ∧ fs g = 1 ∧ fs h = 1 ∧ fs k = 1)
    --> ⊢ ∑ a ∈ range (fn f), ∑ b ∈ range (fn g), fc f a * fc g b * ∑ c ∈ range (fn h), ∑ d ∈ range (fn k), fc h c * fc k d * xI (ft f a) (ft g b) (ft h c) (ft k d) = ∑ a ∈ range (fn f), ∑ b ∈ range (fn g), fc f a * fc g b * ∑ c ∈ range (fn h), ∑ d ∈ range (fn k), fc h c * fc k d * xI (ft f a) (ft g b) (ft h c) (ft k d)
    · rfl
  simp only [F1_mul]
  --> ⊢ fI f g h k = ∫ (x : ℝ), (∑ m ∈ range (fn f) ×ˢ range (fn g), fc f m.1 * fc g m.2 * (At (ft f m.1) x * At (ft g m.2) x)) * ∑ m ∈ range (fn h) ×ˢ range (fn k), fc h m.1 * fc k m.2 * (At (ft h m.1) x * At (ft k m.2) x)
  rw [this, integral_sum_mul_sum _ _ _ _ fun m hm n _ => (((tr_At (hf.pos hm)).mul_tempered (te_At _)).mul_tempered (by fun_prop)).integrable]
  --> ⊢ ∑ m ∈ range (fn f) ×ˢ range (fn g), fc f m.1 * fc g m.2 * ∑ n ∈ range (fn h) ×ˢ range (fn k), fc h n.1 * fc k n.2 * xI (ft f m.1) (ft g m.2) (ft h n.1) (ft k n.2) = ∑ i ∈ range (fn f) ×ˢ range (fn g), ∑ j ∈ range (fn h) ×ˢ range (fn k), (fc f i.1 * fc g i.2 * ∫ (x : ℝ), At (ft f i.1) x * At (ft g i.2) x * (At (ft h j.1) x * At (ft k j.2) x)) * (fc h j.1 * fc k j.2)
  simp only [mul_sum]
  --> ⊢ ∑ x ∈ range (fn f) ×ˢ range (fn g), ∑ i ∈ range (fn h) ×ˢ range (fn k), fc f x.1 * fc g x.2 * (fc h i.1 * fc k i.2 * xI (ft f x.1) (ft g x.2) (ft h i.1) (ft k i.2)) = …
  exact sum_congr rfl fun m hm => sum_congr rfl fun s _ => by rw [xI_eq _ _ _ _ (xp_pos (hf.pos hm) _)]; /-> m : ℕ × ℕ;  hm : m ∈ range (fn f) ×ˢ range (fn g);  s : ℕ × ℕ;  x✝ : s ∈ range (fn h) ×ˢ range (fn k)  ⊢ fc f m.1 * fc g m.2 * (fc h s.1 * fc k s.2 * xI (ft f m.1) (ft g m.2) (ft h s.1) (ft k s.2)) = fc f m.1 * fc g m.2 * xI (ft f m.1) (ft g m.2) (ft h s.1) (ft k s.2) * (fc h s.1 * fc k s.2) -/ ring

def Bas (f : ℕ) : Prop := 0 < f ∧ f ≤ fN
def J1 (a : ℝ) (f g h k : ℕ) : ℝ := ∫ x, F1 f x * F1 g x * cv a (fun y => F1 h y * F1 k y) x
lemma J1_l (a : ℝ) (f g h k : ℕ) : J1 a f g h k = J1 a g f h k := by simp only [J1, mul_comm (F1 f _)]
lemma J1_r (a : ℝ) (f g h k : ℕ) : J1 a f g h k = J1 a f g k h := by simp only [J1, mul_comm (F1 h _)]
lemma Good.tr {f : ℕ} (h : Good f) : Trial (F1 f) := Trial.sum _ fun m hm => (tr_At (h m (mem_range.1 hm))).const_mul _
lemma J1_s {a : ℝ} (ha : 0 ≤ a) {f h : ℕ} (hf : Good f) (hh : Good h) (g k : ℕ) : J1 a f g h k = J1 a h k f g := by
  simp only [J1, cv, ← integral_const_mul]
  --> ⊢ ∫ (x : ℝ) (a_1 : ℝ), F1 f x * F1 g x * (F1 h a_1 * F1 k a_1 * rexp (-a * (x - a_1) ^ 2)) = ∫ (x : ℝ) (a_1 : ℝ), F1 h x * F1 k x * (F1 f a_1 * F1 g a_1 * rexp (-a * (x - a_1) ^ 2))
  rw [integral_integral_swap]
  --> ⊢ ∫ (y : ℝ) (x : ℝ), F1 f x * F1 g x * (F1 h y * F1 k y * rexp (-a * (x - y) ^ 2)) = …
  · congr 1; ext x; congr 1; ext y; rw [show (y-x)^2 = (x-y)^2 by ring]; /-> x y : ℝ  ⊢ F1 f y * F1 g y * (F1 h x * F1 k x * rexp (-a * (x - y) ^ 2)) = F1 h x * F1 k x * (F1 f y * F1 g y * rexp (-a * (x - y) ^ 2)) -/ ring
  --> ⊢ Integrable (Function.uncurry fun x a_1 => …) (volume.prod volume)
  · have := ((hf.tr.mul_tempered (te_F1 g)).integrable.mul_prod (hh.tr.mul_tempered (te_F1 k)).integrable).mul_bdd (g := fun p : ℝ × ℝ => exp (-a*(p.1-p.2)^2)) (c := 1)
      (Continuous.aestronglyMeasurable (by fun_prop)) (.of_forall fun p => by simp; /-> p : ℝ × ℝ  ⊢ 0 ≤ a * (p.1 - p.2) ^ 2 -/ positivity)
    --> this : Integrable (fun x => F1 f x.1 * F1 g x.1 * (F1 h x.2 * F1 k x.2) * rexp (-a * (x.1 - x.2) ^ 2)) (volume.prod volume)
    exact this.congr (.of_forall fun p => by simp only [Function.uncurry]; /-> p : ℝ × ℝ  ⊢ F1 f p.1 * F1 g p.1 * (F1 h p.2 * F1 k p.2) * rexp (-a * (p.1 - p.2) ^ 2) = F1 f p.1 * F1 g p.1 * (F1 h p.2 * F1 k p.2 * rexp (-a * (p.1 - p.2) ^ 2)) -/ ring)

def F3 (v : ℕ → ℕ) (x : Space) : ℝ := ∏ k : Fin 3, F1 (v k) (x k)
@[fun_prop] lemma te_F3 (v : ℕ → ℕ) : Tempered (F3 v) :=
  Tempered.prod _ fun k _ => (te_F1 _).comp (Tempered.id.coord k)
lemma tr_F3 {v : ℕ → ℕ} (h : ∀ k < 3, Good (v k)) : Trial (F3 v) := by
  refine (Trial.prod (u := fun k : Fin 3 => F1 (v k)) fun k => (h k k.2).tr).comp (A := fun x : Space => x.ofLp) ⟨.of_lipschitz (EuclideanSpace.equiv (Fin 3) ℝ).lipschitz, ?_⟩
  --> ⊢ ∃ C, ∀ (x : Space), ‖x‖ ≤ C * (1 + ‖x.ofLp‖)
  let L := (EuclideanSpace.equiv (Fin 3) ℝ).symm.toContinuousLinearMap
  exact ⟨‖L‖, fun x => (L.le_opNorm x.ofLp).trans (by gcongr; /-> x : Space  ⊢ ‖x.ofLp‖ ≤ 1 + ‖x.ofLp‖ -/ linarith)⟩
def Bas3 (v : ℕ → ℕ) : Prop := ∀ k < 3, Bas (v k)
lemma int4 {u : ℕ → ℕ} (hu : ∀ k < 3, Good (u k)) (v w z : ℕ → ℕ) : ∫ x, F3 u x * F3 v x * (F3 w x * F3 z x) =
    fI (u 0) (v 0) (w 0) (z 0) * fI (u 1) (v 1) (w 1) (z 1) * fI (u 2) (v 2) (w 2) (z 2) := by
  simp only [F3, ← prod_mul_distrib]
  --> ⊢ ∫ (x : Space), ∏ x_1, F1 (u ↑x_1) (x.ofLp x_1) * F1 (v ↑x_1) (x.ofLp x_1) * (F1 (w ↑x_1) (x.ofLp x_1) * F1 (z ↑x_1) (x.ofLp x_1)) = …
  rw [integral_prod_coord fun k x => F1 (u k) x * F1 (v k) x * (F1 (w k) x * F1 (z k) x), Fin.prod_univ_three,
    fI_eq (hu 0 (by omega)), fI_eq (hu 1 (by omega)), fI_eq (hu 2 (by omega))]; /-> ⊢ ((∫ (x : ℝ), F1 (u ↑0) x * F1 (v ↑0) x * (F1 (w ↑0) x * F1 (z ↑0) x)) * ∫ (x : ℝ), F1 (u ↑1) x * F1 (v ↑1) x * (F1 (w ↑1) x * F1 (z ↑1) x)) * ∫ (x : ℝ), F1 (u ↑2) x * F1 (v ↑2) x * (F1 (w ↑2) x * F1 (z ↑2) x) = ((∫ (x : ℝ), F1 (u 0) x * F1 (v 0) x * (F1 (w 0) x * F1 (z 0) x)) * ∫ (x : ℝ), F1 (u 1) x * F1 (v 1) x * (F1 (w 1) x * F1 (z 1) x)) * ∫ (x : ℝ), F1 (u 2) x * F1 (v 2) x * (F1 (w 2) x * F1 (z 2) x) -/ rfl
lemma intJ (a : ℝ) (u v w z : ℕ → ℕ) : ∫ x, ∫ y, F3 u x * F3 v x * (F3 w y * F3 z y) * exp (-a*‖x-y‖^2) =
    J1 a (u 0) (v 0) (w 0) (z 0) * J1 a (u 1) (v 1) (w 1) (z 1) * J1 a (u 2) (v 2) (w 2) (z 2) := by
  have (x : Space) : ∫ y, F3 u x * F3 v x * (F3 w y * F3 z y) * exp (-a*‖x-y‖^2) = ∏ k : Fin 3, F1 (u k) (x k) * F1 (v k) (x k) * cv a (fun y => F1 (w k) y * F1 (z k) y) (x k) := by
    simp only [cv, ← integral_const_mul]
    --> ⊢ … = ∏ k, ∫ (a_1 : ℝ), … * (F1 (w ↑k) a_1 * F1 (z ↑k) a_1 * rexp (-a * (x.ofLp k - a_1) ^ 2))
    rw [← integral_prod_coord]
    --> ⊢ … = ∫ (x_1 : Space), ∏ k, … * (F1 (w ↑k) (x_1.ofLp k) * F1 (z ↑k) (x_1.ofLp k) * rexp (-a * (x.ofLp k - x_1.ofLp k) ^ 2))
    simp only [F3, exp_norm_sq, ← prod_mul_distrib, PiLp.sub_apply, mul_assoc]
  simp only [this]
  --> ⊢ ∫ (x : Space), ∏ x_1, F1 (u ↑x_1) (x.ofLp x_1) * F1 (v ↑x_1) (x.ofLp x_1) * cv a (fun y => F1 (w ↑x_1) y * F1 (z ↑x_1) y) (x.ofLp x_1) = …
  rw [integral_prod_coord fun k x => F1 (u k) x * F1 (v k) x * cv a (fun y => F1 (w k) y * F1 (z k) y) x, Fin.prod_univ_three]; /-> ⊢ ((∫ (x : ℝ), F1 (u ↑0) x * F1 (v ↑0) x * cv a (fun y => F1 (w ↑0) y * F1 (z ↑0) y) x) * ∫ (x : ℝ), F1 (u ↑1) x * F1 (v ↑1) x * cv a (fun y => F1 (w ↑1) y * F1 (z ↑1) y) x) * ∫ (x : ℝ), F1 (u ↑2) x * F1 (v ↑2) x * cv a (fun y => F1 (w ↑2) y * F1 (z ↑2) y) x = … -/ rfl

variable (H : Ints.Facts)
include H
lemma F1_zero (x : ℝ) : F1 0 x = 1 := by
  obtain ⟨a,b,c⟩ := H.1
  --> a : fn 0 = 1;  b : fc 0 0 = 1;  c : xa0 (ft 0 0) = 0
  simp [F1, a, b, At, line, xl, xa, c]
lemma Bas.good {f : ℕ} (h : Bas f) : Good f := by
  obtain ⟨a,b⟩ := h
  --> a : 0 < f;  b : f ≤ fN
  obtain ⟨f, rfl⟩ : ∃ g, f = g+1 := ⟨f-1, by omega⟩
  --> ⊢ Good (f + 1)
  exact H.2.1 f b
lemma Bas3.good {v : ℕ → ℕ} (h : Bas3 v) : ∀ k < 3, Good (v k) := fun k hk => (h k hk).good H
lemma Bas3.tr {v : ℕ → ℕ} (h : Bas3 v) : Trial (F3 v) := tr_F3 (h.good H)
lemma Bas.par {f : ℕ} (h : Bas f) (hp : fp f < 2) (x : ℝ) : F1 f (-x) = (-1)^fp f * F1 f x := by
  have k := (H.2.2.1 f (Nat.lt_succ_of_le h.2)).resolve_left (by omega)
  --> k : ∀ m < fn f, xa0 (ft f (fn f - 1 - m)) = xa0 (ft f m) ∧ xl (ft f (fn f - 1 - m)) = xl (ft f m) ∧ xi (ft f (fn f - 1 - m)) + xi (ft f m) = 10000 ∧ fc f (fn f - 1 - m) * (-1) ^ xl (ft f m) = (-1) ^ fp f * fc f m
  rw [F1, ← sum_range_reflect, F1, mul_sum]
  --> ⊢ ∑ j ∈ range (fn f), fc f (fn f - 1 - j) * At (ft f (fn f - 1 - j)) (-x) = ∑ i ∈ range (fn f), (-1) ^ fp f * (fc f i * At (ft f i) x)
  refine sum_congr rfl fun m hm => ?_
  --> m : ℕ;  hm : m ∈ range (fn f)
  --> ⊢ fc f (fn f - 1 - m) * At (ft f (fn f - 1 - m)) (-x) = (-1) ^ fp f * (fc f m * At (ft f m) x)
  obtain ⟨a,b,c,d⟩ := k m (mem_range.1 hm)
  --> a : xa0 (ft f (fn f - 1 - m)) = xa0 (ft f m);  b : xl (ft f (fn f - 1 - m)) = xl (ft f m)
  --> c : xi (ft f (fn f - 1 - m)) + xi (ft f m) = 10000
  --> d : fc f (fn f - 1 - m) * (-1) ^ xl (ft f m) = (-1) ^ fp f * fc f m
  have e : -x - xA (ft f (fn f-1-m)) = (-1) * (x - xA (ft f m)) := by
    have := congrArg (Nat.cast (R := ℝ)) c
    --> this : ↑(xi (ft f (fn f - 1 - m)) + xi (ft f m)) = ↑10000
    push_cast at this; simp only [xA]; /-> this : ↑(xi (ft f (fn f - 1 - m))) + ↑(xi (ft f m)) = 10000  ⊢ -x - (↑(xi (ft f (fn f - 1 - m))) - 5000) / 1000 = -1 * (x - (↑(xi (ft f m)) - 5000) / 1000) -/ linarith
  simp only [At, line, xa, a, b, e, mul_pow, neg_one_sq, one_mul, ← mul_assoc, d]
lemma fJ_eq {f g h k : ℕ} (bf : Bas f) (bg : Bas g) (bh : Bas h) (bk : Bas k) {a : ℝ} (ha : 0 ≤ a) : fJ f g h k a = J1 a f g h k := by
  rw [fJ]; split
  --> h✝ : fp f < 2 ∧ fp g < 2 ∧ fp h < 2 ∧ fp k < 2 ∧ (fp f + fp g + fp h + fp k) % 2 = 1
  --> ⊢ 0 = J1 a f g h k
  · rename_i c
    --> c : fp f < 2 ∧ fp g < 2 ∧ fp h < 2 ∧ fp k < 2 ∧ (fp f + fp g + fp h + fp k) % 2 = 1
    obtain ⟨c1,c2,c3,c4,c⟩ := c
    --> c1 : fp f < 2;  c2 : fp g < 2;  c3 : fp h < 2;  c4 : fp k < 2
    --> c : (fp f + fp g + fp h + fp k) % 2 = 1
    have s : (-1:ℝ)^fp f * (-1)^fp g * (-1)^fp h * (-1)^fp k = -1 := by
      simp only [← pow_add]; /-> ⊢ (-1) ^ (fp f + fp g + fp h + fp k) = -1 -/ rw [neg_one_pow_eq_pow_mod_two, c, pow_one]
    have : J1 a f g h k = -J1 a f g h k := by
      simp only [J1, cv, ← integral_const_mul, ← integral_neg]
      --> ⊢ ∫ (x : ℝ) (a_1 : ℝ), F1 f x * F1 g x * (F1 h a_1 * F1 k a_1 * rexp (-a * (x - a_1) ^ 2)) = ∫ (a_1 : ℝ) (a_2 : ℝ), -(F1 f a_1 * F1 g a_1 * (F1 h a_2 * F1 k a_2 * rexp (-a * (a_1 - a_2) ^ 2)))
      rw [← integral_neg_eq_self]; congr 1; ext x
      --> x : ℝ
      --> ⊢ ∫ (a_1 : ℝ), F1 f (-x) * F1 g (-x) * (F1 h a_1 * F1 k a_1 * rexp (-a * (-x - a_1) ^ 2)) = ∫ (a_1 : ℝ), -(F1 f x * F1 g x * …)
      rw [← integral_neg_eq_self]; congr 1; ext y
      --> y : ℝ
      --> ⊢ F1 f (-x) * F1 g (-x) * (F1 h (-y) * F1 k (-y) * rexp (-a * (-x - -y) ^ 2)) = -(F1 f x * F1 g x * (F1 h y * F1 k y * rexp (-a * (x - y) ^ 2)))
      rw [bf.par H c1, bg.par H c2, bh.par H c3, bk.par H c4, show (-x - -y)^2 = (x-y)^2 by ring]
      --> ⊢ (-1) ^ fp f * F1 f x * ((-1) ^ fp g * F1 g x) * ((-1) ^ fp h * F1 h y * ((-1) ^ fp k * F1 k y) * rexp (-a * (x - y) ^ 2)) = …
      linear_combination (F1 f x * F1 g x * F1 h y * F1 k y * exp (-a*(x-y)^2)) * s
    linarith
  --> h✝ : ¬(fp f < 2 ∧ fp g < 2 ∧ fp h < 2 ∧ fp k < 2 ∧ (fp f + fp g + fp h + fp k) % 2 = 1)
  --> ⊢ (if fs f = 1 ∧ fs g = 1 ∧ fs h = 1 ∧ fs k = 1 then xJ (ft f 0) (ft g 0) (ft h 0) (ft k 0) a else ∑ a_1 ∈ range (fn f), ∑ b ∈ range (fn g), fc f a_1 * fc g b * ∑ c ∈ range (fn h), ∑ d ∈ range (fn k), fc h c * fc k d * xJ (ft f a_1) (ft g b) (ft h c) (ft k d) a) = J1 a f g h k
  have hf := bf.good H; have hh := bh.good H
  --> hf : Good f;  hh : Good h
  trans ∑ m ∈ range (fn f) ×ˢ range (fn g), fc f m.1 * fc g m.2 * ∑ n ∈ range (fn h) ×ˢ range (fn k), fc h n.1 * fc k n.2 * xJ (ft f m.1) (ft g m.2) (ft h n.1) (ft k n.2) a
  --> ⊢ … = ∑ m ∈ range (fn f) ×ˢ range (fn g), fc f m.1 * fc g m.2 * ∑ n ∈ range (fn h) ×ˢ range (fn k), fc h n.1 * fc k n.2 * xJ (ft f m.1) (ft g m.2) (ft h n.1) (ft k n.2) a
  · simp only [sum_product]; split_ifs with c
    --> c : fs f = 1 ∧ fs g = 1 ∧ fs h = 1 ∧ fs k = 1
    --> ⊢ xJ (ft f 0) (ft g 0) (ft h 0) (ft k 0) a = ∑ a_1 ∈ range (fn f), ∑ b ∈ range (fn g), fc f a_1 * fc g b * ∑ c ∈ range (fn h), ∑ d ∈ range (fn k), fc h c * fc k d * xJ (ft f a_1) (ft g b) (ft h c) (ft k d) a
    · simp only [fs_iff] at c; simp [c]
    --> c : ¬(fs f = 1 ∧ fs g = 1 ∧ fs h = 1 ∧ fs k = 1)
    --> ⊢ … = ∑ a_1 ∈ range (fn f), ∑ b ∈ range (fn g), fc f a_1 * fc g b * ∑ c ∈ range (fn h), ∑ d ∈ range (fn k), fc h c * fc k d * xJ (ft f a_1) (ft g b) (ft h c) (ft k d) a
    · rfl
  --> ⊢ ∑ m ∈ range (fn f) ×ˢ range (fn g), fc f m.1 * fc g m.2 * ∑ n ∈ range (fn h) ×ˢ range (fn k), fc h n.1 * fc k n.2 * xJ (ft f m.1) (ft g m.2) (ft h n.1) (ft k n.2) a = J1 a f g h k
  have (x : ℝ) : cv a (fun y => F1 h y * F1 k y) x = ∑ n ∈ range (fn h) ×ˢ range (fn k), fc h n.1 * fc k n.2 * cv a (fun y => At (ft h n.1) y * At (ft k n.2) y) x := by
    simp only [cv, F1_mul, sum_mul, mul_assoc (fc _ _ * fc _ _), ← D_zero]
    --> ⊢ ∫ (y : ℝ), ∑ x_1 ∈ range (fn h) ×ˢ range (fn k), fc h x_1.1 * fc k x_1.2 * (At (ft h x_1.1) y * At (ft k x_1.2) y * D 0 a (x - y)) = ∑ x_1 ∈ range (fn h) ×ˢ range (fn k), fc h x_1.1 * fc k x_1.2 * ∫ (y : ℝ), At (ft h x_1.1) y * At (ft k x_1.2) y * D 0 a (x - y)
    rw [integral_finsetSum _ fun n hn => (((tr_At (hh.pos hn)).mul_tempered (te_At _)).mul_tempered (teD ha 0 _)).integrable.const_mul _]
    --> ⊢ ∑ i ∈ range (fn h) ×ˢ range (fn k), ∫ (a_1 : ℝ), fc h i.1 * fc k i.2 * (At (ft h i.1) a_1 * At (ft k i.2) a_1 * D 0 a (x - a_1)) = …
    simp only [integral_const_mul]
  simp only [J1, this]; simp only [F1_mul]
  --> ⊢ … = ∫ (x : ℝ), (∑ m ∈ range (fn f) ×ˢ range (fn g), fc f m.1 * fc g m.2 * (At (ft f m.1) x * At (ft g m.2) x)) * ∑ n ∈ range (fn h) ×ˢ range (fn k), fc h n.1 * fc k n.2 * cv a (fun y => At (ft h n.1) y * At (ft k n.2) y) x
  rw [integral_sum_mul_sum _ _ _ _ fun m hm n hn => (((tr_At (hf.pos hm)).mul_tempered (te_At _)).mul_tempered ?_).integrable]
  --> ⊢ … = ∑ i ∈ range (fn f) ×ˢ range (fn g), ∑ j ∈ range (fn h) ×ˢ range (fn k), (fc f i.1 * fc g i.2 * ∫ (x : ℝ), At (ft f i.1) x * At (ft g i.2) x * cv a (fun y => At (ft h j.1) y * At (ft k j.2) y) x) * (fc h j.1 * fc k j.2)
  · simp only [mul_sum]
    --> ⊢ ∑ x ∈ range (fn f) ×ˢ range (fn g), ∑ i ∈ range (fn h) ×ˢ range (fn k), fc f x.1 * fc g x.2 * (fc h i.1 * fc k i.2 * xJ (ft f x.1) (ft g x.2) (ft h i.1) (ft k i.2) a) = …
    exact sum_congr rfl fun m hm => sum_congr rfl fun n hn => by rw [xJ_eq _ _ _ _ (xp_pos (hf.pos hm) _) (xp_pos (hh.pos hn) _) ha]; /-> m : ℕ × ℕ;  hm : m ∈ range (fn f) ×ˢ range (fn g);  n : ℕ × ℕ;  hn : n ∈ range (fn h) ×ˢ range (fn k)  ⊢ fc f m.1 * fc g m.2 * (fc h n.1 * fc k n.2 * xJ (ft f m.1) (ft g m.2) (ft h n.1) (ft k n.2) a) = fc f m.1 * fc g m.2 * xJ (ft f m.1) (ft g m.2) (ft h n.1) (ft k n.2) a * (fc h n.1 * fc k n.2) -/ ring
  --> m : ℕ × ℕ;  hm : m ∈ range (fn f) ×ˢ range (fn g);  n : ℕ × ℕ;  hn : n ∈ range (fn h) ×ˢ range (fn k)
  --> ⊢ Tempered (cv a fun y => At (ft h n.1) y * At (ft k n.2) y)
  · rw [funext (cv_At _ _ (xp_pos (hh.pos hn) (ft k n.2)) ha)]
    --> ⊢ Tempered fun x => √(π / (xp (ft h n.1) (ft k n.2) + a)) * ∑ s ∈ range (xl (ft h n.1) + xl (ft k n.2) + 1), xE (ft h n.1) (ft k n.2) s * D s (xp (ft h n.1) (ft k n.2) * a / (xp (ft h n.1) (ft k n.2) + a)) (xP (ft h n.1) (ft k n.2) - x)
    have := xp_nn (ft h n.1) (ft k n.2)
    --> this : 0 ≤ xp (ft h n.1) (ft k n.2)
    exact (Tempered.const _).mul (Tempered.sum _ fun s _ => (Tempered.const _).mul (teD (by positivity) _ _))

lemma Bas.dd {f : ℕ} (h : Bas f) : Good (fd f) ∧ ∃ g : ℝ → ℝ, (∀ x, HasDerivAt (F1 f) (g x) x) ∧ ∀ x, HasDerivAt g (F1 (fd f) x) x := by
  have gd := h.good H
  --> gd : Good f
  obtain ⟨a,b⟩ := h
  --> a : 0 < f;  b : f ≤ fN
  have k := H.2.2.2.1 (f-1) (by omega)
  rw [show f-1+1 = f by omega] at k
  --> k : fn (fd f) = fn f * 3 ∧ ∀ m < fn f * 3, xa0 (ft (fd f) m) = xa0 (ft f (m / 3)) ∧ xi (ft (fd f) m) = xi (ft f (m / 3)) ∧ xl (ft (fd f) m) = xl (ft f (m / 3)) + 2 * (m % 3) - 2 ∧ fc (fd f) m = fc f (m / 3) * if m % 3 = 0 then ↑(xl (ft f (m / 3))) * (↑(xl (ft f (m / 3))) - 1) else if m % 3 = 1 then -2 * xa (ft f (m / 3)) * ↑(2 * xl (ft f (m / 3)) + 1) else 4 * xa (ft f (m / 3)) ^ 2
  obtain ⟨n, k⟩ := k
  --> n : fn (fd f) = fn f * 3
  --> k : ∀ m < fn f * 3, xa0 (ft (fd f) m) = xa0 (ft f (m / 3)) ∧ xi (ft (fd f) m) = xi (ft f (m / 3)) ∧ xl (ft (fd f) m) = xl (ft f (m / 3)) + 2 * (m % 3) - 2 ∧ fc (fd f) m = fc f (m / 3) * if m % 3 = 0 then ↑(xl (ft f (m / 3))) * (↑(xl (ft f (m / 3))) - 1) else if m % 3 = 1 then -2 * xa (ft f (m / 3)) * ↑(2 * xl (ft f (m / 3)) + 1) else 4 * xa (ft f (m / 3)) ^ 2
  refine ⟨fun m hm => ?_, fun x => ∑ m ∈ range (fn f), fc f m * line' (xa (ft f m)) (xA (ft f m)) (xl (ft f m)) x, fun x => HasDerivAt.fun_sum fun m _ => (hasDerivAt_line x).const_mul _, fun x => ?_⟩
  --> m : ℕ;  hm : m < fn (fd f)  ⊢ 0 < xa (ft (fd f) m)
  · rw [xa, (k m (by omega)).1]; /-> ⊢ 0 < |xa0 (ft f (m / 3))| -/ exact gd _ (by omega)
  --> x : ℝ
  --> ⊢ HasDerivAt (fun x => ∑ m ∈ range (fn f), fc f m * line' (xa (ft f m)) (xA (ft f m)) (xl (ft f m)) x) (F1 (fd f) x) x
  let T (m r : ℕ) : ℝ := fc f m * (if r = 0 then (xl (ft f m) : ℝ) * (xl (ft f m) - 1) else if r = 1 then -2 * xa (ft f m) * ((2*xl (ft f m)+1 : ℕ) : ℝ) else 4 * xa (ft f m)^2) * line (xa (ft f m)) (xA (ft f m)) (xl (ft f m) + 2*r - 2) x
  have : F1 (fd f) x = ∑ m ∈ range (fn f * 3), T (m/3) (m%3) := by
    rw [F1, n]; refine sum_congr rfl fun m hm => ?_
    --> m : ℕ;  hm : m ∈ range (fn f * 3)  ⊢ fc (fd f) m * At (ft (fd f) m) x = T (m / 3) (m % 3)
    obtain ⟨a,b,c,d⟩ := k m (mem_range.1 hm)
    --> a : xa0 (ft (fd f) m) = xa0 (ft f (m / 3));  b : xi (ft (fd f) m) = xi (ft f (m / 3))
    --> c : xl (ft (fd f) m) = xl (ft f (m / 3)) + 2 * (m % 3) - 2
    --> d : fc (fd f) m = fc f (m / 3) * if m % 3 = 0 then ↑(xl (ft f (m / 3))) * (↑(xl (ft f (m / 3))) - 1) else if m % 3 = 1 then -2 * xa (ft f (m / 3)) * ↑(2 * xl (ft f (m / 3)) + 1) else 4 * xa (ft f (m / 3)) ^ 2
    simp only [T, At, xa, xA, a, b, c, d]
  rw [this, sum_range_div_mod]
  --> ⊢ HasDerivAt … (∑ i ∈ range (fn f), ∑ j ∈ range 3, T i j) x
  refine HasDerivAt.fun_sum fun m _ => ?_
  --> m : ℕ;  x✝ : m ∈ range (fn f)
  --> ⊢ HasDerivAt (fun x => fc f m * line' (xa (ft f m)) (xA (ft f m)) (xl (ft f m)) x) (∑ j ∈ range 3, T m j) x
  refine ((((hasDerivAt_line x).const_mul _).sub ((hasDerivAt_line x).const_mul _)).const_mul _).congr_deriv ?_
  --> ⊢ fc f m * (↑(xl (ft f m)) * line' (xa (ft f m)) (xA (ft f m)) (xl (ft f m) - 1) x - 2 * xa (ft f m) * line' (xa (ft f m)) (xA (ft f m)) (xl (ft f m) + 1) x) = ∑ j ∈ range 3, T m j
  simp only [T, sum_range_succ, line']
  generalize xl (ft f m) = l
  --> l : ℕ  ⊢ (long)
  rcases l with _|_|l <;> simp <;> ring

omit H in
def dv (v : ℕ → ℕ) (a k : ℕ) : ℕ := if k = a then fd (v k) else v k
lemma Bas3.dgood {v : ℕ → ℕ} (h : Bas3 v) (a : ℕ) : ∀ k < 3, Good (dv v a k) := fun k hk => by
  --> ⊢ Good (dv v a k)
  unfold dv; split_ifs; /-> h✝ : k = a  ⊢ Good (fd (v k)) -/ exacts [((h k hk).dd H).1, (h k hk).good H]
lemma Bas3.green {v : ℕ → ℕ} (h : Bas3 v) {u : Space → ℝ} (hu : Trial u) :
    form₁ (fun _ => 0) (F3 v) u = ∫ x, (∑ a ∈ range 3, (-1/2) * F3 (dv v a) x) * u x := by
  refine green₁ [] (by fun_prop) (h.tr H) hu (Tempered.weight (by fun_prop)) (fun x _ => ?_) fun x _ => ?_
  --> x : Space;  x✝ : x ∉ []  ⊢ ContDiffAt ℝ 2 (F3 v) x
  · apply ContDiff.contDiffAt; unfold F3 F1 At line; simp only [Fin.prod_univ_three]; fun_prop
  --> x : Space;  x✝ : x ∉ []  ⊢ -lap (F3 v) x / 2 + 0 * F3 v x = ∑ a ∈ range 3, -1 / 2 * F3 (dv v a) x
  choose g g1 g2 using fun k : Fin 3 => ((h k k.2).dd H).2
  --> g : Fin 3 → ℝ → ℝ;  g1 : ∀ (k : Fin 3) (x : ℝ), HasDerivAt (F1 (v ↑k)) (g k x) x
  --> g2 : ∀ (k : Fin 3) (x : ℝ), HasDerivAt (g k) (F1 (fd (v ↑k)) x) x
  have (k : Fin 3) : pd (unit k) (pd (unit k) (F3 v)) x = F3 (dv v k) x := by
    have : pd (unit k) (F3 v) = _ := funext (pd_prod_coord g1 k)
    --> this : pd (unit k) (F3 v) = fun x => ∏ j, if j = k then g j (x.ofLp j) else F1 (v ↑j) (x.ofLp j)
    rw [this, pd_prod_coord (f := fun j y => if j = k then g j y else F1 (v j) y) (f' := fun j y => if j = k then F1 (fd (v j)) y else g j y)]
    --> ⊢ (∏ j, if j = k then if j = k then F1 (fd (v ↑j)) (x.ofLp j) else g j (x.ofLp j) else if j = k then g j (x.ofLp j) else F1 (v ↑j) (x.ofLp j)) = F3 (dv v ↑k) x
    · refine prod_congr rfl fun j _ => ?_
      --> j : Fin 3;  x✝ : j ∈ univ  ⊢ (if j = k then … else …) = F1 (dv v ↑k ↑j) (x.ofLp j)
      by_cases e : j = k <;> simp [dv, e, Fin.val_inj]
    --> ⊢ ∀ (j : Fin 3) (x : ℝ), HasDerivAt (fun y => if j = k then g j y else F1 (v ↑j) y) (if j = k then F1 (fd (v ↑j)) x else g j x) x
    · intro j y; split_ifs; /-> j : Fin 3;  y : ℝ;  h✝ : j = k  ⊢ HasDerivAt (fun y => g j y) (F1 (fd (v ↑j)) y) y -/ exacts [g2 j y, g1 j y]
  simp only [lap, this, Finset.sum_range, ← mul_sum]; /-> ⊢ (-∑ x_1, F3 (dv v ↑x_1) x) / 2 + 0 * F3 v x = -1 / 2 * ∑ x_1, F3 (dv v ↑x_1) x -/ ring
end My
end
end

-- Module Rad
section
noncomputable section
namespace My
open QM Numerics Finset Real

structure Sm (R : ℝ → ℝ) : Prop where
  smooth : ContDiff ℝ (⊤ : ℕ∞) R
  trial : Trial R
lemma Sm.dr {R : ℝ → ℝ} (h : Sm R) : Rapid (deriv R) := Rapid.pd h.trial 1
lemma cell {R : ℝ → ℝ} (hR : Sm R) {q : ℝ → ℝ} (hq : Continuous q) {a b Φ α m : ℝ} (ab : a < b)
    (h1 : |Φ| ≤ m*a) (h2 : |Φ+α*(b-a)| ≤ m*b) (h : ∀ r ∈ Set.Icc a b, α + m^2 ≤ q r) :
    (Φ+α*(b-a)) * R b^2 - Φ * R a^2 ≤ ∫ r in a..b, r^2 * deriv R r^2 + q r * R r^2 := by
  have c := hR.smooth.continuous
  --> c : Continuous R
  have c' := hR.smooth.continuous_deriv (by simp)
  --> c' : Continuous (deriv R)
  have d (r : ℝ) : HasDerivAt (fun r => (Φ+α*(r-a)) * R r^2) (α * R r^2 + 2*(Φ+α*(r-a)) * R r * deriv R r) r :=
    (((((hasDerivAt_id' r).sub_const a).const_mul α).const_add Φ).mul (((hR.smooth.differentiable (by simp)) r).hasDerivAt.fun_pow 2)).congr_deriv (by simp; /-> r : ℝ  ⊢ (Φ + α * (r - a)) * (2 * R r * deriv R r) = 2 * (Φ + α * (r - a)) * R r * deriv R r -/ ring)
  have := intervalIntegral.integral_eq_sub_of_hasDerivAt (a := a) (b := b) (fun r _ => d r) (Continuous.intervalIntegrable (by fun_prop) _ _)
  --> this : ∫ (y : ℝ) in a..b, α * R y ^ 2 + 2 * (Φ + α * (y - a)) * R y * deriv R y = (Φ + α * (b - a)) * R b ^ 2 - (Φ + α * (a - a)) * R a ^ 2
  simp only [sub_self, mul_zero, add_zero] at this
  --> this : … = (Φ + α * (b - a)) * R b ^ 2 - Φ * R a ^ 2
  rw [← this]
  --> ⊢ ∫ (y : ℝ) in a..b, α * R y ^ 2 + 2 * (Φ + α * (y - a)) * R y * deriv R y ≤ …
  refine intervalIntegral.integral_mono_on ab.le (Continuous.intervalIntegrable (by fun_prop) _ _) (Continuous.intervalIntegrable (by fun_prop) _ _) fun r hr => ?_
  --> r : ℝ;  hr : r ∈ Set.Icc a b
  --> ⊢ α * R r ^ 2 + 2 * (Φ + α * (r - a)) * R r * deriv R r ≤ r ^ 2 * deriv R r ^ 2 + q r * R r ^ 2
  have u := sub_nonneg.2 hr.1; have v := sub_nonneg.2 hr.2
  --> u : 0 ≤ r - a;  v : 0 ≤ b - r
  rw [abs_le] at h1 h2
  --> h1 : -(m * a) ≤ Φ ∧ Φ ≤ m * a;  h2 : -(m * b) ≤ Φ + α * (b - a) ∧ Φ + α * (b - a) ≤ m * b
  have k1 : 0 ≤ m*r - (Φ+α*(r-a)) := nonneg_of_mul_nonneg_right (by nlinarith [mul_le_mul_of_nonneg_left h1.2 v, mul_le_mul_of_nonneg_left h2.2 u]) (sub_pos.2 ab)
  have k2 : 0 ≤ m*r + (Φ+α*(r-a)) := nonneg_of_mul_nonneg_right (by nlinarith [mul_le_mul_of_nonneg_left h1.1 v, mul_le_mul_of_nonneg_left h2.1 u]) (sub_pos.2 ab)
  linarith [mul_nonneg k1 (sq_nonneg (R r*m + r*deriv R r)), mul_le_mul_of_nonneg_right (h r hr) (sq_nonneg (R r)),
    show 2*(Φ+α*(r-a)) * R r * deriv R r ≤ r^2*deriv R r^2 + m^2*R r^2 by
      rcases le_total 0 (R r * deriv R r) with k|k
      --> k : 0 ≤ R r * deriv R r
      · nlinarith [mul_nonneg k1 k, sq_nonneg (R r*m - r*deriv R r)]
      --> k : R r * deriv R r ≤ 0
      · nlinarith [mul_nonneg k2 (neg_nonneg.2 k), sq_nonneg (R r*m + r*deriv R r)]]

lemma sturm {R : ℝ → ℝ} (hR : Sm R) {v : ℝ → ℝ} (tv : Tempered v) (hv : Continuous v) (l n : ℕ) (g Φ α m V : ℕ → ℝ)
    (g0 : g 0 = 0) (Φ0 : Φ 0 = 0) (Φn : Φ n = 0)
    (hV : ∀ i < n, 0 ≤ g i → ∀ r ∈ Set.Icc (g i) (g (i+1)), V i ≤ v r) (ht : 0 ≤ g n → ∀ r > g n, 0 ≤ v r)
    (h : ∀ i < n, g i < g (i+1) ∧ |Φ i| ≤ m i*g i ∧ |Φ i+α i*(g (i+1)-g i)| ≤ m i*g (i+1) ∧
      α i + m i^2 ≤ (l*(l+1):ℕ) + 2*min (g i^2*V i) (g (i+1)^2*V i) ∧ (R (g (i+1)) = 0 ∨ Φ (i+1) ≤ Φ i+α i*(g (i+1)-g i))) :
    0 ≤ radialEnergy 1 v l R := by
  have c := hR.smooth.continuous
  --> c : Continuous R
  have c' := hR.smooth.continuous_deriv (by simp)
  --> c' : Continuous (deriv R)
  let F (r : ℝ) := r^2 * deriv R r^2 + (l*(l+1)+2*(r^2*v r)) * R r^2
  have cF : Continuous F := by fun_prop
  have key : ∀ i ≤ n, 0 ≤ g i ∧ Φ i * R (g i)^2 ≤ ∫ r in 0..g i, F r := by
    intro i; induction i with
    --> ⊢ 0 ≤ n → 0 ≤ g 0 ∧ Φ 0 * R (g 0) ^ 2 ≤ ∫ (r : ℝ) in 0..g 0, F r
    | zero => simp [g0, Φ0]
    | succ i ih =>
      --> i : ℕ;  ih : i ≤ n → 0 ≤ g i ∧ Φ i * R (g i) ^ 2 ≤ ∫ (r : ℝ) in 0..g i, F r
      --> ⊢ i + 1 ≤ n → 0 ≤ g (i + 1) ∧ Φ (i + 1) * R (g (i + 1)) ^ 2 ≤ ∫ (r : ℝ) in 0..g (i + 1), F r
      intro hi
      --> hi : i + 1 ≤ n
      obtain ⟨p, ih⟩ := ih (by omega)
      --> p : 0 ≤ g i;  ih : Φ i * R (g i) ^ 2 ≤ ∫ (r : ℝ) in 0..g i, F r
      obtain ⟨a,b,c,d,e⟩ := h i hi
      --> a : g i < g (i + 1);  b : |Φ i| ≤ m i * g i;  c : |Φ i + α i * (g (i + 1) - g i)| ≤ m i * g (i + 1)
      --> d : α i + m i ^ 2 ≤ ↑(l * (l + 1)) + 2 * min (g i ^ 2 * V i) (g (i + 1) ^ 2 * V i)
      --> e : R (g (i + 1)) = 0 ∨ Φ (i + 1) ≤ Φ i + α i * (g (i + 1) - g i)
      refine ⟨by linarith, ?_⟩
      --> ⊢ Φ (i + 1) * R (g (i + 1)) ^ 2 ≤ ∫ (r : ℝ) in 0..g (i + 1), F r
      have : _ ≤ ∫ r in g i..g (i+1), F r := cell hR (q := fun r => l*(l+1)+2*(r^2*v r)) (by fun_prop) a b c fun r hr => by
        --> r : ℝ;  hr : r ∈ Set.Icc (g i) (g (i + 1))  ⊢ α i + m i ^ 2 ≤ ↑l * (↑l + 1) + 2 * (r ^ 2 * v r)
        refine d.trans ?_
        --> ⊢ ↑(l * (l + 1)) + 2 * min (g i ^ 2 * V i) (g (i + 1) ^ 2 * V i) ≤ ↑l * (↑l + 1) + 2 * (r ^ 2 * v r)
        push_cast; gcongr _ + 2 * ?_
        --> ⊢ min (g i ^ 2 * V i) (g (i + 1) ^ 2 * V i) ≤ r ^ 2 * v r
        refine le_trans ?_ (mul_le_mul_of_nonneg_left (hV i hi p r hr) (sq_nonneg r))
        --> ⊢ min (g i ^ 2 * V i) (g (i + 1) ^ 2 * V i) ≤ r ^ 2 * V i
        rcases le_total 0 (V i) with k|k
        --> k : 0 ≤ V i
        · exact (min_le_left _ _).trans (mul_le_mul_of_nonneg_right (pow_le_pow_left₀ p hr.1 2) k)
        --> k : V i ≤ 0
        · exact (min_le_right _ _).trans (mul_le_mul_of_nonpos_right (pow_le_pow_left₀ (p.trans hr.1) hr.2 2) k)
      --> this : (Φ i + α i * (g (i + 1) - g i)) * R (g (i + 1)) ^ 2 - Φ i * R (g i) ^ 2 ≤ ∫ (r : ℝ) in g i..g (i + 1), F r
      rw [← intervalIntegral.integral_add_adjacent_intervals (cF.intervalIntegrable 0 (g i)) (cF.intervalIntegrable _ _)]
      --> ⊢ Φ (i + 1) * R (g (i + 1)) ^ 2 ≤ (∫ (x : ℝ) in 0..g i, F x) + ∫ (x : ℝ) in g i..g (i + 1), F x
      rcases e with e|e
      --> e : R (g (i + 1)) = 0
      · rw [e] at this ⊢; /-> this : (Φ i + α i * (g (i + 1) - g i)) * 0 ^ 2 - Φ i * R (g i) ^ 2 ≤ ∫ (r : ℝ) in g i..g (i + 1), F r  ⊢ Φ (i + 1) * 0 ^ 2 ≤ (∫ (x : ℝ) in 0..g i, F x) + ∫ (x : ℝ) in g i..g (i + 1), F x -/ linarith
      --> e : Φ (i + 1) ≤ Φ i + α i * (g (i + 1) - g i)
      · linarith [mul_le_mul_of_nonneg_right e (sq_nonneg (R (g (i+1))))]
  obtain ⟨p, k⟩ := key n le_rfl
  --> p : 0 ≤ g n;  k : Φ n * R (g n) ^ 2 ≤ ∫ (r : ℝ) in 0..g n, F r
  have iF : Integrable F := by have := hR.dr; have := hR.trial; simp only [F]; generalize deriv R = d at *; /-> this✝ : Trial R;  d : ℝ → ℝ;  c' : Continuous d;  this : Rapid d  ⊢ Integrable (fun r => r ^ 2 * d r ^ 2 + (↑l * (↑l + 1) + 2 * (r ^ 2 * v r)) * R r ^ 2) volume -/ fun_prop
  have : radialEnergy 1 v l R = (∫ r in Set.Ioi 0, F r)/2 := by
    rw [radialEnergy, ← integral_div]; congr 1; ext r; simp only [F, Pi.one_apply]; /-> r : ℝ  ⊢ 1 * ((r ^ 2 * deriv R r ^ 2 + ↑l * (↑l + 1) * R r ^ 2) / 2) + r ^ 2 * v r * R r ^ 2 = (r ^ 2 * deriv R r ^ 2 + (↑l * (↑l + 1) + 2 * (r ^ 2 * v r)) * R r ^ 2) / 2 -/ ring
  rw [this, ← intervalIntegral.integral_interval_add_Ioi (b := g n) iF.integrableOn iF.integrableOn]
  --> ⊢ 0 ≤ ((∫ (x : ℝ) in 0..g n, F x) + ∫ (x : ℝ) in Set.Ioi (g n), F x ∂volume) / 2
  have : 0 ≤ ∫ r in Set.Ioi (g n), F r := setIntegral_nonneg measurableSet_Ioi fun r hr => by
    --> r : ℝ;  hr : r ∈ Set.Ioi (g n)  ⊢ 0 ≤ F r
    have := ht p r hr; /-> this : 0 ≤ v r -/ positivity
  rw [Φn] at k; /-> k : 0 * R (g n) ^ 2 ≤ ∫ (r : ℝ) in 0..g n, F r -/ linarith

def ip (f g : Space → ℝ) : ℝ := ∫ x, f x * g x
lemma ip_comm (f g : Space → ℝ) : ip f g = ip g f := by simp only [ip, mul_comm]
lemma ip_nn (f : Space → ℝ) : 0 ≤ ip f f := integral_nonneg fun _ => mul_self_nonneg _
lemma ip_form : IsForm Trial ip := by
  have := isForm_potential (X := Space) (Weight.const 1); simp only [one_mul] at this; exact this
def TS : Submodule ℝ (Space → ℝ) where
  carrier := {f | Trial f}
  add_mem' a b := Trial.add a b
  zero_mem' := Trial.zero
  smul_mem' c _ a := Trial.const_mul a c
def bil {Q : (Space → ℝ) → (Space → ℝ) → ℝ} (h : IsForm Trial Q) : TS →ₗ[ℝ] TS →ₗ[ℝ] ℝ :=
  have a (f g k : TS) : Q f (g+k : TS) = Q f g + Q f k := by simpa using h.linear f f.2 1 g k g.2 k.2
  have s (c : ℝ) (f g : TS) : Q f (c • g : TS) = c * Q f g := by
    have z : Q f 0 = 0 := by simpa using a f 0 0
    simpa [z] using h.linear f f.2 c g 0 g.2 h.zero
  have y (f g : TS) := h.symm f g f.2 g.2
  LinearMap.mk₂ ℝ (fun f g => Q f g) (fun f g k => by rw [y, a, y k, y k]) (fun c f g => by rw [y, s, y g]; rfl) a s
lemma bil_apply {Q : (Space → ℝ) → (Space → ℝ) → ℝ} (h : IsForm Trial Q) (f g : TS) : bil h f g = Q f g := rfl
lemma bil_comm {Q : (Space → ℝ) → (Space → ℝ) → ℝ} (h : IsForm Trial Q) (f g : TS) : bil h f g = bil h g f := h.symm f g f.2 g.2
def IP := bil ip_form
lemma IP_comm (f g : TS) : IP f g = IP g f := ip_comm _ _
lemma IP_nn (f : TS) : 0 ≤ IP f f := ip_nn _

end My
end
end

-- Module Rdm
section
noncomputable section
namespace My
open QM Numerics Finset Real
open SpinOrbitals (δ)

lemma pk_congr {X : Type*} {K L : X → X → ℝ} (h : PosKernel K) (e : ∀ x y, K x y = L x y) : PosKernel L := by
  rwa [← funext₂ e]
lemma pk_inner {X : Type*} (u : X → Fock) : PosKernel fun x y => inner ℝ (u x) (u y) := …  -- left out, as it's much like another proof

structure RDM (γ : ℕ → ℕ → ℝ) (D : ℕ → ℕ → ℕ → ℕ → ℝ) : Prop where
  p : PosKernel γ
  q : PosKernel fun p q => 2 * δ p q - γ p q
  tr : ∀ M, ∑ p ∈ range M, γ p p ≤ 24
  s1 : ∀ p q r s, D p q r s = D r s p q
  s2 : ∀ p q r s, D p q r s = D q p s r
  gs : PosKernel fun x y : ℕ × ℕ => δ x.2 y.2 * γ x.1 y.1 + D x.1 y.2 x.2 y.1 - γ x.1 x.2 * γ y.1 y.2
  gt : PosKernel fun x y : ℕ × ℕ => 3 * δ x.2 y.2 * γ x.1 y.1 - 2 * D x.1 y.2 y.1 x.2 - D x.1 y.2 x.2 y.1
  Q : PosKernel fun x y : ℕ × ℕ => 4 * δ x.1 y.1 * δ x.2 y.2 - 2 * δ x.1 y.2 * δ x.2 y.1 - 2 * δ x.1 y.1 * γ x.2 y.2 - 2 * δ x.2 y.2 * γ x.1 y.1
    + δ x.1 y.2 * γ x.2 y.1 + δ x.2 y.1 * γ x.1 y.2 + D x.1 x.2 y.1 y.2

def so (p : ℕ) (s : Fin 2) : ℕ := 2*p+s
lemma so_mod (p s) : so p s % 2 = s := by unfold so; omega
lemma so_div (p s) : so p s / 2 = p := by unfold so; omega
lemma so_inj (p s q t) : so p s = so q t ↔ p = q ∧ s = t := by unfold so; /-> ⊢ 2 * p + ↑s = 2 * q + ↑t ↔ p = q ∧ s = t -/ omega
lemma so_lt {p M : ℕ} (h : p < M) (s) : so p s < M*2 := by unfold so; /-> ⊢ 2 * p + ↑s < M * 2 -/ omega
lemma so_δ (p s q t) : δ (so p s) (so q t) = if s = t then δ p q else 0 := by
  simp only [δ, so_inj]; /-> ⊢ (if p = q ∧ s = t then 1 else 0) = if s = t then if p = q then 1 else 0 else 0 -/ split_ifs <;> simp_all
lemma sum_so {A : Type*} [AddCommMonoid A] (M : ℕ) (f : ℕ → A) : ∑ p ∈ range (M*2), f p = ∑ p ∈ range M, ∑ s, f (so p s) := by
  have := sum_range_div_mod M 2 fun a b => f (2*a+b)
  --> this : ∑ p ∈ range (M * 2), f (2 * (p / 2) + p % 2) = ∑ i ∈ range M, ∑ j ∈ range 2, f (2 * i + j)
  simp only [Nat.div_add_mod] at this
  --> this : ∑ x ∈ range (M * 2), f x = ∑ i ∈ range M, ∑ j ∈ range 2, f (2 * i + j)
  rw [this]; /-> ⊢ ∑ i ∈ range M, ∑ j ∈ range 2, f (2 * i + j) = ∑ p ∈ range M, ∑ s, f (so p s) -/ exact sum_congr rfl fun _ _ => Finset.sum_range _

lemma rdm_of (m : SpinOrbitals (· % 2) (spinCount 24 12)) :
    RDM (fun p q => ∑ s, m.γ (so p s) (so q s)) fun p q r s => ∑ a, ∑ b, m.Γ (so p a) (so q b) (so r a) (so s b) := by
  have sw (p q r s) : m.Γ p q r s = m.Γ q p s r := by rw [m.Γ_swap_left, m.Γ_swap_right, neg_neg]
  have G (p q r s a b) : inner ℝ (m.c (so q a) (m.a (so p a) m.Ψ)) (m.c (so s b) (m.a (so r b) m.Ψ)) =
      (if a = b then δ q s else 0) * m.γ (so p a) (so r b) + m.Γ (so p a) (so s b) (so q a) (so r b) := by
    rw [m.G, so_δ, m.Γ_swap_right]; /-> ⊢ … - -… = (if a = b then δ q s else 0) * m.γ (so p a) (so r b) + m.Γ (so p a) (so s b) (so q a) (so r b) -/ ring
  constructor
  --> ⊢ PosKernel fun p q => ∑ s, m.γ (so p s) (so q s)
  · exact pk_congr ((pk_inner fun p => m.a (so p 0) m.Ψ).add (pk_inner fun p => m.a (so p 1) m.Ψ)) fun _ _ => by rw [Fin.sum_univ_two]; /-> x✝¹ x✝ : ℕ  ⊢ inner ℝ ((m.a (so x✝¹ 0)) m.Ψ) ((m.a (so x✝ 0)) m.Ψ) + inner ℝ ((m.a (so x✝¹ 1)) m.Ψ) ((m.a (so x✝ 1)) m.Ψ) = m.γ (so x✝¹ 0) (so x✝ 0) + m.γ (so x✝¹ 1) (so x✝ 1) -/ rfl
  --> ⊢ PosKernel fun p q => 2 * δ p q - ∑ s, m.γ (so p s) (so q s)
  · refine pk_congr ((pk_inner fun p => m.c (so p 0) m.Ψ).add (pk_inner fun p => m.c (so p 1) m.Ψ)) fun p q => ?_
    --> p q : ℕ
    --> ⊢ inner ℝ ((m.c (so p 0)) m.Ψ) ((m.c (so q 0)) m.Ψ) + inner ℝ ((m.c (so p 1)) m.Ψ) ((m.c (so q 1)) m.Ψ) = …
    simp only [m.inner_c, m.normal, so_δ, Fin.sum_univ_two, m.γ_comm (so p _), if_true]; unfold SpinOrbitals.γ; /-> ⊢ δ p q * 1 - inner ℝ ((m.a (so q 0)) m.Ψ) ((m.a (so p 0)) m.Ψ) + (δ p q * 1 - inner ℝ ((m.a (so q 1)) m.Ψ) ((m.a (so p 1)) m.Ψ)) = 2 * δ p q - (inner ℝ ((m.a (so q 0)) m.Ψ) ((m.a (so p 0)) m.Ψ) + inner ℝ ((m.a (so q 1)) m.Ψ) ((m.a (so p 1)) m.Ψ)) -/ ring
  --> ⊢ ∀ (M : ℕ), ∑ p ∈ range M, ∑ s, m.γ (so p s) (so p s) ≤ 24
  · intro M
    --> M : ℕ
    have (s : Fin 2) : ∑ p ∈ range M, m.γ (so p s) (so p s) ≤ 12 := by
      have := m.trace_le s (I := (range M).image (so · s)) (by simp [so_mod])
      --> this : ∑ r ∈ image (fun x => so x s) (range M), m.γ r r ≤ ↑(spinCount 24 12 ↑s)
      rw [sum_image (fun a _ b _ h => ((so_inj ..).1 h).1)] at this
      --> this : ∑ x ∈ range M, m.γ (so x s) (so x s) ≤ ↑(spinCount 24 12 ↑s)
      exact this.trans (by fin_cases s <;> simp [spinCount])
    rw [sum_comm, Fin.sum_univ_two]; /-> ⊢ ∑ x ∈ range M, m.γ (so x 0) (so x 0) + ∑ x ∈ range M, m.γ (so x 1) (so x 1) ≤ 24 -/ linarith [this 0, this 1]
  --> ⊢ ∀ (p q r s : ℕ), … = ∑ a, ∑ b, m.Γ (so r a) (so s b) (so p a) (so q b)
  · intro p q r s; /-> p q r s : ℕ -/ simp only [m.Γ_comm (so p _) (so q _)]
  --> ⊢ ∀ (p q r s : ℕ), … = ∑ a, ∑ b, m.Γ (so q a) (so p b) (so s a) (so r b)
  · intro p q r s; rw [sum_comm]; /-> p q r s : ℕ  ⊢ ∑ y, ∑ x, m.Γ (so p x) (so q y) (so r x) (so s y) = ∑ a, ∑ b, m.Γ (so q a) (so p b) (so s a) (so r b) -/ simp only [sw (so p _) (so q _)]
  --> ⊢ PosKernel fun x y => δ x.2 y.2 * ∑ s, m.γ (so x.1 s) (so y.1 s) + ∑ a, ∑ b, m.Γ (so x.1 a) (so y.2 b) (so x.2 a) (so y.1 b) - (∑ s, m.γ (so x.1 s) (so x.2 s)) * ∑ s, m.γ (so y.1 s) (so y.2 s)
  · refine pk_congr (pk_inner fun x : ℕ × ℕ => m.c (so x.2 0) (m.a (so x.1 0) m.Ψ) + m.c (so x.2 1) (m.a (so x.1 1) m.Ψ) - (∑ s, m.γ (so x.1 s) (so x.2 s)) • m.Ψ) fun x y => ?_
    --> x y : ℕ × ℕ
    --> ⊢ inner ℝ ((m.c (so x.2 0)) ((m.a (so x.1 0)) m.Ψ) + (m.c (so x.2 1)) ((m.a (so x.1 1)) m.Ψ) - (∑ s, m.γ (so x.1 s) (so x.2 s)) • m.Ψ) ((m.c (so y.2 0)) ((m.a (so y.1 0)) m.Ψ) + (m.c (so y.2 1)) ((m.a (so y.1 1)) m.Ψ) - (∑ s, m.γ (so y.1 s) (so y.2 s)) • m.Ψ) = …
    have a (p q) : inner ℝ (m.c q (m.a p m.Ψ)) m.Ψ = m.γ p q := m.adjoint ..
    have b (p q) : inner ℝ m.Ψ (m.c q (m.a p m.Ψ)) = m.γ p q := by rw [real_inner_comm, a]
    simp only [inner_sub_left, inner_sub_right, inner_add_left, inner_add_right, real_inner_smul_left, real_inner_smul_right, G, a, b, m.normal]
    simp; ring
  --> ⊢ PosKernel fun x y => 3 * δ x.2 y.2 * ∑ s, m.γ (so x.1 s) (so y.1 s) - 2 * ∑ a, ∑ b, m.Γ (so x.1 a) (so y.2 b) (so y.1 a) (so x.2 b) - ∑ a, ∑ b, m.Γ (so x.1 a) (so y.2 b) (so x.2 a) (so y.1 b)
  · refine pk_congr ((pk_inner fun x : ℕ × ℕ => m.c (so x.2 0) (m.a (so x.1 0) m.Ψ) - m.c (so x.2 1) (m.a (so x.1 1) m.Ψ)).add
      (let k := (pk_inner fun x : ℕ × ℕ => m.c (so x.2 0) (m.a (so x.1 1) m.Ψ)).add (pk_inner fun x : ℕ × ℕ => m.c (so x.2 1) (m.a (so x.1 0) m.Ψ)); k.add k)) fun x y => ?_
    --> x y : ℕ × ℕ  ⊢ (long)
    simp only [inner_sub_left, inner_sub_right, G]
    simp [m.G, so_δ]
    linarith [m.Γ_swap_right (so x.1 0) (so y.2 0) (so x.2 0) (so y.1 0), m.Γ_swap_right (so x.1 1) (so y.2 1) (so x.2 1) (so y.1 1)]
  --> ⊢ PosKernel fun x y => 4 * δ x.1 y.1 * δ x.2 y.2 - 2 * δ x.1 y.2 * δ x.2 y.1 - 2 * δ x.1 y.1 * ∑ s, m.γ (so x.2 s) (so y.2 s) - 2 * δ x.2 y.2 * ∑ s, m.γ (so x.1 s) (so y.1 s) + δ x.1 y.2 * ∑ s, m.γ (so x.2 s) (so y.1 s) + δ x.2 y.1 * ∑ s, m.γ (so x.1 s) (so y.2 s) + ∑ a, ∑ b, m.Γ (so x.1 a) (so x.2 b) (so y.1 a) (so y.2 b)
  · have k (a b) := pk_inner fun x : ℕ × ℕ => m.c (so x.1 a) (m.c (so x.2 b) m.Ψ)
    --> k : ∀ (a b : Fin 2), PosKernel fun x y => inner ℝ ((m.c (so x.1 a)) ((m.c (so x.2 b)) m.Ψ)) ((m.c (so y.1 a)) ((m.c (so y.2 b)) m.Ψ))
    refine pk_congr (((k 0 0).add (k 0 1)).add ((k 1 0).add (k 1 1))) fun ⟨p,q⟩ ⟨r,s⟩ => ?_
    --> x✝¹ x✝ : ℕ × ℕ;  p q r s : ℕ  ⊢ (long)
    simp [m.Q, so_δ, m.γ_comm (so r _), m.γ_comm (so s _), m.Γ_comm (so r _)]; ring

def rep (m : Space → ℝ) (a b c d : Space → ℝ) : ℝ := ∫ x, ∫ y, a x * b x * (c y * d y) * m (x-y)

def Dom (M : ℕ) (G : ℕ → ℕ → ℕ → ℕ → ℝ) (W : ℕ → ℕ → ℕ → ℕ → ℝ) : Prop :=
  ∀ X : ℕ → ℕ → ℝ, ∃ (ι : Type) (I : Finset ι) (c : ι → ℝ) (p q : ι → ℕ),
    ∑ p ∈ range M, ∑ q ∈ range M, ∑ r ∈ range M, ∑ s ∈ range M, W p q r s * (X p q * X r s) ≤
      2 * ∑ i ∈ I, c i * X (p i) (q i) - ∑ i ∈ I, ∑ j ∈ I, c i * G (p i) (p j) (q i) (q j) * c j

lemma int_two (F : Space → Space → ℝ) (h : Integrable fun y : Config 2 => F (y 0) (y 1)) : ∫ y : Config 2, F (y 0) (y 1) = ∫ x, ∫ y, F x y := by
  have e := volume_preserving_finTwoArrow Space
  rw [← integral_prod (fun p : Space × Space => F p.1 p.2) ((e.integrable_comp_emb (MeasurableEquiv.measurableEmbedding _)).1 h)]
  exact e.integral_comp' fun p => F p.1 p.2

theorem many {ψ : Config 24 → ℝ} (hψ : Test ψ) (hP : Pauli 12 ψ) (nm : ∫ x, ψ x^2 = 1) (M : ℕ) (φ : ℕ → Space → ℝ) (hφ : ∀ p, Rapid (φ p))
    (gr : psd M fun p q => δ p q - ∫ y, φ p y * φ q y) {v : Space → ℝ} (hv : Weight v) (e : ℝ) (h : ℕ → ℕ → ℝ)
    (one : ∀ u, Test u → e * (∫ y, u y^2) + quad M h (fun p => ∫ y, φ p y * u y) ≤ form₁ v u u)
    {w m : Space → ℝ} (hw : Weight w) (hm : Weight m) (ws : ∀ x, w (-x) = w x) (mw : ∀ x ≠ 0, 0 < m x ∧ 1 ≤ m x * w x)
    (W : ℕ → ℕ → ℕ → ℕ → ℝ) (dom : Dom M (fun p q r s => rep m (φ p) (φ q) (φ r) (φ s)) W) :
    ∃ γ D, RDM γ D ∧ 24*e + ∑ p ∈ range M, ∑ q ∈ range M, h p q * γ p q +
      (∑ p ∈ range M, ∑ q ∈ range M, ∑ r ∈ range M, ∑ s ∈ range M, W p q r s * D p q r s)/2 ≤
      ∑ i, ((∫ x, gradSqOf i ψ x)/2 + ∫ x, v (x i) * ψ x^2) + ∑ i, ∑ j ∈ Iio i, ∫ x, w (x i - x j) * ψ x^2 := by
  obtain ⟨S, S1, S2⟩ := exists_spinOrbitals (n := M*2) (· % 2) (f := fun p => φ (p/2)) (by omega) hP hψ.rapid nm (fun _ _ => hφ _) (by
    --> ⊢ psd (M * 2) fun p q => δ p q - δ (p % 2) (q % 2) * ∫ (y : Space), φ (p / 2) y * φ (q / 2) y
    refine psd_congr (psd_of_blocks (n := M*2) (m := 2) (size := fun _ => M) (fun _ _ => gr) (· % 2) (· / 2) (fun i hi => by omega)) fun i _ j _ => ?_
    --> i : ℕ;  x✝¹ : i < M * 2;  j : ℕ;  x✝ : j < M * 2
    --> ⊢ (if i % 2 = j % 2 then δ (i / 2) (j / 2) - ∫ (y : Space), φ (i / 2) y * φ (j / 2) y else 0) = δ i j - δ (i % 2) (j % 2) * ∫ (y : Space), φ (i / 2) y * φ (j / 2) y
    simp only [δ]; /-> ⊢ (if i % 2 = j % 2 then (if i / 2 = j / 2 then 1 else 0) - … else 0) = (if i = j then 1 else 0) - (if i % 2 = j % 2 then 1 else 0) * … -/ split_ifs <;> first | omega | simp)
  --> S : SpinOrbitals (fun x => x % 2) (spinCount 24 12)
  --> S1 : ∀ p < M * 2, ∀ q < M * 2, p % 2 = q % 2 → S.γ p q = spinRdm₁ 12 ψ (p % 2) (φ (p / 2)) (φ (q / 2))
  --> S2 : ∀ p < M * 2, ∀ q < M * 2, ∀ r < M * 2, ∀ s < M * 2, p % 2 = r % 2 → q % 2 = s % 2 → S.Γ p q r s = spinRdm₂ 12 ψ (p % 2) (q % 2) (φ (p / 2)) (φ (q / 2)) (φ (r / 2)) (φ (s / 2))
  refine ⟨_, _, rdm_of S, add_le_add ?_ ?_⟩
  --> ⊢ 24 * e + ∑ p ∈ range M, ∑ q ∈ range M, h p q * ∑ s, S.γ (so p s) (so q s) ≤ …
  · have k (s : Fin 2) := lift_spin (t := range M) (M := fun p q => -h p q) (f := φ) (e := e) (up := 12) s (by omega) hψ hv (fun _ _ => hφ _) fun u hu => by
      --> s : Fin 2;  u : Space → ℝ;  hu : Test u
      --> ⊢ e * ∫ (y : Space), u y ^ 2 ≤ form₁ v u u + ∑ a ∈ range M, ∑ b ∈ range M, -h a b * ((∫ (y : Space), φ a y * u y) * ∫ (y : Space), φ b y * u y)
      have := one u hu
      --> this : ((e * ∫ (y : Space), u y ^ 2) + quad M h fun p => ∫ (y : Space), φ p y * u y) ≤ form₁ v u u
      simp only [quad, mul_comm _ (h _ _), mul_assoc] at this
      --> this : (e * ∫ (y : Space), u y ^ 2) + ∑ x ∈ range M, ∑ x_1 ∈ range M, h x x_1 * ((∫ (y : Space), φ x y * u y) * ∫ (y : Space), φ x_1 y * u y) ≤ form₁ v u u
      simp only [neg_mul, sum_neg_distrib]; /-> ⊢ e * ∫ (y : Space), u y ^ 2 ≤ form₁ v u u + -∑ x ∈ range M, ∑ x_1 ∈ range M, h x x_1 * ((∫ (y : Space), φ x y * u y) * ∫ (y : Space), φ x_1 y * u y) -/ linarith
    --> k : ∀ (s : Fin 2), (↑(spinCount 24 12 ↑s) * e * ∫ (x : Config 24), ψ x ^ 2) - ∑ a ∈ range M, ∑ b ∈ range M, -h a b * spinRdm₁ 12 ψ (↑s) (φ a) (φ b) ≤ ∑ i with spin 12 i = ↑s, ((∫ (x : Config 24), gradSqOf i ψ x) / 2 + ∫ (x : Config 24), v (x i) * ψ x ^ 2)
    refine le_trans (le_of_eq ?_) (add_spins (k 0) (k 1))
    --> ⊢ … = (↑(spinCount 24 12 ↑0) * e * ∫ (x : Config 24), ψ x ^ 2) - ∑ a ∈ range M, ∑ b ∈ range M, -h a b * spinRdm₁ 12 ψ (↑0) (φ a) (φ b) + ((↑(spinCount 24 12 ↑1) * e * ∫ (x : Config 24), ψ x ^ 2) - ∑ a ∈ range M, ∑ b ∈ range M, -h a b * spinRdm₁ 12 ψ (↑1) (φ a) (φ b))
    rw [sum_congr rfl fun p hp => sum_congr rfl fun q hq => by rw [sum_congr rfl fun s _ => S1 _ (so_lt (mem_range.1 hp) s) _ (so_lt (mem_range.1 hq) s) (by simp only [so_mod])]]
    --> ⊢ 24 * e + ∑ p ∈ range M, ∑ q ∈ range M, h p q * ∑ s, spinRdm₁ 12 ψ (so p s % 2) (φ (so p s / 2)) (φ (so q s / 2)) = …
    simp [so_mod, so_div, spinCount, nm, mul_add, sum_add_distrib]; /-> ⊢ 24 * e + (∑ x ∈ range M, ∑ x_1 ∈ range M, h x x_1 * spinRdm₁ 12 ψ 0 (φ x) (φ x_1) + ∑ x ∈ range M, ∑ x_1 ∈ range M, h x x_1 * spinRdm₁ 12 ψ 1 (φ x) (φ x_1)) = 12 * e + ∑ x ∈ range M, ∑ x_1 ∈ range M, h x x_1 * spinRdm₁ 12 ψ 0 (φ x) (φ x_1) + (12 * e + ∑ x ∈ range M, ∑ x_1 ∈ range M, h x x_1 * spinRdm₁ 12 ψ 1 (φ x) (φ x_1)) -/ ring
  --> ⊢ (∑ p ∈ range M, ∑ q ∈ range M, ∑ r ∈ range M, ∑ s ∈ range M, W p q r s * ∑ a, ∑ b, S.Γ (so p a) (so q b) (so r a) (so s b)) / 2 ≤ …
  have k (s t : Fin 2) := lift_pairs (I := range M ×ˢ range M) (M := fun x y => W x.1 x.2 y.1 y.2) (f := fun x => φ x.1) (g := fun x => φ x.2) (w := fun y => w (y 0 - y 1)) s t hP hψ
    (hw.comp (by fun_prop)) (fun _ _ => ⟨hφ _, hφ _⟩) fun u hu _ => by
      --> s t : Fin 2;  u : (Fin 2 → Space) → ℝ;  hu : Test u;  x✝ : ↑s = ↑t → Pauli 2 u
      --> ⊢ ∑ a ∈ range M ×ˢ range M, ∑ b ∈ range M ×ˢ range M, W a.1 a.2 b.1 b.2 * ((∫ (y : Fin 2 → Space), φ a.1 (y 0) * φ a.2 (y 1) * u y) * ∫ (y : Fin 2 → Space), φ b.1 (y 0) * φ b.2 (y 1) * u y) ≤ ∫ (y : Config 2), w (y 0 - y 1) * u y ^ 2
      obtain ⟨ι, I, c, p, q, k⟩ := dom fun p q => ∫ y : Config 2, φ p (y 0) * φ q (y 1) * u y
      --> ι : Type;  I : Finset ι;  c : ι → ℝ;  p q : ι → ℕ
      --> k : ∑ p ∈ range M, ∑ q ∈ range M, ∑ r ∈ range M, ∑ s ∈ range M, W p q r s * ((∫ (y : Config 2), φ p (y 0) * φ q (y 1) * u y) * ∫ (y : Config 2), φ r (y 0) * φ s (y 1) * u y) ≤ (2 * ∑ i ∈ I, c i * ∫ (y : Config 2), φ (p i) (y 0) * φ (q i) (y 1) * u y) - ∑ i ∈ I, ∑ j ∈ I, c i * (fun p q r s => rep m (φ p) (φ q) (φ r) (φ s)) (p i) (p j) (q i) (q j) * c j
      simp only [sum_product]; refine k.trans ?_
      --> ⊢ (2 * ∑ i ∈ I, c i * ∫ (y : Config 2), φ (p i) (y 0) * φ (q i) (y 1) * u y) - ∑ i ∈ I, ∑ j ∈ I, c i * (fun p q r s => rep m (φ p) (φ q) (φ r) (φ s)) (p i) (p j) (q i) (q j) * c j ≤ …
      have hw2 : Weight fun y : Config 2 => w (y 0 - y 1) := hw.comp (by fun_prop)
      have hm2 : Weight fun y : Config 2 => m (y 0 - y 1) := hm.comp (by fun_prop)
      obtain ⟨F, eF⟩ : ∃ F : ι → Config 2 → ℝ, ∀ i y, φ (p i) (y 0) * φ (q i) (y 1) = F i y := ⟨_, fun _ _ => rfl⟩
      have rF (i) : Rapid (F i) := by simpa only [eF] using (hφ (p i)).pair (hφ (q i))
      have ru := hu.rapid
      --> ru : Rapid u
      have rg : Rapid fun y => ∑ i ∈ I, c i * F i y := Rapid.sum _ fun i _ => (rF i).const_mul _
      have int {a b : Config 2 → ℝ} (ha : Rapid a) (hb : Rapid b) : Integrable fun y => a y * (b y * m (y 0 - y 1)) := ((hm2.slow_mul hb.slow).rapid_mul ha).integrable
      have e1 (i j) : rep m (φ (p i)) (φ (p j)) (φ (q i)) (φ (q j)) = ∫ y, F i y * (F j y * m (y 0 - y 1)) := by
        rw [rep, ← int_two _ ((int (rF i) (rF j)).congr (.of_forall fun y => by simp only [← eF]; /-> y : Config 2  ⊢ φ (p i) (y 0) * φ (q i) (y 1) * (φ (p j) (y 0) * φ (q j) (y 1) * m (y 0 - y 1)) = φ (p i) (y 0) * φ (p j) (y 0) * (φ (q i) (y 1) * φ (q j) (y 1)) * m (y 0 - y 1) -/ ring))]
        --> ⊢ ∫ (y : Config 2), φ (p i) (y 0) * φ (p j) (y 0) * (φ (q i) (y 1) * φ (q j) (y 1)) * m (y 0 - y 1) = …
        congr 1; ext y; simp only [← eF]; /-> y : Config 2  ⊢ … = φ (p i) (y 0) * φ (q i) (y 1) * (φ (p j) (y 0) * φ (q j) (y 1) * m (y 0 - y 1)) -/ ring
      simp only [eF, e1]
      --> ⊢ (2 * ∑ x ∈ I, c x * ∫ (y : Config 2), F x y * u y) - ∑ x ∈ I, ∑ x_1 ∈ I, (c x * ∫ (y : Config 2), F x y * (F x_1 y * m (y 0 - y 1))) * c x_1 ≤ …
      rw [← integral_sum_mul_sum _ _ _ _ fun i _ j _ => int (rF i) (rF j)]
      --> ⊢ … - ∫ (x : Config 2), (∑ i ∈ I, c i * F i x) * ∑ j ∈ I, c j * (F j x * m (x 0 - x 1)) ≤ …
      simp only [← integral_const_mul]
      --> ⊢ (2 * ∑ x ∈ I, ∫ (a : Config 2), c x * (F x a * u a)) - … ≤ …
      rw [← integral_finsetSum _ fun i _ => ((rF i).mul_slow ru.slow).integrable.const_mul _, ← integral_const_mul]
      --> ⊢ (∫ (a : Config 2), 2 * ∑ i ∈ I, c i * (F i a * u a)) - … ≤ …
      simp only [← mul_assoc (c _), ← sum_mul]
      --> ⊢ (∫ (a : Config 2), 2 * ((∑ i ∈ I, c i * F i a) * u a)) - ∫ (x : Config 2), (∑ i ∈ I, c i * F i x) * ((∑ i ∈ I, c i * F i x) * m (x 0 - x 1)) ≤ …
      have i1 := (rg.mul_slow ru.slow).integrable.const_mul 2
      --> i1 : Integrable (fun x => 2 * ((∑ i ∈ I, c i * F i x) * u x)) volume
      rw [← integral_sub i1 (int rg rg)]
      --> ⊢ ∫ (a : Config 2), 2 * ((∑ i ∈ I, c i * F i a) * u a) - (∑ i ∈ I, c i * F i a) * ((∑ i ∈ I, c i * F i a) * m (a 0 - a 1)) ≤ …
      refine integral_mono_ae (i1.sub (int rg rg)) (hw2.mul_rapid (ru.pow 2)).integrable ?_
      --> ⊢ (fun a => …) ≤ᵐ[volume] fun y => w (y 0 - y 1) * u y ^ 2
      filter_upwards [ae_distinct] with y hy
      --> y : Config 2;  hy : ∀ (i j : Fin 2), i ≠ j → y i ≠ y j
      --> ⊢ 2 * ((∑ i ∈ I, c i * F i y) * u y) - (∑ i ∈ I, c i * F i y) * ((∑ i ∈ I, c i * F i y) * m (y 0 - y 1)) ≤ w (y 0 - y 1) * u y ^ 2
      obtain ⟨a, b⟩ := mw _ (sub_ne_zero.2 (hy 0 1 (by simp)))
      --> a : 0 < m (y 0 - y 1);  b : 1 ≤ m (y 0 - y 1) * w (y 0 - y 1)
      refine le_of_mul_le_mul_left ?_ a
      --> ⊢ m (y 0 - y 1) * (2 * ((∑ i ∈ I, c i * F i y) * u y) - …) ≤ m (y 0 - y 1) * (w (y 0 - y 1) * u y ^ 2)
      nlinarith [sq_nonneg (m (y 0 - y 1) * (∑ i ∈ I, c i * F i y) - u y), mul_le_mul_of_nonneg_right b (sq_nonneg (u y))]
  --> k : ∀ (s t : Fin 2), ∑ a ∈ range M ×ˢ range M, ∑ b ∈ range M ×ˢ range M, W a.1 a.2 b.1 b.2 * spinRdm₂ 12 ψ (↑s) (↑t) (φ a.1) (φ a.2) (φ b.1) (φ b.2) ≤ ∑ i with spin 12 i = ↑s, ∑ j with spin 12 j = ↑t ∧ j ≠ i, ∫ (x : Config 24), w (![x i, x j] 0 - ![x i, x j] 1) * ψ x ^ 2
  have t := sum_pairs_by_spin 12 fun i j => ∫ x, w (x i - x j) * ψ x^2
  --> t : ∑ i, ∑ j < i, ((∫ (x : Config 24), w (x i - x j) * ψ x ^ 2) + ∫ (x : Config 24), w (x j - x i) * ψ x ^ 2) = ∑ s ∈ range 2, ∑ t ∈ range 2, ∑ i with spin 12 i = s, ∑ j with spin 12 j = t ∧ j ≠ i, ∫ (x : Config 24), w (x i - x j) * ψ x ^ 2
  have : ∀ i j, (∫ x, w (x i - x j) * ψ x^2) + ∫ x, w (x j - x i) * ψ x^2 = (∫ x, w (x i - x j) * ψ x^2)*2 := fun i j => by
    --> i j : Fin 24
    --> ⊢ (∫ (x : Config 24), w (x i - x j) * ψ x ^ 2) + ∫ (x : Config 24), w (x j - x i) * ψ x ^ 2 = (∫ (x : Config 24), w (x i - x j) * ψ x ^ 2) * 2
    rw [mul_two]; congr 2; ext x; /-> x : Config 24  ⊢ w (x j - x i) * ψ x ^ 2 = w (x i - x j) * ψ x ^ 2 -/ rw [← ws, neg_sub]
  simp only [this, ← sum_mul, Finset.sum_range (n := 2)] at t
  --> t : (∑ i, ∑ i_1 < i, ∫ (x : Config 24), w (x i - x i_1) * ψ x ^ 2) * 2 = ∑ i, ∑ i_1, ∑ i with spin 12 i = ↑i, ∑ j with spin 12 j = ↑i_1 ∧ j ≠ i, …
  rw [div_le_iff₀ two_pos, t]
  --> ⊢ ∑ p ∈ range M, … ≤ ∑ i, ∑ i_1, ∑ i with spin 12 i = ↑i, ∑ j with spin 12 j = ↑i_1 ∧ j ≠ i, …
  refine le_trans (le_of_eq ?_) (sum_le_sum fun s _ => sum_le_sum fun t _ => k s t)
  --> ⊢ … = ∑ i, ∑ i_1, ∑ a ∈ range M ×ˢ range M, ∑ b ∈ range M ×ˢ range M, W a.1 a.2 b.1 b.2 * spinRdm₂ 12 ψ (↑i) (↑i_1) (φ a.1) (φ a.2) (φ b.1) (φ b.2)
  simp only [sum_product, sum_comm (s := (univ : Finset (Fin 2))) (t := range M), ← mul_sum]
  --> ⊢ … = ∑ x ∈ range M, ∑ x_1 ∈ range M, ∑ x_2 ∈ range M, ∑ x_3 ∈ range M, W x x_1 x_2 x_3 * ∑ i, ∑ i_1, spinRdm₂ 12 ψ (↑i) (↑i_1) (φ x) (φ x_1) (φ x_2) (φ x_3)
  refine sum_congr rfl fun p hp => sum_congr rfl fun q hq => sum_congr rfl fun r hr => sum_congr rfl fun s hs => ?_
  --> p : ℕ;  hp : p ∈ range M;  q : ℕ;  hq : q ∈ range M;  r : ℕ;  hr : r ∈ range M;  s : ℕ
  --> hs : s ∈ range M  ⊢ … = W p q r s * ∑ i, ∑ i_1, spinRdm₂ 12 ψ (↑i) (↑i_1) (φ p) (φ q) (φ r) (φ s)
  congr 1; refine sum_congr rfl fun a _ => sum_congr rfl fun b _ => ?_
  --> a : Fin 2;  x✝¹ : a ∈ univ;  b : Fin 2;  x✝ : b ∈ univ
  --> ⊢ S.Γ (so p a) (so q b) (so r a) (so s b) = spinRdm₂ 12 ψ (↑a) (↑b) (φ p) (φ q) (φ r) (φ s)
  rw [mem_range] at hp hq hr hs
  --> hp : p < M;  hq : q < M;  hr : r < M;  hs : s < M
  rw [S2 _ (so_lt hp _) _ (so_lt hq _) _ (so_lt hr _) _ (so_lt hs _)] <;> simp only [so_mod, so_div]
end My
end
end

-- Module Com
def Com.Facts : Prop :=
  ((0 : ℕ) < (Numerics.«fN»)) ∧
  True
section
noncomputable section
namespace My
open QM Numerics Finset Real

def NP (c : ℕ) : Space := !₂[nP c 0, nP c 1, nP c 2]
lemma NP_k (c : ℕ) (k : Fin 3) : NP c k = nP c k := by fin_cases k <;> rfl
lemma nuc_eq : nuclei = nucleiOf 6 nZ nP := by
  simp [nuclei, nucleiOf, List.range_succ, nZ, nP, nX]; /-> ⊢ -2.03 = (2970 - 5000) / 1000 ∧ 1.124 = (6124 - 5000) / 1000 ∧ (-1.579 = (3421 - 5000) / 1000 ∧ -3.126 = (1874 - 5000) / 1000) ∧ (1.579 = (6579 - 5000) / 1000 ∧ -3.126 = (1874 - 5000) / 1000) ∧ (-2.441 = (2559 - 5000) / 1000 ∧ 2.361 = (7361 - 5000) / 1000) ∧ 2.441 = (7441 - 5000) / 1000 ∧ 2.361 = (7361 - 5000) / 1000 -/ norm_num
lemma pot_eq (x : Config 24) : (molecule 24 12 nuclei).potential x = enn + ∑ i, (∑ c ∈ range 6, -nZ c / ‖x i - NP c‖) + ∑ i, ∑ j ∈ Iio i, 1/‖x i - x j‖ := by
  simp only [molecule, coulomb, nuc_eq, sum_nucleiOf, nuclearRepulsion_nucleiOf, enn, nd2, NP, sum_sub_distrib, neg_div, sum_neg_distrib]; /-> ⊢ ∑ x_1, ∑ j < x_1, 1 / ‖x x_1 - x j‖ - ∑ x_1, ∑ x_2 ∈ range 6, nZ x_2 / ‖x x_1 - !₂[nP x_2 0, nP x_2 1, nP x_2 2]‖ + ∑ a ∈ range 6, ∑ b ∈ range a, nZ a * nZ b / √(∑ k ∈ range 3, (nP a k - nP b k) ^ 2) = ∑ a ∈ range 6, ∑ b ∈ range a, nZ a * nZ b / √(∑ k ∈ range 3, (nP a k - nP b k) ^ 2) + -∑ x_1, ∑ x_2 ∈ range 6, nZ x_2 / ‖x x_1 - !₂[nP x_2 0, nP x_2 1, nP x_2 2]‖ + ∑ x_1, ∑ j < x_1, 1 / ‖x x_1 - x j‖ -/ ring
lemma nd2_eq (a b : ℕ) : ‖NP a - NP b‖^2 = nd2 a b := by
  simp only [EuclideanSpace.real_norm_sq_eq, PiLp.sub_apply, NP_k, nd2, Finset.sum_range]
class Base : Prop where
  i : Ints.Facts
  c : Com.Facts
lemma bas_ok [H : Base] (n : ℕ) : Bas (bas n) := ⟨Nat.succ_pos _, Nat.mod_lt _ H.c.1⟩
lemma sum_tri (n : ℕ) (f : ℕ → ℕ → ℝ) (h : ∀ a b, f a b = f b a) : ∑ a ∈ range n, ∑ b ∈ range n, f a b = ∑ a ∈ range n, (2 * ∑ b ∈ range a, f a b + f a a) := …  -- left out, as it's much like another proof
lemma sum_win {A : Type*} [AddCommMonoid A] (N lo n : ℕ) (f : ℕ → A) (hn : n ≤ N - lo) (h : ∀ a < N, ¬(lo ≤ a ∧ a < lo+n) → f a = 0) :
    ∑ a ∈ range N, f a = ∑ m ∈ range n, f (lo+m) := by
  have := sum_Ico_eq_sum_range f lo (lo+n)
  --> this : ∑ k ∈ Ico lo (lo + n), f k = ∑ k ∈ range (lo + n - lo), f (lo + k)
  rw [Nat.add_sub_cancel_left] at this
  --> this : ∑ k ∈ Ico lo (lo + n), f k = ∑ k ∈ range n, f (lo + k)
  rw [← this]; symm
  --> ⊢ ∑ k ∈ Ico lo (lo + n), f k = ∑ a ∈ range N, f a
  exact sum_subset (fun a ha => by simp at ha ⊢; omega) fun a ha hb => h a (mem_range.1 ha) (by rwa [mem_Ico] at hb)
lemma sl_ok {z a b : ℕ} (h : sl z a b % 8 < 4) : sl z a b / 8 < dn z (sl z a b % 8) ∧ da z (sl z a b % 8) (sl z a b / 8) = a ∧ db z (sl z a b % 8) (sl z a b / 8) = b := by
  unfold sl at *; split_ifs at * with c
  --> c : sl0 z a b % 8 < 4 ∧ sl0 z a b / 8 < dn z (sl0 z a b % 8) ∧ da z (sl0 z a b % 8) (sl0 z a b / 8) = a ∧ db z (sl0 z a b % 8) (sl0 z a b / 8) = b
  --> h : sl0 z a b % 8 < 4
  --> ⊢ sl0 z a b / 8 < dn z (sl0 z a b % 8) ∧ da z (sl0 z a b % 8) (sl0 z a b / 8) = a ∧ db z (sl0 z a b % 8) (sl0 z a b / 8) = b
  · exact c.2
  --> c : ¬(sl0 z a b % 8 < 4 ∧ sl0 z a b / 8 < dn z (sl0 z a b % 8) ∧ da z (sl0 z a b % 8) (sl0 z a b / 8) = a ∧ db z (sl0 z a b % 8) (sl0 z a b / 8) = b)
  --> h : 7 % 8 < 4  ⊢ 7 / 8 < dn z (7 % 8) ∧ da z (7 % 8) (7 / 8) = a ∧ db z (7 % 8) (7 / 8) = b
  · omega
def cellM (y z : ℕ) (f : ℕ → ℕ → ℕ → ℕ → ℝ) (h u v : ℕ) : ℝ := f (da y h u) (db y h u) (da z h v) (db z h v)
def pick (F : ℕ → ℕ → ℕ → ℝ) (u v : ℕ) (d : ℝ) : ℝ :=
  if u%8 = v%8 then (if u%8 = 0 then F 0 (u/8) (v/8) else if u%8 = 1 then F 1 (u/8) (v/8) else if u%8 = 2 then F 2 (u/8) (v/8) else if u%8 = 3 then F 3 (u/8) (v/8) else d) else d
lemma memo_eq (y z : ℕ) (f : ℕ → ℕ → ℕ → ℕ → ℝ) (a b c d : ℕ) : pick (cellM y z f) (sl y a b) (sl z c d) (f a b c d) = f a b c d := by
  have k (h) (e : sl y a b % 8 = sl z c d % 8) (e' : sl y a b % 8 = h) (l : h < 4) : cellM y z f h (sl y a b/8) (sl z c d/8) = f a b c d := by
    have A := @sl_ok y a b (by omega); have B := @sl_ok z c d (by omega)
    --> A : sl y a b / 8 < dn y (sl y a b % 8) ∧ da y (sl y a b % 8) (sl y a b / 8) = a ∧ db y (sl y a b % 8) (sl y a b / 8) = b
    --> B : sl z c d / 8 < dn z (sl z c d % 8) ∧ da z (sl z c d % 8) (sl z c d / 8) = c ∧ db z (sl z c d % 8) (sl z c d / 8) = d
    rw [← e] at B; rw [e'] at A B; /-> A : sl y a b / 8 < dn y h ∧ da y h (sl y a b / 8) = a ∧ db y h (sl y a b / 8) = b;  B : sl z c d / 8 < dn z h ∧ da z h (sl z c d / 8) = c ∧ db z h (sl z c d / 8) = d -/ rw [cellM, A.2.1, A.2.2, B.2.1, B.2.2]
  unfold pick; /-> ⊢ (if sl y a b % 8 = sl z c d % 8 then if sl y a b % 8 = 0 then cellM y z f 0 (sl y a b / 8) (sl z c d / 8) else if sl y a b % 8 = 1 then cellM y z f 1 (sl y a b / 8) (sl z c d / 8) else if sl y a b % 8 = 2 then cellM y z f 2 (sl y a b / 8) (sl z c d / 8) else if sl y a b % 8 = 3 then cellM y z f 3 (sl y a b / 8) (sl z c d / 8) else f a b c d else f a b c d) = f a b c d -/ split_ifs <;> first | rfl | exact k _ ‹_› ‹_› (by omega)
lemma memo_sym (z : ℕ) (f : ℕ → ℕ → ℕ → ℕ → ℝ) (s : ∀ a b c d, f a b c d = f c d a b) (a b c d : ℕ) :
    pick (fun h u v => cellM z z f h (tr1 (tri u v)) (tr2 (tri u v))) (sl z a b) (sl z c d) (f a b c d) = f a b c d := by
  simp only [fun h => tr_symm (cellM z z f h) fun _ _ => s ..]; /-> ⊢ pick (fun h u v => cellM z z f h u v) (sl z a b) (sl z c d) (f a b c d) = f a b c d -/ exact memo_eq ..
lemma mm_symm (f : ℕ → ℕ → ℝ) (h : ∀ a b, f a b = f b a) (a b : ℕ) : f (max a b) (min a b) = f a b := by
  rcases le_total a b with k|k <;> simp [k, h b a]
def sg (s : ℕ) : ℝ := if s = 0 then 1 else -1
lemma sg_c (s : ℕ) : sg s = 1 ∨ sg s = -1 := by unfold sg; split_ifs <;> simp
lemma pm_eq (s : ℕ) (x y : ℝ) : pm s x y = x + sg s * y := by unfold pm sg; split_ifs <;> ring

def Comp (z n : ℕ) (ir : ℕ → ℕ) : Prop := (∀ a < n, ∀ b < a+1, sl z a b % 8 = xo (ir a) (ir b)) ∧
  ∀ g < 4, ∀ m < dn z g, db z g m ≤ da z g m ∧ da z g m < n ∧ sl z (da z g m) (db z g m) = 8*m+g
lemma xo_lt (a b : ℕ) : xo a b < 4 := by unfold xo; omega
lemma xo_comm (a b : ℕ) : xo a b = xo b a := by unfold xo; omega
lemma Comp.ir {z n : ℕ} {ir : ℕ → ℕ} (C : Comp z n ir) {g m : ℕ} (hg : g < 4) (hm : m < dn z g) : xo (ir (da z g m)) (ir (db z g m)) = g := by
  obtain ⟨a,b,c⟩ := C.2 g hg m hm
  --> a : db z g m ≤ da z g m;  b : da z g m < n;  c : sl z (da z g m) (db z g m) = 8 * m + g
  rw [← C.1 _ b _ (by omega)]; /-> ⊢ sl z (da z g m) (db z g m) % 8 = g -/ omega
lemma Comp.sum {A : Type*} [AddCommGroup A] [Module ℝ A] {z n : ℕ} {ir : ℕ → ℕ} (C : Comp z n ir) {g : ℕ} (hg : g < 4) (F : ℕ → ℕ → A)
    (h : ∀ a b, xo (ir a) (ir b) ≠ g → F a b = 0) :
    ∑ a ∈ range n, ∑ b ∈ range n, F a b = ∑ m ∈ range (dn z g), wt z g m • (F (da z g m) (db z g m) + F (db z g m) (da z g m)) := by
  have k (n : ℕ) : ∑ a ∈ range n, ∑ b ∈ range n, F a b = ∑ a ∈ range n, ∑ b ∈ range (a+1), (if a = b then 1/2 else 1 : ℝ) • (F a b + F b a) := by
    induction n with
    --> C : Comp z n ir  ⊢ ∑ a ∈ range 0, ∑ b ∈ range 0, F a b = ∑ a ∈ range 0, …
    | zero => simp
    | succ n ih =>
      --> ih : ∑ a ∈ range n, ∑ b ∈ range n, F a b = ∑ a ∈ range n, ∑ b ∈ range (a + 1), (if a = b then 1 / 2 else 1) • (F a b + F b a)
      --> ⊢ ∑ a ∈ range (n + 1), ∑ b ∈ range (n + 1), F a b = ∑ a ∈ range (n + 1), …
      rw [sum_range_succ _ n, sum_range_succ (fun a => ∑ b ∈ range (a+1), _), ← ih]
      --> ⊢ ∑ x ∈ range n, ∑ b ∈ range (n + 1), F x b + ∑ b ∈ range (n + 1), F n b = ∑ a ∈ range n, ∑ b ∈ range n, F a b + ∑ b ∈ range (n + 1), (if n = b then 1 / 2 else 1) • (F n b + F b n)
      simp only [sum_range_succ, sum_add_distrib, if_true]
      --> ⊢ ∑ x ∈ range n, ∑ b ∈ range n, F x b + ∑ x ∈ range n, F x n + (∑ b ∈ range n, F n b + F n n) = ∑ x ∈ range n, ∑ b ∈ range n, F x b + (∑ b ∈ range n, … + (1 / 2) • (F n n + F n n))
      rw [sum_congr (f := fun b => (if n = b then 1/2 else 1 : ℝ) • (F n b + F b n)) rfl fun b hb => by rw [if_neg (mem_range.1 hb).ne', one_smul], sum_add_distrib]; /-> ⊢ … = ∑ x ∈ range n, ∑ b ∈ range n, F x b + (∑ x ∈ range n, F n x + ∑ x ∈ range n, F x n + (1 / 2) • (F n n + F n n)) -/ module
  rw [k, sum_sigma', ← sum_filter_of_ne (p := fun x => xo (ir x.1) (ir x.2) = g) (fun x _ hx => by
    --> x : (_ : ℕ) × ℕ;  x✝ : x ∈ (range n).sigma fun a => range (a + 1)
    --> hx : (if x.fst = x.snd then 1 / 2 else 1) • (F x.fst x.snd + F x.snd x.fst) ≠ 0
    --> ⊢ xo (ir x.fst) (ir x.snd) = g
    by_contra c; apply hx; rw [h _ _ c, h _ _ (by rwa [xo_comm])]; /-> c : ¬xo (ir x.fst) (ir x.snd) = g  ⊢ (if x.fst = x.snd then 1 / 2 else 1) • (0 + 0) = 0 -/ simp)]
  --> ⊢ ∑ x ∈ (range n).sigma fun a => range (a + 1) with xo (ir x.fst) (ir x.snd) = g, (if x.fst = x.snd then 1 / 2 else 1) • (F x.fst x.snd + F x.snd x.fst) = …
  symm
  --> ⊢ … = ∑ x ∈ (range n).sigma fun a => range (a + 1) with xo (ir x.fst) (ir x.snd) = g, (if x.fst = x.snd then 1 / 2 else 1) • (F x.fst x.snd + F x.snd x.fst)
  refine sum_nbij' (fun m => ⟨da z g m, db z g m⟩) (fun x => sl z x.1 x.2 / 8) ?_ ?_ ?_ ?_ ?_ <;> simp only [mem_filter, mem_sigma, mem_range]
  --> ⊢ ∀ a < dn z g, (da z g a < n ∧ db z g a < da z g a + 1) ∧ xo (ir (da z g a)) (ir (db z g a)) = g
  · intro m hm; have := C.2 g hg m hm; /-> m : ℕ;  hm : m < dn z g;  this : db z g m ≤ da z g m ∧ da z g m < n ∧ sl z (da z g m) (db z g m) = 8 * m + g  ⊢ (da z g m < n ∧ db z g m < da z g m + 1) ∧ xo (ir (da z g m)) (ir (db z g m)) = g -/ exact ⟨by omega, C.ir hg hm⟩
  --> ⊢ ∀ (a : (_ : ℕ) × ℕ), (a.fst < n ∧ a.snd < a.fst + 1) ∧ xo (ir a.fst) (ir a.snd) = g → sl z a.fst a.snd / 8 < dn z g
  · rintro x ⟨⟨a,b⟩,c⟩; rw [← C.1 _ a _ b] at c; subst c; /-> x : (_ : ℕ) × ℕ;  a : x.fst < n;  b : x.snd < x.fst + 1;  hg : sl z x.fst x.snd % 8 < 4;  h : ∀ (a b : ℕ), xo (ir a) (ir b) ≠ sl z x.fst x.snd % 8 → F a b = 0  ⊢ sl z x.fst x.snd / 8 < dn z (sl z x.fst x.snd % 8) -/ exact (sl_ok hg).1
  --> ⊢ ∀ a < dn z g, sl z (da z g a) (db z g a) / 8 = a
  · intro m hm; have := C.2 g hg m hm; /-> m : ℕ;  hm : m < dn z g;  this : db z g m ≤ da z g m ∧ da z g m < n ∧ sl z (da z g m) (db z g m) = 8 * m + g  ⊢ sl z (da z g m) (db z g m) / 8 = m -/ omega
  --> ⊢ ∀ (a : (_ : ℕ) × ℕ), (a.fst < n ∧ a.snd < a.fst + 1) ∧ xo (ir a.fst) (ir a.snd) = g → ⟨da z g (sl z a.fst a.snd / 8), db z g (sl z a.fst a.snd / 8)⟩ = a
  · rintro x ⟨⟨a,b⟩,c⟩; rw [← C.1 _ a _ b] at c; subst c; /-> x : (_ : ℕ) × ℕ;  a : x.fst < n;  b : x.snd < x.fst + 1;  hg : sl z x.fst x.snd % 8 < 4;  h : ∀ (a b : ℕ), xo (ir a) (ir b) ≠ sl z x.fst x.snd % 8 → F a b = 0  ⊢ ⟨da z (sl z x.fst x.snd % 8) (sl z x.fst x.snd / 8), db z (sl z x.fst x.snd % 8) (sl z x.fst x.snd / 8)⟩ = x -/ rw [(sl_ok hg).2.1, (sl_ok hg).2.2]
  --> ⊢ ∀ a < dn z g, wt z g a • (F (da z g a) (db z g a) + F (db z g a) (da z g a)) = (if da z g a = db z g a then 1 / 2 else 1) • (F (da z g a) (db z g a) + F (db z g a) (da z g a))
  · intro m _; /-> m : ℕ;  a✝ : m < dn z g  ⊢ wt z g m • (F (da z g m) (db z g m) + F (db z g m) (da z g m)) = (if da z g m = db z g m then 1 / 2 else 1) • (F (da z g m) (db z g m) + F (db z g m) (da z g m)) -/ rfl

abbrev V := (ℕ × ℕ) →₀ ℝ
def ev (a b : ℕ) : V := Finsupp.single (a,b) 1
def lin {A : Type*} [AddCommGroup A] [Module ℝ A] (X : ℕ → ℕ → A) : V →ₗ[ℝ] A := Finsupp.linearCombination ℝ fun x => X x.1 x.2
lemma lin_ev {A : Type*} [AddCommGroup A] [Module ℝ A] (X : ℕ → ℕ → A) (a b : ℕ) : lin X (ev a b) = X a b := by simp [lin, ev]
def BK (G : ℕ → ℕ → ℕ → ℕ → ℝ) : V →ₗ[ℝ] V →ₗ[ℝ] ℝ := lin fun a b => lin fun c d => G a c b d
lemma BK_ev (G : ℕ → ℕ → ℕ → ℕ → ℝ) (a b c d : ℕ) : BK G (ev a b) (ev c d) = G a c b d := by simp only [BK, lin_ev]
lemma ext2 {A B : V →ₗ[ℝ] V →ₗ[ℝ] ℝ} (h : ∀ a b c d, A (ev a b) (ev c d) = B (ev a b) (ev c d)) (v w : V) : A v w = B v w := by
  have : A = B := by ext x y; /-> x y : ℕ × ℕ  ⊢ ((A ∘ₗ Finsupp.lsingle x) 1 ∘ₗ Finsupp.lsingle y) 1 = ((B ∘ₗ Finsupp.lsingle x) 1 ∘ₗ Finsupp.lsingle y) 1 -/ exact h x.1 x.2 y.1 y.2
  rw [this]
def EV (z g s m : ℕ) : V := ev (da z g m) (db z g m) + sg s • ev (db z g m) (da z g m)
def dense (n : ℕ) (f : ℕ → ℕ → ℝ) : V := ∑ a ∈ range n, ∑ b ∈ range n, f a b • ev a b
lemma Comp.dense {z n : ℕ} {ir : ℕ → ℕ} (C : Comp z n ir) {g : ℕ} (hg : g < 4) (s : ℕ) (f : ℕ → ℕ → ℝ)
    (h : ∀ a b, xo (ir a) (ir b) ≠ g → f a b = 0) (y : ∀ a b, f b a = sg s * f a b) :
    dense n f = ∑ m ∈ range (dn z g), (wt z g m * f (da z g m) (db z g m)) • EV z g s m := by
  rw [My.dense, C.sum hg _ fun a b c => by rw [h a b c, zero_smul]]
  --> ⊢ ∑ m ∈ range (dn z g), wt z g m • (f (da z g m) (db z g m) • ev (da z g m) (db z g m) + f (db z g m) (da z g m) • ev (db z g m) (da z g m)) = …
  exact sum_congr rfl fun m _ => by rw [EV, y (da z g m) (db z g m)]; /-> m : ℕ;  x✝ : m ∈ range (dn z g)  ⊢ wt z g m • (… + (sg s * f (da z g m) (db z g m)) • ev (db z g m) (da z g m)) = … • (ev (da z g m) (db z g m) + sg s • ev (db z g m) (da z g m)) -/ module

def gsum (n : ℕ) (c a : ℕ → ℝ) (x : Space) : ℝ := ∑ k ∈ range n, c k * exp (-a k * ‖x‖^2)
lemma te_g {a : ℝ} (h : 0 ≤ a) : Tempered fun x : Space => exp (-a*‖x‖^2) := Tempered.id.gaussian h
lemma te_gsum (n : ℕ) (c : ℕ → ℝ) {a : ℕ → ℝ} (h : ∀ k, 0 ≤ a k) : Tempered (gsum n c a) :=
  Tempered.sum _ fun k _ => (Tempered.const _).mul (te_g (h k))
lemma rep_l (m a b c d) : rep m a b c d = rep m b a c d := by simp only [rep, mul_comm (a _)]
lemma rep_r (m a b c d) : rep m a b c d = rep m a b d c := by simp only [rep, mul_comm (c _)]
lemma rep_int {m a b c d : Space → ℝ} (hm : Weight m) (ha : Trial a) (hb : Trial b) (hc : Trial c) (hd : Trial d) :
    Integrable (fun p : Space × Space => a p.1 * b p.1 * (c p.2 * d p.2) * m (p.1-p.2)) (volume.prod volume) :=
  (HermiteGaussian.integrable_pair hm (ha.rapid.mul_slow hb.slow) (hc.rapid.mul_slow hd.slow)).congr (.of_forall fun p => by ring)
lemma rep_s {m a b c d : Space → ℝ} (hm : Weight m) (s : ∀ x y, m (x-y) = m (y-x)) (ha : Trial a) (hb : Trial b) (hc : Trial c) (hd : Trial d) : rep m a b c d = rep m c d a b := by
  rw [rep, integral_integral_swap (rep_int hm ha hb hc hd), rep]; congr 1; ext x; congr 1; ext y; rw [s]; ring
lemma int_sum2 (n : ℕ) (c : ℕ → ℝ) (F : ℕ → Space → Space → ℝ) (h : ∀ k, Integrable (fun p : Space × Space => F k p.1 p.2) (volume.prod volume)) :
    ∑ k ∈ range n, c k * ∫ x, ∫ y, F k x y = ∫ x, ∫ y, ∑ k ∈ range n, c k * F k x y := by
  rw [← integral_prod _ (integrable_finsetSum (range n) fun k _ => (h k).const_mul (c k)), integral_finsetSum _ fun k _ => (h k).const_mul (c k)]
  --> ⊢ … = ∑ i ∈ range n, ∫ (a : Space × Space), c i * F i a.1 a.2 ∂volume.prod volume
  exact sum_congr rfl fun k _ => by rw [integral_const_mul, integral_prod _ (h k)]
lemma rep_sum {m a b c : Space → ℝ} {d : ℕ → Space → ℝ} (hm : Weight m) (ha : Trial a) (hb : Trial b) (hc : Trial c) (hd : ∀ k, Trial (d k)) (n : ℕ) (w : ℕ → ℝ) :
    rep m a b c (fun x => ∑ k ∈ range n, w k * d k x) = ∑ k ∈ range n, w k * rep m a b c (d k) := by
  simp only [rep]; rw [int_sum2 _ _ _ fun k => rep_int hm ha hb hc (hd k)]
  --> ⊢ ∫ (x : Space) (y : Space), a x * b x * (c y * ∑ k ∈ range n, w k * d k y) * m (x - y) = ∫ (x : Space) (y : Space), ∑ k ∈ range n, w k * (a x * b x * (c y * d k y) * m (x - y))
  congr 1; ext x; congr 1; ext y; simp only [mul_sum, sum_mul]; /-> x y : Space  ⊢ ∑ i ∈ range n, a x * b x * (c y * (w i * d i y)) * m (x - y) = … -/ exact sum_congr rfl fun _ _ => by ring
lemma rep_gsum {a b c d : Space → ℝ} (ha : Trial a) (hb : Trial b) (hc : Trial c) (hd : Trial d) (n : ℕ) (w : ℕ → ℝ) {e : ℕ → ℝ} (h : ∀ k, 0 ≤ e k) :
    rep (gsum n w e) a b c d = ∑ k ∈ range n, w k * ∫ x, ∫ y, a x * b x * (c y * d y) * exp (-e k*‖x-y‖^2) := by
  rw [rep, int_sum2 _ _ _ fun k => rep_int (te_g (h k)).weight ha hb hc hd]
  --> ⊢ ∫ (x : Space) (y : Space), a x * b x * (c y * d y) * gsum n w e (x - y) = ∫ (x : Space) (y : Space), ∑ k ∈ range n, w k * (a x * b x * (c y * d y) * rexp (-e k * ‖x - y‖ ^ 2))
  congr 1; ext x; congr 1; ext y; simp only [gsum, mul_sum]; /-> x y : Space  ⊢ ∑ i ∈ range n, a x * b x * (c y * d y) * (w i * rexp (-e i * ‖x - y‖ ^ 2)) = … -/ exact sum_congr rfl fun _ _ => by ring
lemma Jtab [H : Base] (L : ℕ → ℕ) {w : ℝ} (hw : 0 ≤ w) (a b c d : ℕ) :
    fJ (bas (L (tr1 (tr1 (tri (tri a b) (tri c d)))))) (bas (L (tr2 (tr1 (tri (tri a b) (tri c d)))))) (bas (L (tr1 (tr2 (tri (tri a b) (tri c d)))))) (bas (L (tr2 (tr2 (tri (tri a b) (tri c d)))))) w
      = J1 w (bas (L a)) (bas (L b)) (bas (L c)) (bas (L d)) := by
  rw [fJ_eq H.i (bas_ok _) (bas_ok _) (bas_ok _) (bas_ok _) hw,
    tr_symm (fun e f => J1 w (bas (L (tr1 e))) (bas (L (tr2 e))) (bas (L (tr1 f))) (bas (L (tr2 f)))) fun _ _ => J1_s hw ((bas_ok _).good H.i) ((bas_ok _).good H.i) _ _,
    tr_symm (fun e f => J1 w (bas (L e)) (bas (L f)) _ _) fun _ _ => J1_l .., tr_symm (fun e f => J1 w _ _ (bas (L e)) (bas (L f))) fun _ _ => J1_r ..]
lemma F3_zero [H : Base] (x : Space) : F3 (fun _ => 0) x = 1 := by simp [F3, F1_zero H.i]
lemma F3_op (v : ℕ → ℕ) (a : ℝ) (c : ℕ) (h : ∀ k < 3, fn (v k) = 1 ∧ fc (v k) 0 = 1 ∧ xl (ft (v k) 0) = 0 ∧ xa0 (ft (v k) 0) = a ∧ xi (ft (v k) 0) = nX c k) (x : Space) :
    F3 v x = exp (-|a| * ‖x - NP c‖^2) := by
  rw [HermiteGaussian.exp_norm_sq]; refine prod_congr rfl fun k _ => ?_
  --> k : Fin 3;  x✝ : k ∈ univ  ⊢ F1 (v ↑k) (x.ofLp k) = rexp (-|a| * (x - NP c).ofLp k ^ 2)
  obtain ⟨a,b,c,d,e⟩ := h k k.2
  --> h : ∀ k < 3, fn (v k) = 1 ∧ fc (v k) 0 = 1 ∧ xl (ft (v k) 0) = 0 ∧ xa0 (ft (v k) 0) = a✝ ∧ xi (ft (v k) 0) = nX c✝ k
  --> a : fn (v ↑k) = 1;  b : fc (v ↑k) 0 = 1;  c : xl (ft (v ↑k) 0) = 0;  d : xa0 (ft (v ↑k) 0) = a✝
  --> e : xi (ft (v ↑k) 0) = nX c✝ ↑k  ⊢ F1 (v ↑k) (x.ofLp k) = rexp (-|a✝| * (x - NP c✝).ofLp k ^ 2)
  simp [F1, At, Gaussian.line, xa, xA, a, b, c, d, e, NP_k, nP]
end My
end
end

-- Module Comb
section
noncomputable section
namespace My
open QM Numerics Finset Real
lemma sl_at {z a b g : ℕ} (h : sl z a b % 8 = g) (hg : g < 4) : da z g (sl z a b/8) = a ∧ db z g (sl z a b/8) = b := by
  subst h; /-> hg : sl z a b % 8 < 4  ⊢ da z (sl z a b % 8) (sl z a b / 8) = a ∧ db z (sl z a b % 8) (sl z a b / 8) = b -/ exact (sl_ok hg).2
lemma xo_iff (a b c d : ℕ) : xo a b = xo c d ↔ (a+b+c+d)%2 = 0 ∧ (a/2+b/2+c/2+d/2)%2 = 0 := by
  unfold xo; generalize a/2 = x; generalize b/2 = y; generalize c/2 = z; generalize d/2 = w; omega
lemma xo_sw {a b c d : ℕ} (h : xo a b = xo c d) : xo a c = xo b d := by
  rw [xo_iff] at *; rwa [add_right_comm a, add_right_comm (a/2)]
def InS (a b : ℕ) : Prop := a = 0 ∨ b = 0 ∨ a+b ≤ 2
lemma InS.symm {a b : ℕ} (h : InS a b) : InS b a := by unfold InS at *; /-> h : a = 0 ∨ b = 0 ∨ a + b ≤ 2  ⊢ b = 0 ∨ a = 0 ∨ b + a ≤ 2 -/ omega
lemma tri_comm (a b : ℕ) : tri a b = tri b a := by
  rcases lt_trichotomy a b with h|rfl|h <;> first | rfl | simp [tri, h.le, h.not_ge]
lemma BK_EV {G : ℕ → ℕ → ℕ → ℕ → ℝ} (h : ∀ a b c d, G a b c d = G c d a b) (z g s P Q : ℕ) :
    BK G (EV z g s P) (EV z g s Q) = 2 * pm s (G (da z g P) (da z g Q) (db z g P) (db z g Q)) (G (da z g P) (db z g Q) (db z g P) (da z g Q)) := by
  simp only [EV, map_add, map_smul, LinearMap.add_apply, LinearMap.smul_apply, BK_ev, smul_eq_mul, pm_eq, h (db z g P) _ (da z g P)]
  --> ⊢ G (da z g P) (da z g Q) (db z g P) (db z g Q) + sg s * G (da z g P) (db z g Q) (db z g P) (da z g Q) + sg s * (G (da z g P) (db z g Q) (db z g P) (da z g Q) + sg s * G (da z g P) (da z g Q) (db z g P) (db z g Q)) = 2 * (G (da z g P) (da z g Q) (db z g P) (db z g Q) + sg s * G (da z g P) (db z g Q) (db z g P) (da z g Q))
  rcases sg_c s with e|e <;> rw [e] <;> ring
lemma BK_comm (m : Space → ℝ) (φ : ℕ → Space → ℝ) (v w : V) : BK (fun a b c d => rep m (φ a) (φ b) (φ c) (φ d)) v w = BK (fun a b c d => rep m (φ a) (φ b) (φ c) (φ d)) w v :=
  ext2 (B := (BK fun a b c d => rep m (φ a) (φ b) (φ c) (φ d)).flip) (fun a b c d => by rw [LinearMap.flip_apply, BK_ev, BK_ev, rep_l, rep_r]) v w
lemma B_sum (B : V →ₗ[ℝ] V →ₗ[ℝ] ℝ) (n : ℕ) (x y : ℕ → ℝ) (e : ℕ → V) : B (∑ i ∈ range n, x i • e i) (∑ i ∈ range n, y i • e i) = ∑ i ∈ range n, ∑ j ∈ range n, x i * B (e i) (e j) * y j := …  -- left out, as it's much like another proof
lemma B_tri (B : V →ₗ[ℝ] V →ₗ[ℝ] ℝ) (c : ∀ v w, B v w = B w v) (n : ℕ) (x y : ℕ → ℝ) (e : ℕ → V) (R : ℕ → ℕ → ℝ) (h : ∀ P < n, ∀ Q < n, R P Q = B (e P) (e Q)/2) :
    ∑ P ∈ range n, (x P * (2 * ∑ Q ∈ range P, R P Q * y Q + R P P * y P) + y P * (2 * ∑ Q ∈ range P, R P Q * x Q + R P P * x P)) = B (∑ i ∈ range n, x i • e i) (∑ i ∈ range n, y i • e i) := by
  induction n with
  --> h : ∀ P < 0, ∀ Q < 0, R P Q = (B (e P)) (e Q) / 2
  --> ⊢ ∑ P ∈ range 0, … = (B (∑ i ∈ range 0, x i • e i)) (∑ i ∈ range 0, y i • e i)
  | zero => simp
  | succ n ih =>
    --> ih : (∀ P < n, ∀ Q < n, R P Q = (B (e P)) (e Q) / 2) → ∑ P ∈ range n, (x P * (2 * ∑ Q ∈ range P, R P Q * y Q + R P P * y P) + y P * (2 * ∑ Q ∈ range P, R P Q * x Q + R P P * x P)) = (B (∑ i ∈ range n, x i • e i)) (∑ i ∈ range n, y i • e i)
    --> h : ∀ P < n + 1, ∀ Q < n + 1, R P Q = (B (e P)) (e Q) / 2
    --> ⊢ ∑ P ∈ range (n + 1), … = (B (∑ i ∈ range (n + 1), x i • e i)) (∑ i ∈ range (n + 1), y i • e i)
    have k (x : ℕ → ℝ) : 2 * ∑ Q ∈ range n, R n Q * x Q = B (e n) (∑ i ∈ range n, x i • e i) := by
      rw [mul_sum, map_sum]; /-> ⊢ ∑ i ∈ range n, 2 * (R n i * x i) = ∑ x_1 ∈ range n, (B (e n)) (x x_1 • e x_1) -/ exact sum_congr rfl fun Q hQ => by rw [h n (by omega) Q (by simp at hQ; omega)]; simp; /-> Q : ℕ;  hQ : Q ∈ range n  ⊢ 2 * ((B (e n)) (e Q) / 2 * x Q) = x Q * (B (e n)) (e Q) -/ ring
    simp only [sum_range_succ, k, ih fun P _ Q _ => h P (by omega) Q (by omega), h n (by omega) n (by omega), map_add, map_smul, LinearMap.add_apply, LinearMap.smul_apply, smul_eq_mul, c (∑ _ ∈ _, _) (e n)]; /-> ⊢ (B (∑ i ∈ range n, x i • e i)) (∑ i ∈ range n, y i • e i) + (x n * ((B (e n)) (∑ i ∈ range n, y i • e i) + (B (e n)) (e n) / 2 * y n) + y n * ((B (e n)) (∑ i ∈ range n, x i • e i) + (B (e n)) (e n) / 2 * x n)) = (B (∑ i ∈ range n, x i • e i)) (∑ i ∈ range n, y i • e i) + x n * (B (e n)) (∑ i ∈ range n, y i • e i) + y n * ((B (e n)) (∑ i ∈ range n, x i • e i) + x n * (B (e n)) (e n)) -/ ring
lemma ov_eq [H : Base] (u v : ℕ → ℕ) (h : ∀ k < 3, Good (u k)) : ∫ x, F3 u x * F3 v x = fI (u 0) (v 0) 0 0 * fI (u 1) (v 1) 0 0 * fI (u 2) (v 2) 0 0 := by
  simpa only [F3_zero, mul_one] using int4 h v (fun _ => 0) (fun _ => 0)
end My
end
end

-- Module TwoU
def TwoU.Facts : Prop :=
  ((∀ «a» : ℕ, «a» < (Numerics.«UNp») → (∀ «b» : ℕ, «b» < («a» + (1 : ℕ)) → (((Numerics.«sl» (5 : ℕ) «a» «b») % (8 : ℕ)) = (Numerics.«xo» (Numerics.«Upir» «a») (Numerics.«Upir» «b»))))) ∧ (∀ «g» : ℕ, «g» < (4 : ℕ) → (∀ «m» : ℕ, «m» < (Numerics.«dn» (5 : ℕ) «g») → … (the rest restates the numerics in Lean)
section
noncomputable section
namespace My
open QM Numerics Finset Real
lemma UET_u {g : ℕ} (h : g < 4) (e : ℕ) : UET g e = UETf g e := by
  interval_cases g <;> simp only [UET, UETf, UET0, UET1, UET2, UET3, Nat.reduceEqDiff, OfNat.ofNat_ne_zero, OfNat.ofNat_ne_one, one_ne_zero, ↓reduceIte]
lemma UA_u {g : ℕ} (h : g < 4) (u q b : ℕ) : UA g u q b = UAf g u q b := by
  interval_cases g <;> simp only [UA, UAf, UA0, UA1, UA2, UA3, UET, Nat.reduceEqDiff, OfNat.ofNat_ne_zero, OfNat.ofNat_ne_one, one_ne_zero, ↓reduceIte]
lemma UTA_u {g : ℕ} (h : g < 4) (u v : ℕ) : UTA g u v = UTAf g u v := by
  interval_cases g <;> simp only [UTA, UTAf, UTA0, UTA1, UTA2, UTA3, Nat.reduceEqDiff, OfNat.ofNat_ne_zero, OfNat.ofNat_ne_one, one_ne_zero, ↓reduceIte]
lemma UB_u {g : ℕ} (h : g < 4) (v p b : ℕ) : UB g v p b = UBf g v p b := by
  interval_cases g <;> simp only [UB, UBf, UB0, UB1, UB2, UB3, UTA, Nat.reduceEqDiff, OfNat.ofNat_ne_zero, OfNat.ofNat_ne_one, one_ne_zero, ↓reduceIte]
lemma UTB_u {g : ℕ} (h : g < 4) (w x : ℕ) : UTB g w x = UTBf g w x := by
  interval_cases g <;> simp only [UTB, UTBf, UTB0, UTB1, UTB2, UTB3, Nat.reduceEqDiff, OfNat.ofNat_ne_zero, OfNat.ofNat_ne_one, one_ne_zero, ↓reduceIte]
lemma UD_u {g : ℕ} (h : g < 4) (x p b : ℕ) : UD g x p b = UDf g x p b := by
  interval_cases g <;> simp only [UD, UDf, UD0, UD1, UD2, UD3, UTB, Nat.reduceEqDiff, OfNat.ofNat_ne_zero, OfNat.ofNat_ne_one, one_ne_zero, ↓reduceIte]
lemma UTD_u {g : ℕ} (h : g < 4) (x v : ℕ) : UTD g x v = UTDf g x v := by
  interval_cases g <;> simp only [UTD, UTDf, UTD0, UTD1, UTD2, UTD3, Nat.reduceEqDiff, OfNat.ofNat_ne_zero, OfNat.ofNat_ne_one, one_ne_zero, ↓reduceIte]
lemma UHD_u {g : ℕ} (h : g < 4) (x d b : ℕ) : UHD g x d b = UHDf g x d b := by
  interval_cases g <;> simp only [UHD, UHDf, UHD0, UHD1, UHD2, UHD3, UTD, Nat.reduceEqDiff, OfNat.ofNat_ne_zero, OfNat.ofNat_ne_one, one_ne_zero, ↓reduceIte]
lemma UF_u {g : ℕ} (h : g < 4) (x p b : ℕ) : UF g x p b = UFf g x p b := by
  interval_cases g <;> simp only [UF, UFf, UF0, UF1, UF2, UF3, UTB, Nat.reduceEqDiff, OfNat.ofNat_ne_zero, OfNat.ofNat_ne_one, one_ne_zero, ↓reduceIte]
lemma UTF_u {g : ℕ} (h : g < 4) (x v : ℕ) : UTF g x v = UTFf g x v := by
  interval_cases g <;> simp only [UTF, UTFf, UTF0, UTF1, UTF2, UTF3, Nat.reduceEqDiff, OfNat.ofNat_ne_zero, OfNat.ofNat_ne_one, one_ne_zero, ↓reduceIte]
lemma UHF_u {g : ℕ} (h : g < 4) (x d b : ℕ) : UHF g x d b = UHFf g x d b := by
  interval_cases g <;> simp only [UHF, UHFf, UHF0, UHF1, UHF2, UHF3, UTF, Nat.reduceEqDiff, OfNat.ofNat_ne_zero, OfNat.ofNat_ne_one, one_ne_zero, ↓reduceIte]
lemma UZA_u {g : ℕ} (h : g < 4) (s o a b : ℕ) : UZA g s o a b = UZAf g s o a b := by
  interval_cases g <;> simp only [UZA, UZAf, UZA0, UZA1, UZA2, UZA3, Nat.reduceEqDiff, OfNat.ofNat_ne_zero, OfNat.ofNat_ne_one, one_ne_zero, ↓reduceIte]
lemma UZB_u {g : ℕ} (h : g < 4) (s o q a : ℕ) : UZB g s o q a = UZBf g s o q a := by
  interval_cases g <;> simp only [UZB, UZBf, UZB0, UZB1, UZB2, UZB3, UZA, Nat.reduceEqDiff, OfNat.ofNat_ne_zero, OfNat.ofNat_ne_one, one_ne_zero, ↓reduceIte]
lemma Uz_u {g : ℕ} (h : g < 4) (s o P : ℕ) : Uz g s o P = Uzf g s o P := by
  interval_cases g <;> simp only [Uz, Uzf, Uz0, Uz1, Uz2, Uz3, UZB, Nat.reduceEqDiff, OfNat.ofNat_ne_zero, OfNat.ofNat_ne_one, one_ne_zero, ↓reduceIte]
def UP (p : ℕ) := F3 (Upv p)
def Um := gsum Unk Umc fun k => |Uma k|
def Uφ (a : ℕ) (x : Space) : ℝ := ∑ p ∈ range UNp, UC a p * UP p x
def UG (a c b d : ℕ) : ℝ := rep Um (Uφ a) (Uφ c) (Uφ b) (Uφ d)
def UG0 (a c b d : ℕ) : ℝ := rep Um (UP a) (UP c) (UP b) (UP d)
lemma Um_w : Weight Um := (te_gsum _ _ fun _ => abs_nonneg _).weight
lemma Um_s (x y : Space) : Um (x-y) = Um (y-x) := by simp only [Um, gsum, norm_sub_rev x]
lemma Uwin (b : ℕ) (f : ℕ → ℝ) : ∑ p ∈ range UNp, UC b p * f p = ∑ m ∈ range (Un b), UC b (Ulo b+m) * f (Ulo b+m) :=
  sum_win _ _ _ _ (min_le_right _ _) fun p _ h => by rw [UC, if_neg (fun k => h k.2.1), zero_mul]
lemma Uwin' (p : ℕ) (f : ℕ → ℝ) : ∑ a ∈ range UM, UC a p * f a = ∑ m ∈ range (Uon p), UC (Uol p+m) p * f (Uol p+m) :=
  sum_win _ _ _ _ (min_le_right _ _) fun a _ h => by rw [UC, if_neg (by omega), zero_mul]
lemma UC_z {a p : ℕ} (h : Uir a ≠ Upir p) : UC a p = 0 := if_neg fun k => h k.1
variable [H : Base]
lemma UP_t (p : ℕ) : Trial (UP p) := Bas3.tr H.i fun _ _ => bas_ok _
lemma Uφ_t (a : ℕ) : Trial (Uφ a) := Trial.sum _ fun p _ => (UP_t p).const_mul _
section
variable {a b c : Space → ℝ} (ha : Trial a) (hb : Trial b) (hc : Trial c) (d : ℕ)
include ha hb hc
lemma Ux4 : rep Um a b c (Uφ d) = ∑ p ∈ range UNp, UC d p * rep Um a b c (UP p) := rep_sum Um_w ha hb hc UP_t _ _
lemma Ux3 : rep Um a b (Uφ d) c = ∑ p ∈ range UNp, UC d p * rep Um a b (UP p) c := by
  simp only [← rep_r _ a b c]; /-> ⊢ rep Um a b c (Uφ d) = ∑ x ∈ range UNp, UC d x * rep Um a b c (UP x) -/ exact Ux4 ha hb hc d
lemma Ux2 : rep Um a (Uφ d) b c = ∑ p ∈ range UNp, UC d p * rep Um a (UP p) b c := by
  simp only [rep_s Um_w Um_s ha (Uφ_t _) hb hc, rep_s Um_w Um_s ha (UP_t _) hb hc]; /-> ⊢ rep Um b c a (Uφ d) = ∑ x ∈ range UNp, UC d x * rep Um b c a (UP x) -/ exact Ux4 hb hc ha d
lemma Ux1 : rep Um (Uφ d) a b c = ∑ p ∈ range UNp, UC d p * rep Um (UP p) a b c := by
  simp only [← rep_l _ a _ b c]; /-> ⊢ rep Um a (Uφ d) b c = ∑ x ∈ range UNp, UC d x * rep Um a (UP x) b c -/ exact Ux2 ha hb hc d
end
lemma UG_s (a b c d : ℕ) : UG a b c d = UG c d a b := rep_s Um_w Um_s (Uφ_t _) (Uφ_t _) (Uφ_t _) (Uφ_t _)
lemma UG0_s (a b c d : ℕ) : UG0 a b c d = UG0 c d a b := rep_s Um_w Um_s (UP_t _) (UP_t _) (UP_t _) (UP_t _)
lemma UG0_J (p r q s : ℕ) : UG0 p r q s = ∑ k ∈ range Unk, Umc k * (J1 |Uma k| (Upv p 0) (Upv r 0) (Upv q 0) (Upv s 0) * J1 |Uma k| (Upv p 1) (Upv r 1) (Upv q 1) (Upv s 1) * J1 |Uma k| (Upv p 2) (Upv r 2) (Upv q 2) (Upv s 2)) := by
  rw [UG0, Um, rep_gsum (UP_t _) (UP_t _) (UP_t _) (UP_t _) _ _ fun _ => abs_nonneg _]; /-> ⊢ ∑ k ∈ range Unk, Umc k * ∫ (x : Space) (y : Space), UP p x * UP r x * (UP q y * UP s y) * rexp (-|Uma k| * ‖x - y‖ ^ 2) = … -/ simp only [UP, intJ]
lemma UE_eq (p r q s : ℕ) : UE p r q s = UG0 p r q s := by
  rw [UG0_J]; refine sum_congr rfl fun k _ => ?_
  --> k : ℕ;  x✝ : k ∈ range Unk
  --> ⊢ UJ0 (tri (tri (Up3 p 0) (Up3 r 0)) (tri (Up3 q 0) (Up3 s 0))) k * UJ1 (tri (tri (Up3 p 1) (Up3 r 1)) (tri (Up3 q 1) (Up3 s 1))) k * UJ2 (tri (tri (Up3 p 2) (Up3 r 2)) (tri (Up3 q 2) (Up3 s 2))) k = Umc k * (J1 |Uma k| (Upv p 0) (Upv r 0) (Upv q 0) (Upv s 0) * J1 |Uma k| (Upv p 1) (Upv r 1) (Upv q 1) (Upv s 1) * J1 |Uma k| (Upv p 2) (Upv r 2) (Upv q 2) (Upv s 2))
  simp only [UJ0, UJ1, UJ2, Jtab _ (abs_nonneg _), Upv]; ring
lemma UET_eq {g : ℕ} (h : g < 4) (u v : ℕ) : UET g (tri u v) = UG0 (da 5 g u) (db 5 g u) (da 5 g v) (db 5 g v) := by
  rw [UET_u h, UETf, UE_eq]; /-> ⊢ UG0 (da 5 g (tr1 (tri u v))) (db 5 g (tr1 (tri u v))) (da 5 g (tr2 (tri u v))) (db 5 g (tr2 (tri u v))) = … -/ exact tr_symm (cellM 5 5 UG0 g) (fun _ _ => UG0_s ..) u v
def Uπ : V →ₗ[ℝ] V := lin fun a b => dense UNp fun p q => UC a p * UC b q
lemma Uπ_h (p q a b : ℕ) : BK UG0 (ev p q) (Uπ (ev a b)) = rep Um (UP p) (Uφ a) (UP q) (Uφ b) := by
  rw [Ux2 (UP_t _) (UP_t _) (Uφ_t _)]
  --> ⊢ ((BK UG0) (ev p q)) (Uπ (ev a b)) = ∑ p_1 ∈ range UNp, UC a p_1 * rep Um (UP p) (UP p_1) (UP q) (Uφ b)
  simp only [Uπ, lin_ev, dense, map_sum, map_smul, BK_ev, Ux4 (UP_t _) (UP_t _) (UP_t _), mul_sum, smul_eq_mul, mul_assoc, UG0]
lemma Uπ_B (v w : V) : BK UG v w = BK UG0 (Uπ v) (Uπ w) := by
  refine ext2 (B := (BK UG0).compl₁₂ Uπ Uπ) (fun a b c d => ?_) v w
  --> a b c d : ℕ  ⊢ ((BK UG) (ev a b)) (ev c d) = (((BK UG0).compl₁₂ Uπ Uπ) (ev a b)) (ev c d)
  rw [BK_ev, LinearMap.compl₁₂_apply, show Uπ (ev a b) = _ from lin_ev .., UG, Ux1 (Uφ_t _) (Uφ_t _) (Uφ_t _)]
  --> ⊢ ∑ p ∈ range UNp, UC a p * rep Um (UP p) (Uφ c) (Uφ b) (Uφ d) = ((BK UG0) (dense UNp fun p q => UC a p * UC b q)) (Uπ (ev c d))
  simp only [dense, map_sum, map_smul, LinearMap.sum_apply, LinearMap.smul_apply, Uπ_h, Ux3 (UP_t _) (Uφ_t _) (Uφ_t _), mul_sum, smul_eq_mul, mul_assoc]

variable (F : TwoU.Facts)
include F
lemma Ups_ok {p q g : ℕ} (hp : p < UNp) (hq : q < UNp) (e : xo (Upir p) (Upir q) = g) : sl 5 (max p q) (min p q) % 8 = g ∧
    ∀ f : ℕ → ℕ → ℝ, (∀ a b, f a b = f b a) → f (da 5 g (Ups p q)) (db 5 g (Ups p q)) = f p q := by
  have : sl 5 (max p q) (min p q) % 8 = g := by
    rw [F.1.1 _ (by omega) _ (by omega), ← e]; /-> ⊢ xo (Upir (max p q)) (Upir (min p q)) = xo (Upir p) (Upir q) -/ rcases le_total p q with k|k <;> simp [k, xo_comm]
  refine ⟨this, fun f hf => ?_⟩
  --> f : ℕ → ℕ → ℝ;  hf : ∀ (a b : ℕ), f a b = f b a
  have k := sl_at this (e ▸ xo_lt _ _)
  --> k : da 5 g (sl 5 (max p q) (min p q) / 8) = max p q ∧ db 5 g (sl 5 (max p q) (min p q) / 8) = min p q
  rw [Ups, k.1, k.2]; /-> ⊢ f (max p q) (min p q) = f p q -/ exact mm_symm f hf p q
lemma Udot (b : ℕ) (hb : b < UMM) (f k : ℕ → ℝ) (h : ∀ p < UNp, Upir p = Uir b → f p = k p) : ∑ m ∈ range (Un b), UC b (Ulo b+m) * f (Ulo b+m) = ∑ p ∈ range UNp, UC b p * k p := by
  rw [Uwin]; refine sum_congr rfl fun m hm => ?_
  --> m : ℕ;  hm : m ∈ range (Un b)  ⊢ UC b (Ulo b + m) * f (Ulo b + m) = UC b (Ulo b + m) * k (Ulo b + m)
  rw [mem_range] at hm
  --> hm : m < Un b
  rw [h _ (by unfold Un at hm; omega) (F.2.2.2.2.2.1 b hb m hm)]
lemma UET_ps {p r q s g : ℕ} (hp : p < UNp) (hr : r < UNp) (hq : q < UNp) (hs : s < UNp) (e : xo (Upir p) (Upir r) = g) (e' : xo (Upir q) (Upir s) = g) :
    UET g (tri (Ups p r) (Ups q s)) = UG0 p r q s := by
  rw [UET_eq (e ▸ xo_lt _ _), (Ups_ok F hp hr e).2 (fun a b => UG0 a b _ _) fun _ _ => rep_l .., (Ups_ok F hq hs e').2 (UG0 _ _) fun _ _ => rep_r ..]
lemma UTB_eq {p q a b g : ℕ} (hp : p < UNp) (hq : q < UNp) (ha : a < UMM) (hb : b < UMM) (c : Ucl b ≤ 1) (e : xo (Upir p) (Upir q) = g) (e' : xo (Uir a) (Uir b) = g) (s : sl 8 a b % 8 = g) :
    UTB g (sl 7 p q/8) (sl 8 a b/8) = rep Um (UP p) (Uφ a) (UP q) (Uφ b) := by
  have g4 : g < 4 := e ▸ xo_lt _ _
  have k := sl_at ((F.2.2.1 p hp q hq).trans e) g4
  --> k : da 7 g (sl 7 p q / 8) = p ∧ db 7 g (sl 7 p q / 8) = q
  have k' := sl_at s g4
  --> k' : da 8 g (sl 8 a b / 8) = a ∧ db 8 g (sl 8 a b / 8) = b
  have t := (F.2.2.2.1 q hq b hb).resolve_left (by omega)
  --> t : sl 6 q b % 8 = xo (Upir q) (Uir b)
  have t' := sl_at t (xo_lt _ _)
  --> t' : da 6 (xo (Upir q) (Uir b)) (sl 6 q b / 8) = q ∧ db 6 (xo (Upir q) (Uir b)) (sl 6 q b / 8) = b
  rw [UTB_u g4, UTBf, k.1, k.2, k'.1, k'.2, t, UB_u (xo_lt _ _), Ux2 (UP_t _) (UP_t _) (Uφ_t _)]
  --> ⊢ UBf (xo (Upir q) (Uir b)) (sl 6 q b / 8) p a = ∑ p_1 ∈ range UNp, UC a p_1 * rep Um (UP p) (UP p_1) (UP q) (Uφ b)
  refine Udot F a ha (fun r => UTA _ (Ups p r) _) _ fun r hr er => ?_
  --> r : ℕ;  hr : r < UNp;  er : Upir r = Uir a
  --> ⊢ UTA (xo (Upir q) (Uir b)) (Ups p r) (sl 6 q b / 8) = rep Um (UP p) (UP r) (UP q) (Uφ b)
  rw [UTA_u (xo_lt _ _), UTAf, t'.1, t'.2, UA_u (xo_lt _ _), Ux4 (UP_t _) (UP_t _) (UP_t _)]
  --> ⊢ UAf (xo (Upir q) (Uir b)) (Ups p r) q b = ∑ p_1 ∈ range UNp, UC b p_1 * rep Um (UP p) (UP r) (UP q) (UP p_1)
  exact Udot F b hb (fun s => UET _ (tri _ (Ups q s))) _ fun s hs es => UET_ps F hp hr hq hs (by rw [er]; exact xo_sw (e.trans e'.symm)) (by rw [es])
lemma Usl3 {a b : ℕ} (ha : a < UMM) (hb : b < UMM) (s : InS (Ucl a) (Ucl b)) (o : ¬(Ucl a < Ucl b ∨ Ucl a = Ucl b ∧ a < b)) : sl 8 a b % 8 = xo (Uir a) (Uir b) := by
  have := F.2.2.2.2.1 a ha b hb; unfold InS at s; /-> s : Ucl a = 0 ∨ Ucl b = 0 ∨ Ucl a + Ucl b ≤ 2;  this : Ucl a < Ucl b ∨ Ucl a = Ucl b ∧ a < b ∨ 0 < Ucl b ∧ 1 < Ucl a ∨ sl 8 a b % 8 = xo (Uir a) (Uir b) -/ omega
lemma Ufin_eq {a b c d : ℕ} (ha : a < UMM) (hb : b < UMM) (hc : c < UMM) (hd : d < UMM) (s : InS (Ucl a) (Ucl b)) (s' : InS (Ucl c) (Ucl d)) (e : xo (Uir c) (Uir d) = xo (Uir a) (Uir b)) :
    Ufin a b c d = UG a c b d := by
  have k {a b c d : ℕ} (ha : a < UMM) (hb : b < UMM) (hc : c < UMM) (hd : d < UMM) (s : InS (Ucl a) (Ucl b)) (s' : InS (Ucl c) (Ucl d)) (e : xo (Uir c) (Uir d) = xo (Uir a) (Uir b))
      (o : ¬(Ucl a < Ucl b ∨ Ucl a = Ucl b ∧ a < b)) : Ufin0 a b c d = UG a c b d := by
    have t := Usl3 F ha hb s o
    --> t : sl 8 a b % 8 = xo (Uir a) (Uir b)
    have g4 := xo_lt (Uir a) (Uir b)
    --> g4 : xo (Uir a) (Uir b) < 4
    unfold InS at s s'
    --> s : Ucl a = 0 ∨ Ucl b = 0 ∨ Ucl a + Ucl b ≤ 2;  s' : Ucl c = 0 ∨ Ucl d = 0 ∨ Ucl c + Ucl d ≤ 2
    rw [Ufin0, t, UG]; split_ifs with h
    --> h : Ucl c < Ucl d  ⊢ UHF (xo (Uir a) (Uir b)) (sl 8 a b / 8) c d = rep Um (Uφ a) (Uφ c) (Uφ b) (Uφ d)
    · rw [UHF_u g4, rep_l, rep_r, Ux3 (Uφ_t _) (Uφ_t _) (Uφ_t _)]
      --> ⊢ UHFf (xo (Uir a) (Uir b)) (sl 8 a b / 8) c d = ∑ p ∈ range UNp, UC d p * rep Um (Uφ c) (Uφ a) (UP p) (Uφ b)
      refine Udot F d hd (fun q => UTF _ _ (sl 6 q c/8)) _ fun q hq eq => ?_
      --> q : ℕ;  hq : q < UNp;  eq : Upir q = Uir d
      --> ⊢ UTF (xo (Uir a) (Uir b)) (sl 8 a b / 8) (sl 6 q c / 8) = rep Um (Uφ c) (Uφ a) (UP q) (Uφ b)
      have k := sl_at (((F.2.2.2.1 q hq c hc).resolve_left (by omega)).trans (by rw [eq, xo_comm, e])) g4
      --> k : da 6 (xo (Uir a) (Uir b)) (sl 6 q c / 8) = q ∧ db 6 (xo (Uir a) (Uir b)) (sl 6 q c / 8) = c
      rw [UTF_u g4, UTFf, k.1, k.2, UF_u g4, Ux1 (Uφ_t _) (UP_t _) (Uφ_t _)]
      --> ⊢ UFf (xo (Uir a) (Uir b)) (sl 8 a b / 8) q c = ∑ p ∈ range UNp, UC c p * rep Um (UP p) (Uφ a) (UP q) (Uφ b)
      exact Udot F c hc (fun p => UTB _ (sl 7 p q/8) _) _ fun p hp ep => UTB_eq F hp hq ha hb (by omega) (by rw [ep, eq, e]) rfl t
    --> h : ¬Ucl c < Ucl d
    --> ⊢ UHD (xo (Uir a) (Uir b)) (sl 8 a b / 8) d c = rep Um (Uφ a) (Uφ c) (Uφ b) (Uφ d)
    · rw [UHD_u g4, rep_l, rep_r, Ux1 (Uφ_t _) (Uφ_t _) (Uφ_t _)]
      --> ⊢ UHDf (xo (Uir a) (Uir b)) (sl 8 a b / 8) d c = ∑ p ∈ range UNp, UC c p * rep Um (UP p) (Uφ a) (Uφ d) (Uφ b)
      refine Udot F c hc (fun q => UTD _ _ (sl 6 q d/8)) _ fun q hq eq => ?_
      --> q : ℕ;  hq : q < UNp;  eq : Upir q = Uir c
      --> ⊢ UTD (xo (Uir a) (Uir b)) (sl 8 a b / 8) (sl 6 q d / 8) = rep Um (UP q) (Uφ a) (Uφ d) (Uφ b)
      have k := sl_at (((F.2.2.2.1 q hq d hd).resolve_left (by omega)).trans (by rw [eq, e])) g4
      --> k : da 6 (xo (Uir a) (Uir b)) (sl 6 q d / 8) = q ∧ db 6 (xo (Uir a) (Uir b)) (sl 6 q d / 8) = d
      rw [UTD_u g4, UTDf, k.1, k.2, UD_u g4, Ux3 (UP_t _) (Uφ_t _) (Uφ_t _)]
      --> ⊢ UDf (xo (Uir a) (Uir b)) (sl 8 a b / 8) q d = ∑ p ∈ range UNp, UC d p * rep Um (UP q) (Uφ a) (UP p) (Uφ b)
      exact Udot F d hd (fun p => UTB _ (sl 7 q p/8) _) _ fun p hp ep => UTB_eq F hq hp ha hb (by omega) (by rw [ep, eq, e]) rfl t
  rw [Ufin]; split_ifs with h
  --> h : Ucl a < Ucl b ∨ Ucl a = Ucl b ∧ a < b  ⊢ Ufin0 b a d c = UG a c b d
  · rw [UG_s]; /-> ⊢ Ufin0 b a d c = UG b d a c -/ exact k hb ha hd hc s.symm s'.symm (by rw [xo_comm, e, xo_comm]) (by omega)
  --> h : ¬(Ucl a < Ucl b ∨ Ucl a = Ucl b ∧ a < b)  ⊢ Ufin0 a b c d = UG a c b d
  · exact k ha hb hc hd s s' e h
lemma UR_eq {g P Q : ℕ} (hg : g < 4) (s : ℕ) (hP : P < dn 5 g) (hQ : Q < dn 5 g) : UR g s P Q = BK UG0 (EV 5 g s P) (EV 5 g s Q)/2 := by
  have C : Comp 5 UNp Upir := F.1
  have k {p r q s : ℕ} (hp : p < UNp) (hr : r < UNp) (hq : q < UNp) (hs : s < UNp) (e : xo (Upir p) (Upir q) = xo (Upir r) (Upir s)) : UEE p r q s = UG0 p r q s := by
    rw [UEE, (Ups_ok F hp hr rfl).1]; /-> ⊢ UET (xo (Upir p) (Upir r)) (tri (Ups p r) (Ups q s)) = UG0 p r q s -/ exact UET_ps F hp hr hq hs rfl (xo_sw e).symm
  have a := C.2 g hg P hP; have b := C.2 g hg Q hQ
  --> a : db 5 g P ≤ da 5 g P ∧ da 5 g P < UNp ∧ sl 5 (da 5 g P) (db 5 g P) = 8 * P + g
  --> b : db 5 g Q ≤ da 5 g Q ∧ da 5 g Q < UNp ∧ sl 5 (da 5 g Q) (db 5 g Q) = 8 * Q + g
  have e := (C.ir hg hP).trans (C.ir hg hQ).symm
  --> e : xo (Upir (da 5 g P)) (Upir (db 5 g P)) = xo (Upir (da 5 g Q)) (Upir (db 5 g Q))
  rw [BK_EV UG0_s, UR, k (by omega) (by omega) (by omega) (by omega) e, k (by omega) (by omega) (by omega) (by omega) (e.trans (xo_comm _ _))]; /-> ⊢ pm s (UG0 (da 5 g P) (da 5 g Q) (db 5 g P) (db 5 g Q)) (UG0 (da 5 g P) (db 5 g Q) (db 5 g P) (da 5 g Q)) = 2 * pm s (UG0 (da 5 g P) (da 5 g Q) (db 5 g P) (db 5 g Q)) (UG0 (da 5 g P) (db 5 g Q) (db 5 g P) (da 5 g Q)) / 2 -/ ring
lemma Uz_eq {g : ℕ} (hg : g < 4) (s o : ℕ) (h : ∀ a b, xo (Uir a) (Uir b) ≠ g → UZ g s o a b = 0) (y : ∀ a b, UZ g s o b a = sg s * UZ g s o a b) :
    Uπ (dense UM (UZ g s o)) = ∑ P ∈ range (dn 5 g), Uz g s o P • EV 5 g s P := by
  have C : Comp 5 UNp Upir := F.1
  trans dense UNp fun p q => ∑ a ∈ range UM, UC a p * ∑ b ∈ range UM, UC b q * UZ g s o a b
  --> ⊢ Uπ (dense UM (UZ g s o)) = dense UNp fun p q => ∑ a ∈ range UM, UC a p * ∑ b ∈ range UM, UC b q * UZ g s o a b
  · simp only [dense, map_sum, map_smul, Uπ, lin_ev, smul_sum, mul_sum, sum_smul, sum_comm (s := range UM) (t := range UNp)]
    --> ⊢ ∑ x ∈ range UNp, ∑ y ∈ range UNp, ∑ x_1 ∈ range UM, ∑ x_2 ∈ range UM, UZ g s o x_1 x_2 • (UC x_1 x * UC x_2 y) • ev x y = ∑ x ∈ range UNp, ∑ x_1 ∈ range UNp, ∑ x_2 ∈ range UM, ∑ i ∈ range UM, (UC x_2 x * (UC i x_1 * UZ g s o x_2 i)) • ev x x_1
    repeat refine sum_congr rfl fun _ _ => ?_
    --> x✝⁶ : x✝⁷ ∈ range UNp;  x✝⁴ : x✝⁵ ∈ range UNp;  x✝² : x✝³ ∈ range UM;  x✝ : x✝¹ ∈ range UM
    --> ⊢ UZ g s o x✝³ x✝¹ • (UC x✝³ x✝⁷ * UC x✝¹ x✝⁵) • ev x✝⁷ x✝⁵ = (UC x✝³ x✝⁷ * (UC x✝¹ x✝⁵ * UZ g s o x✝³ x✝¹)) • ev x✝⁷ x✝⁵
    module
  --> ⊢ (dense UNp fun p q => ∑ a ∈ range UM, UC a p * ∑ b ∈ range UM, UC b q * UZ g s o a b) = …
  rw [C.dense hg s]
  --> ⊢ ∑ m ∈ range (dn 5 g), (wt 5 g m * ∑ a ∈ range UM, UC a (da 5 g m) * ∑ b ∈ range UM, UC b (db 5 g m) * UZ g s o a b) • EV 5 g s m = …
  · refine sum_congr rfl fun P _ => ?_
    --> P : ℕ;  x✝ : P ∈ range (dn 5 g)
    --> ⊢ (wt 5 g P * ∑ a ∈ range UM, UC a (da 5 g P) * ∑ b ∈ range UM, UC b (db 5 g P) * UZ g s o a b) • EV 5 g s P = Uz g s o P • EV 5 g s P
    simp only [Uz_u hg, Uzf, UZB_u hg, UZBf, UZA_u hg, UZAf, Uwin']
  --> ⊢ ∀ (a b : ℕ), xo (Upir a) (Upir b) ≠ g → ∑ a_2 ∈ range UM, UC a_2 a * ∑ b_1 ∈ range UM, UC b_1 b * UZ g s o a_2 b_1 = 0
  · intro p q e; simp only [mul_sum]; refine sum_eq_zero fun a _ => sum_eq_zero fun b _ => ?_
    --> p q : ℕ;  e : xo (Upir p) (Upir q) ≠ g;  a : ℕ;  x✝¹ : a ∈ range UM;  b : ℕ;  x✝ : b ∈ range UM
    --> ⊢ UC a p * (UC b q * UZ g s o a b) = 0
    by_cases x : Uir a = Upir p; swap; /-> x : ¬Uir a = Upir p -/ simp [UC_z x]
    --> x : Uir a = Upir p
    by_cases z : Uir b = Upir q; swap; /-> z : ¬Uir b = Upir q -/ simp [UC_z z]
    --> z : Uir b = Upir q
    simp [h a b (by rwa [x, z])]
  --> ⊢ ∀ (a b : ℕ), ∑ a_1 ∈ range UM, UC a_1 b * ∑ b ∈ range UM, UC b a * UZ g s o a_1 b = sg s * ∑ a_1 ∈ range UM, UC a_1 a * ∑ b_1 ∈ range UM, UC b_1 b * UZ g s o a_1 b_1
  · intro p q; simp only [mul_sum]; rw [sum_comm]
    --> p q : ℕ
    --> ⊢ ∑ y ∈ range UM, ∑ x ∈ range UM, UC x q * (UC y p * UZ g s o x y) = ∑ x ∈ range UM, ∑ i ∈ range UM, sg s * (UC x p * (UC i q * UZ g s o x i))
    exact sum_congr rfl fun a _ => sum_congr rfl fun b _ => by rw [y a b]; /-> a : ℕ;  x✝¹ : a ∈ range UM;  b : ℕ;  x✝ : b ∈ range UM  ⊢ UC b q * (UC a p * (sg s * UZ g s o a b)) = sg s * (UC a p * (UC b q * UZ g s o a b)) -/ ring
end My
namespace My
open Numerics
lemma Urow_u {g : ℕ} (h : g < 4) (s P : ℕ) : Urow g s P = Urowf g s P := by
  interval_cases g <;> simp only [Urow, Urowf, Urow0, Urow1, Urow2, Urow3, Uz, Nat.reduceEqDiff, OfNat.ofNat_ne_zero, OfNat.ofNat_ne_one, one_ne_zero, ↓reduceIte]
lemma Uall_eq : Uall 0 = Utwo 0 := by
  delta Uall
  extract_lets -merge -underBinder +onlyGivenNames iUC iUJ0 iUJ1 iUJ2 iUE iUET0 iUET1 iUET2 iUET3 iUET iUETf iUA0 iUA1 iUA2 iUA3 iUA iUAf iUTA0 iUTA1 iUTA2 iUTA3 iUTA iUTAf iUB0 iUB1 iUB2 iUB3 iUB iUBf iUTB0 iUTB1 iUTB2 iUTB3 iUTB iUTBf iUD0 iUD1 iUD2 iUD3 iUD iUDf iUTD0 iUTD1 iUTD2 iUTD3 iUTD iUTDf iUHD0 iUHD1 iUHD2 iUHD3 iUHD iUHDf iUF0 iUF1 iUF2 iUF3 iUF iUFf iUTF0 iUTF1 iUTF2 iUTF3 iUTF iUTFf iUHF0 iUHF1 iUHF2 iUHF3 iUHF iUHFf iUfin0 iUfin iUZA0 iUZA1 iUZA2 iUZA3 iUZA iUZAf iUZB0 iUZB1 iUZB2 iUZB3 iUZB iUZBf iUz0 iUz1 iUz2 iUz3 iUz iUzf iUEE iUR iUrow0 iUrow1 iUrow2 iUrow3 iUrow iUrowf iUmix iUocc iUtwo
  --> iUC iUJ0 iUJ1 iUJ2 : ℕ → ℕ → ℝ;  iUE : ℕ → ℕ → ℕ → ℕ → ℝ;  iUET0 iUET1 iUET2 iUET3 : ℕ → ℝ
  --> iUET iUETf : ℕ → ℕ → ℝ;  iUA0 iUA1 iUA2 iUA3 : ℕ → ℕ → ℕ → ℝ;  iUA iUAf : ℕ → ℕ → ℕ → ℕ → ℝ
  --> iUTA0 iUTA1 iUTA2 iUTA3 : ℕ → ℕ → ℝ;  iUTA iUTAf iUB0 iUB1 iUB2 iUB3 : ℕ → ℕ → ℕ → ℝ
  --> iUB iUBf : ℕ → ℕ → ℕ → ℕ → ℝ;  iUTB0 iUTB1 iUTB2 iUTB3 : ℕ → ℕ → ℝ
  --> iUTB iUTBf iUD0 iUD1 iUD2 iUD3 : ℕ → ℕ → ℕ → ℝ;  iUD iUDf : ℕ → ℕ → ℕ → ℕ → ℝ
  --> iUTD0 iUTD1 iUTD2 iUTD3 : ℕ → ℕ → ℝ;  iUTD iUTDf iUHD0 iUHD1 iUHD2 iUHD3 : ℕ → ℕ → ℕ → ℝ
  --> iUHD iUHDf : ℕ → ℕ → ℕ → ℕ → ℝ;  iUF0 iUF1 iUF2 iUF3 : ℕ → ℕ → ℕ → ℝ;  iUF iUFf : ℕ → ℕ → ℕ → ℕ → ℝ
  --> iUTF0 iUTF1 iUTF2 iUTF3 : ℕ → ℕ → ℝ;  iUTF iUTFf iUHF0 iUHF1 iUHF2 iUHF3 : ℕ → ℕ → ℕ → ℝ
  --> iUHF iUHFf iUfin0 iUfin iUZA0 iUZA1 iUZA2 iUZA3 : ℕ → ℕ → ℕ → ℕ → ℝ
  --> iUZA iUZAf : ℕ → ℕ → ℕ → ℕ → ℕ → ℝ;  iUZB0 iUZB1 iUZB2 iUZB3 : ℕ → ℕ → ℕ → ℕ → ℝ
  --> iUZB iUZBf : ℕ → ℕ → ℕ → ℕ → ℕ → ℝ;  iUz0 iUz1 iUz2 iUz3 : ℕ → ℕ → ℕ → ℝ
  --> iUz iUzf iUEE iUR : ℕ → ℕ → ℕ → ℕ → ℝ;  iUrow0 iUrow1 iUrow2 iUrow3 : ℕ → ℕ → ℝ
  --> iUrow iUrowf : ℕ → ℕ → ℕ → ℝ;  iUmix iUocc : ℕ → ℕ → ℕ → ℕ → ℝ;  iUtwo : ℕ → ℝ  ⊢ iUtwo 0 = Utwo 0
  have e : iUC = UC := rfl
  clear_value iUC; subst e
  have e : iUJ0 = UJ0 := rfl
  clear_value iUJ0; subst e
  have e : iUJ1 = UJ1 := rfl
  clear_value iUJ1; subst e
  have e : iUJ2 = UJ2 := rfl
  clear_value iUJ2; subst e
  have e : iUE = UE := rfl
  clear_value iUE; subst e
  have e : iUET0 = UET0 := rfl
  clear_value iUET0; subst e
  have e : iUET1 = UET1 := rfl
  clear_value iUET1; subst e
  have e : iUET2 = UET2 := rfl
  clear_value iUET2; subst e
  have e : iUET3 = UET3 := rfl
  clear_value iUET3; subst e
  have e : iUET = UET := rfl
  clear_value iUET; subst e
  have e : iUETf = UETf := rfl
  clear_value iUETf; subst e
  have e : iUA0 = UA0 := rfl
  clear_value iUA0; subst e
  have e : iUA1 = UA1 := rfl
  clear_value iUA1; subst e
  have e : iUA2 = UA2 := rfl
  clear_value iUA2; subst e
  have e : iUA3 = UA3 := rfl
  clear_value iUA3; subst e
  have e : iUA = UA := rfl
  clear_value iUA; subst e
  have e : iUAf = UAf := rfl
  clear_value iUAf; subst e
  have e : iUTA0 = UTA0 := rfl
  clear_value iUTA0; subst e
  have e : iUTA1 = UTA1 := rfl
  clear_value iUTA1; subst e
  have e : iUTA2 = UTA2 := rfl
  clear_value iUTA2; subst e
  have e : iUTA3 = UTA3 := rfl
  clear_value iUTA3; subst e
  have e : iUTA = UTA := rfl
  clear_value iUTA; subst e
  have e : iUTAf = UTAf := rfl
  clear_value iUTAf; subst e
  have e : iUB0 = UB0 := rfl
  clear_value iUB0; subst e
  have e : iUB1 = UB1 := rfl
  clear_value iUB1; subst e
  have e : iUB2 = UB2 := rfl
  clear_value iUB2; subst e
  have e : iUB3 = UB3 := rfl
  clear_value iUB3; subst e
  have e : iUB = UB := rfl
  clear_value iUB; subst e
  have e : iUBf = UBf := rfl
  clear_value iUBf; subst e
  have e : iUTB0 = UTB0 := rfl
  clear_value iUTB0; subst e
  have e : iUTB1 = UTB1 := rfl
  clear_value iUTB1; subst e
  have e : iUTB2 = UTB2 := rfl
  clear_value iUTB2; subst e
  have e : iUTB3 = UTB3 := rfl
  clear_value iUTB3; subst e
  have e : iUTB = UTB := rfl
  clear_value iUTB; subst e
  have e : iUTBf = UTBf := rfl
  clear_value iUTBf; subst e
  have e : iUD0 = UD0 := rfl
  clear_value iUD0; subst e
  have e : iUD1 = UD1 := rfl
  clear_value iUD1; subst e
  have e : iUD2 = UD2 := rfl
  clear_value iUD2; subst e
  have e : iUD3 = UD3 := rfl
  clear_value iUD3; subst e
  have e : iUD = UD := rfl
  clear_value iUD; subst e
  have e : iUDf = UDf := rfl
  clear_value iUDf; subst e
  have e : iUTD0 = UTD0 := rfl
  clear_value iUTD0; subst e
  have e : iUTD1 = UTD1 := rfl
  clear_value iUTD1; subst e
  have e : iUTD2 = UTD2 := rfl
  clear_value iUTD2; subst e
  have e : iUTD3 = UTD3 := rfl
  clear_value iUTD3; subst e
  have e : iUTD = UTD := rfl
  clear_value iUTD; subst e
  have e : iUTDf = UTDf := rfl
  clear_value iUTDf; subst e
  have e : iUHD0 = UHD0 := rfl
  clear_value iUHD0; subst e
  have e : iUHD1 = UHD1 := rfl
  clear_value iUHD1; subst e
  have e : iUHD2 = UHD2 := rfl
  clear_value iUHD2; subst e
  have e : iUHD3 = UHD3 := rfl
  clear_value iUHD3; subst e
  have e : iUHD = UHD := rfl
  clear_value iUHD; subst e
  have e : iUHDf = UHDf := rfl
  clear_value iUHDf; subst e
  have e : iUF0 = UF0 := rfl
  clear_value iUF0; subst e
  have e : iUF1 = UF1 := rfl
  clear_value iUF1; subst e
  have e : iUF2 = UF2 := rfl
  clear_value iUF2; subst e
  have e : iUF3 = UF3 := rfl
  clear_value iUF3; subst e
  have e : iUF = UF := rfl
  clear_value iUF; subst e
  have e : iUFf = UFf := rfl
  clear_value iUFf; subst e
  have e : iUTF0 = UTF0 := rfl
  clear_value iUTF0; subst e
  have e : iUTF1 = UTF1 := rfl
  clear_value iUTF1; subst e
  have e : iUTF2 = UTF2 := rfl
  clear_value iUTF2; subst e
  have e : iUTF3 = UTF3 := rfl
  clear_value iUTF3; subst e
  have e : iUTF = UTF := rfl
  clear_value iUTF; subst e
  have e : iUTFf = UTFf := rfl
  clear_value iUTFf; subst e
  have e : iUHF0 = UHF0 := rfl
  clear_value iUHF0; subst e
  have e : iUHF1 = UHF1 := rfl
  clear_value iUHF1; subst e
  have e : iUHF2 = UHF2 := rfl
  clear_value iUHF2; subst e
  have e : iUHF3 = UHF3 := rfl
  clear_value iUHF3; subst e
  have e : iUHF = UHF := rfl
  clear_value iUHF; subst e
  have e : iUHFf = UHFf := rfl
  clear_value iUHFf; subst e
  have e : iUfin0 = Ufin0 := rfl
  clear_value iUfin0; subst e
  have e : iUfin = Ufin := rfl
  clear_value iUfin; subst e
  have e : iUZA0 = UZA0 := rfl
  clear_value iUZA0; subst e
  have e : iUZA1 = UZA1 := rfl
  clear_value iUZA1; subst e
  have e : iUZA2 = UZA2 := rfl
  clear_value iUZA2; subst e
  have e : iUZA3 = UZA3 := rfl
  clear_value iUZA3; subst e
  have e : iUZA = UZA := rfl
  clear_value iUZA; subst e
  have e : iUZAf = UZAf := rfl
  clear_value iUZAf; subst e
  have e : iUZB0 = UZB0 := rfl
  clear_value iUZB0; subst e
  have e : iUZB1 = UZB1 := rfl
  clear_value iUZB1; subst e
  have e : iUZB2 = UZB2 := rfl
  clear_value iUZB2; subst e
  have e : iUZB3 = UZB3 := rfl
  clear_value iUZB3; subst e
  have e : iUZB = UZB := rfl
  clear_value iUZB; subst e
  have e : iUZBf = UZBf := rfl
  clear_value iUZBf; subst e
  have e : iUz0 = Uz0 := rfl
  clear_value iUz0; subst e
  have e : iUz1 = Uz1 := rfl
  clear_value iUz1; subst e
  have e : iUz2 = Uz2 := rfl
  clear_value iUz2; subst e
  have e : iUz3 = Uz3 := rfl
  clear_value iUz3; subst e
  have e : iUz = Uz := rfl
  clear_value iUz; subst e
  have e : iUzf = Uzf := rfl
  clear_value iUzf; subst e
  have e : iUEE = UEE := rfl
  clear_value iUEE; subst e
  have e : iUR = UR := rfl
  clear_value iUR; subst e
  have e : iUrow0 = Urow0 := rfl
  clear_value iUrow0; subst e
  have e : iUrow1 = Urow1 := rfl
  clear_value iUrow1; subst e
  have e : iUrow2 = Urow2 := rfl
  clear_value iUrow2; subst e
  have e : iUrow3 = Urow3 := rfl
  clear_value iUrow3; subst e
  have e : iUrow = Urow := rfl
  clear_value iUrow; subst e
  have e : iUrowf = Urowf := rfl
  clear_value iUrowf; subst e
  have e : iUmix = Umix := rfl
  clear_value iUmix; subst e
  have e : iUocc = Uocc := rfl
  clear_value iUocc; subst e
  have e : iUtwo = Utwo := rfl
  clear_value iUtwo; subst e
  --> ⊢ Utwo 0 = Utwo 0
  rfl
end My
end
end

-- Module Wick
section
noncomputable section
namespace My.Wick
open QM QM.CI Finset
abbrev En := Module.End ℝ CI.Vec
def L1 (n : ℕ) (c : ℕ → En) (w : ℕ → CI.Vec) : CI.Vec := ∑ x ∈ range n, c x (w x)
def L2 (n : ℕ) (c : ℕ → En) (w : ℕ → ℕ → CI.Vec) : CI.Vec := (2⁻¹:ℝ) • L1 n c fun x => L1 n c (w x)
section
variable {n : ℕ} {c : ℕ → En} {a : En}
lemma L1_0 : L1 n c (fun _ => 0) = 0 := by simp [L1]
lemma L2_0 : L2 n c (fun _ _ => 0) = 0 := by simp [L2, L1]
lemma L1_n (w : ℕ → CI.Vec) : L1 n c (fun x => -w x) = -L1 n c w := by simp [L1]
lemma L2_n (w : ℕ → ℕ → CI.Vec) : L2 n c (fun x y => -w x y) = -L2 n c w := by simp [L2, L1]
lemma anti1 (h : ∀ x v, a (c x v) = -c x (a v)) (w) : a (L1 n c w) = -L1 n c fun x => a (w x) := by simp [L1, h]
lemma anti2 (h : ∀ x v, a (c x v) = -c x (a v)) (w) : a (L2 n c w) = L2 n c fun x y => a (w x y) := by simp [L2, anti1 h, L1_n]
lemma car1 {y} (hy : y < n) (h : ∀ x v, a (c x v) = (if y = x then v else 0) - c x (a v)) (w) : a (L1 n c w) = w y - L1 n c fun x => a (w x) := by simp [L1, h, hy]
lemma car2 {y} (hy : y < n) (h : ∀ x v, a (c x v) = (if y = x then v else 0) - c x (a v)) {w : ℕ → ℕ → CI.Vec} (z : ∀ x y, a (w x y) = 0) (s : ∀ x, w x y = -w y x) : a (L2 n c w) = L1 n c (w y) := by
  simp only [L2, map_smul, car1 hy h, z, L1_0, sub_zero, s, L1_n]; /-> ⊢ 2⁻¹ • (L1 n c (w y) - -L1 n c (w y)) = L1 n c (w y) -/ module
end
structure St where
  n : ℕ
  t : ℕ → ℕ → ℕ → ℕ → ℝ
  ta : ∀ a b i j, t a b i j = -t b a i j
  ti : ∀ a b i j, t a b i j = -t a b j i
variable (S : St)
def Hc (i : ℕ) : En := ann (S.n+i)
def Ha (i : ℕ) : En := cre (S.n+i)
def Φ : CI.Vec := basis (Ico S.n (S.n+24))
def V00 (a b i j : ℕ) := S.t a b i j • Φ S
def V01 (a b i : ℕ) := L1 24 (Hc S) (V00 S a b i)
def V02 (a b : ℕ) := L2 24 (Hc S) (V00 S a b)
def V10 (a i j : ℕ) := L1 S.n cre (V00 S a · i j)
def V11 (a i : ℕ) := L1 S.n cre (V01 S a · i)
def V12 (a : ℕ) := L1 S.n cre (V02 S a)
def V20 (i j : ℕ) := L2 S.n cre (V00 S · · i j)
def V21 (i : ℕ) := L2 S.n cre (V01 S · · i)
def V22 := L2 S.n cre (V02 S)
def Ψ := Φ S + V22 S
set_option quotPrecheck false in
local notation "⟪" u ", " v "⟫" => dot (St.n S+24) u v
variable {a b c d i j k l : ℕ}
lemma aH (a i v) : ann a (Hc S i v) = -Hc S i (ann a v) := ann_ann ..
lemma Hcre (i a v) : Ha S i (cre a v) = -cre a (Ha S i v) := cre_cre ..
lemma HH (i j v) : Ha S i (Hc S j v) = (if i = j then v else 0) - Hc S j (Ha S i v) := by simp [Ha, Hc, ann_cre, eq_comm]
lemma aΦ (h : a < S.n) : ann a (Φ S) = 0 := by rw [Φ, ann_basis, if_neg (by simp; /-> ⊢ S.n ≤ a → S.n + 24 ≤ a -/ omega)]
lemma hΦ (h : i < 24) : Ha S i (Φ S) = 0 := by rw [Φ, Ha, cre_basis, if_pos (by simp; /-> ⊢ i < 24 -/ omega)]
lemma dH (h : i < 24) (u v) : ⟪Hc S i u, v⟫ = ⟪u, Ha S i v⟫ := by rw [dot_comm, Hc, ← dot_cre (by omega), dot_comm, Ha]
lemma dH' (h : i < 24) (u v) : ⟪u, Hc S i v⟫ = ⟪Ha S i u, v⟫ := by rw [dot_comm, dH S h, dot_comm]
lemma a00 (h : c < S.n) : ann c (V00 S a b i j) = 0 := by simp [V00, aΦ S h]
lemma a01 (h : c < S.n) : ann c (V01 S a b i) = 0 := by simp [V01, anti1 (aH S c), a00 S h, L1_0]
lemma a02 (h : c < S.n) : ann c (V02 S a b) = 0 := by simp [V02, anti2 (aH S c), a00 S h, L2_0]
lemma a10 (h : b < S.n) : ann b (V10 S a i j) = V00 S a b i j := by simp [V10, car1 h (ann_cre b), a00 S h, L1_0]
lemma a11 (h : b < S.n) : ann b (V11 S a i) = V01 S a b i := by simp [V11, car1 h (ann_cre b), a01 S h, L1_0]
lemma a12 (h : b < S.n) : ann b (V12 S a) = V02 S a b := by simp [V12, car1 h (ann_cre b), a02 S h, L1_0]
lemma s00 (a b) : V00 S a b = fun i j => -V00 S b a i j := by funext i j; /-> i j : ℕ  ⊢ V00 S a b i j = -V00 S b a i j -/ rw [V00, S.ta, neg_smul, V00]
lemma a20 (h : a < S.n) : ann a (V20 S i j) = V10 S a i j := car2 h (ann_cre a) (fun _ _ => a00 S h) fun x => by simp only [s00 S x a]
lemma a21 (h : a < S.n) : ann a (V21 S i) = V11 S a i := car2 h (ann_cre a) (fun _ _ => a01 S h) fun x => by simp only [V01, s00 S x a, L1_n]
lemma aΨ (h : a < S.n) : ann a (Ψ S) = V12 S a := by
  rw [Ψ, map_add, aΦ S h, zero_add]; /-> ⊢ (ann a) (V22 S) = V12 S a -/ exact car2 h (ann_cre a) (fun _ _ => a02 S h) fun x => by simp only [V02, s00 S x a, L2_n]
lemma h00 (h : k < 24) : Ha S k (V00 S a b i j) = 0 := by simp [V00, hΦ S h]
lemma h01 (h : j < 24) : Ha S j (V01 S a b i) = V00 S a b i j := by simp [V01, car1 h (HH S j), h00 S h, L1_0]
lemma h02 (h : i < 24) : Ha S i (V02 S a b) = V01 S a b i := car2 h (HH S i) (fun _ _ => h00 S h) fun x => by rw [V00, S.ti, neg_smul, V00]
lemma h12 (h : i < 24) : Ha S i (V12 S a) = -V11 S a i := by simp only [V12, V11, anti1 (Hcre S i), h02 S h]
lemma h21 (h : j < 24) : Ha S j (V21 S i) = V20 S i j := by simp only [V21, V20, anti2 (Hcre S j), h01 S h]
lemma hΨ (h : i < 24) : Ha S i (Ψ S) = V21 S i := by simp only [Ψ, map_add, hΦ S h, zero_add, V22, V21, anti2 (Hcre S i), h02 S h]
lemma dP {w : ℕ → CI.Vec} {v} {f : ℕ → ℝ} (h : ∀ x < S.n, ⟪w x, ann x v⟫ = f x) : ⟪L1 S.n cre w, v⟫ = ∑ x ∈ range S.n, f x := by
  rw [L1, map_sum, LinearMap.sum_apply]; /-> ⊢ ∑ d ∈ range S.n, ((dot (S.n + 24)) ((cre d) (w d))) v = ∑ x ∈ range S.n, f x -/ exact sum_congr rfl fun x hx => by rw [mem_range] at hx; /-> x : ℕ;  hx : x < S.n  ⊢ ((dot (S.n + 24)) ((cre x) (w x))) v = f x -/ rw [dot_cre (by omega), h x hx]
lemma dQ {w : ℕ → CI.Vec} {v} {f : ℕ → ℝ} (h : ∀ x < 24, ⟪w x, Ha S x v⟫ = f x) : ⟪L1 24 (Hc S) w, v⟫ = ∑ x ∈ range 24, f x := by
  rw [L1, map_sum, LinearMap.sum_apply]; /-> ⊢ ∑ d ∈ range 24, ((dot (S.n + 24)) ((Hc S d) (w d))) v = ∑ x ∈ range 24, f x -/ exact sum_congr rfl fun x hx => by rw [mem_range] at hx; /-> x : ℕ;  hx : x < 24  ⊢ ((dot (S.n + 24)) ((Hc S x) (w x))) v = f x -/ rw [dH S hx, h x hx]
lemma d2 {u v x} (h : ⟪u, v⟫ = x) : ⟪(2⁻¹:ℝ) • u, v⟫ = 2⁻¹ * x := by simp [h]
lemma ΦΦ : ⟪Φ S, Φ S⟫ = 1 := by rw [Φ, dot_basis (by intro x; simp)]; /-> ⊢ basis (Ico S.n (S.n + 24)) (Ico S.n (S.n + 24)) = 1 -/ simp [basis]
lemma d00 : ⟪V00 S a b i j, V00 S c d k l⟫ = S.t a b i j * S.t c d k l := by simp [V00, ΦΦ, mul_comm]
lemma d01 : ⟪V01 S a b i, V01 S c d k⟫ = ∑ j ∈ range 24, S.t a b i j * S.t c d k j := dQ S fun _ h => by rw [h01 S h, d00]
lemma d02 : ⟪V02 S a b, V02 S c d⟫ = 2⁻¹ * ∑ i ∈ range 24, ∑ j ∈ range 24, S.t a b i j * S.t c d i j := d2 S <| dQ S fun _ h => by rw [h02 S h]; /-> ⊢ ((dot (S.n + 24)) (L1 24 (Hc S) (V00 S a b x✝))) (V01 S c d x✝) = ∑ j ∈ range 24, S.t a b x✝ j * S.t c d x✝ j -/ exact d01 S
lemma d11 : ⟪V11 S a i, V11 S c k⟫ = ∑ b ∈ range S.n, ∑ j ∈ range 24, S.t a b i j * S.t c b k j := dP S fun _ h => by rw [a11 S h, d01]
lemma d12 : ⟪V12 S a, V12 S c⟫ = ∑ b ∈ range S.n, 2⁻¹ * ∑ i ∈ range 24, ∑ j ∈ range 24, S.t a b i j * S.t c b i j := dP S fun _ h => by rw [a12 S h, d02]
lemma d20 : ⟪V20 S i j, V20 S k l⟫ = 2⁻¹ * ∑ a ∈ range S.n, ∑ b ∈ range S.n, S.t a b i j * S.t a b k l := d2 S <| dP S fun _ h => by
  --> ⊢ ((dot (S.n + 24)) (L1 S.n cre ((fun x1 x2 => V00 S x1 x2 i j) x✝))) ((ann x✝) (V20 S k l)) = ∑ b ∈ range S.n, S.t x✝ b i j * S.t x✝ b k l
  rw [a20 S h]; /-> ⊢ … (V10 S x✝ k l) = … -/ exact dP S fun _ h => by rw [a10 S h, d00]
lemma d21 : ⟪V21 S i, V21 S k⟫ = 2⁻¹ * ∑ a ∈ range S.n, ∑ b ∈ range S.n, ∑ j ∈ range 24, S.t a b i j * S.t a b k j := d2 S <| dP S fun _ h => by rw [a21 S h]; /-> ⊢ ((dot (S.n + 24)) (L1 S.n cre ((fun x1 x2 => V01 S x1 x2 i) x✝))) (V11 S x✝ k) = ∑ b ∈ range S.n, ∑ j ∈ range 24, S.t x✝ b i j * S.t x✝ b k j -/ exact d11 S
lemma ΨΦ : ⟪Ψ S, Φ S⟫ = 1 := by
  have : ⟪V22 S, Φ S⟫ = 2⁻¹ * ∑ _a ∈ range S.n, 0 := d2 S <| dP S fun _ h => by simp [aΦ S h]
  simp [Ψ, ΦΦ, this]
lemma ΨΨ : ⟪Ψ S, Ψ S⟫ = 1 + 2⁻¹ * ∑ a ∈ range S.n, ⟪V12 S a, V12 S a⟫ := by
  nth_rw 1 [Ψ]; rw [map_add, LinearMap.add_apply, dot_comm, ΨΦ]; congr 1
  --> ⊢ ((dot (S.n + 24)) (V22 S)) (Ψ S) = 2⁻¹ * ∑ a ∈ range S.n, ((dot (S.n + 24)) (V12 S a)) (V12 S a)
  exact d2 S <| dP S fun _ h => by rw [aΨ S h]; /-> x✝ : ℕ;  h : x✝ < S.n  ⊢ ((dot (S.n + 24)) (L1 S.n cre (V02 S x✝))) (V12 S x✝) = ((dot (S.n + 24)) (V12 S x✝)) (V12 S x✝) -/ rfl
def g1 (p q : ℕ) := ⟪ann p (Ψ S), ann q (Ψ S)⟫
def g2 (p q r s : ℕ) := ⟪ann r (ann p (Ψ S)), ann s (ann q (Ψ S))⟫
lemma g2_a (p q r s) : g2 S p q r s = g2 S q p s r := dot_comm ..
lemma g2_b (p q r s) : g2 S p q r s = g2 S r s p q := by rw [g2, ann_ann r, ann_ann s]; /-> ⊢ ((dot (S.n + 24)) (-(ann p) ((ann r) (Ψ S)))) (-(ann q) ((ann s) (Ψ S))) = g2 S r s p q -/ simp [g2]
lemma dHH (hi : i < 24) (hj : j < 24) (u v) : ⟪Hc S i u, Hc S j v⟫ = (if i = j then ⟪u, v⟫ else 0) - ⟪Ha S j u, Ha S i v⟫ := by
  rw [dH S hi, HH, map_sub, dH' S hj]; /-> ⊢ ((dot (S.n + 24)) u) (if i = j then v else 0) - … = (if i = j then ((dot (S.n + 24)) u) v else 0) - ((dot (S.n + 24)) ((Ha S j) u)) ((Ha S i) v) -/ split_ifs <;> simp
lemma z1 {w v} (h : ∀ x < S.n, ann x v = 0) : ⟪L1 S.n cre w, v⟫ = 0 := (dP S (f := fun _ => 0) fun x hx => by simp [h x hx]).trans sum_const_zero
lemma z2 {w v} (h : ∀ x < 24, Ha S x v = 0) : ⟪L1 24 (Hc S) w, v⟫ = 0 := (dQ S (f := fun _ => 0) fun x hx => by simp [h x hx]).trans sum_const_zero
lemma z3 : ⟪V02 S a b, V01 S c d i⟫ = 0 := (d2 S <| dQ S (f := fun _ => 0) fun x hx => by rw [h01 S hx]; exact z2 S fun _ => h00 S).trans (by simp)
lemma g1_vo (ha : a < S.n) (hi : i < 24) : g1 S (S.n+i) a = 0 := by
  rw [g1, ← Hc, aΨ S ha, dH S hi, h12 S hi, map_neg, neg_eq_zero, dot_comm]
  --> ⊢ ((dot (S.n + 24)) (V11 S a i)) (Ψ S) = 0
  exact (dP S (f := fun _ => 0) fun x hx => by rw [aΨ S hx, dot_comm]; exact z1 S fun _ => a01 S).trans sum_const_zero
lemma g1_vv (ha : a < S.n) (hb : b < S.n) : g1 S a b = ⟪V12 S a, V12 S b⟫ := by rw [g1, aΨ S ha, aΨ S hb]
lemma g1_oo (hi : i < 24) (hj : j < 24) : g1 S (S.n+i) (S.n+j) = (if i = j then ⟪Ψ S, Ψ S⟫ else 0) - ⟪V21 S j, V21 S i⟫ := by
  rw [g1, ← Hc, ← Hc, dHH S hi hj, hΨ S hi, hΨ S hj]
lemma vvvv (ha : a < S.n) (hb : b < S.n) (hc : c < S.n) (hd : d < S.n) : g2 S a b c d = ⟪V02 S a c, V02 S b d⟫ := by rw [g2, aΨ S ha, aΨ S hb, a12 S hc, a12 S hd]
lemma vvov (ha : a < S.n) (hb : b < S.n) (hi : i < 24) (hd : d < S.n) : g2 S a b (S.n+i) d = 0 := by
  rw [g2, aΨ S ha, aΨ S hb, a12 S hd, ← Hc, dH S hi, h02 S hi]; /-> ⊢ ((dot (S.n + 24)) (V12 S a)) (V01 S b d i) = 0 -/ exact z1 S fun _ => a01 S
lemma vvoo (ha : a < S.n) (hb : b < S.n) (hi : i < 24) (hj : j < 24) : g2 S a b (S.n+i) (S.n+j) = (if i = j then ⟪V12 S a, V12 S b⟫ else 0) - ⟪V11 S a j, V11 S b i⟫ := by
  rw [g2, aΨ S ha, aΨ S hb, ← Hc, ← Hc, dHH S hi hj, h12 S hi, h12 S hj]; /-> ⊢ … - ((dot (S.n + 24)) (-V11 S a j)) (-V11 S b i) = (if i = j then ((dot (S.n + 24)) (V12 S a)) (V12 S b) else 0) - … -/ simp
lemma voov (ha : a < S.n) (hb : b < S.n) (hi : i < 24) (hj : j < 24) : g2 S a (S.n+j) (S.n+i) b = ⟪V11 S a j, V11 S b i⟫ - (if i = j then ⟪V12 S a, V12 S b⟫ else 0) := by
  rw [g2, ann_ann b, map_neg, ← g2, vvoo S ha hb hi hj, neg_sub]
lemma vovo (ha : a < S.n) (hb : b < S.n) (hi : i < 24) (hj : j < 24) : g2 S a (S.n+i) b (S.n+j) = S.t a b j i := by
  rw [g2, aΨ S ha, a12 S hb, ← Hc, ← Hc, dH' S hj, dH' S hi, h02 S hj, h01 S hi, dot_comm]; /-> ⊢ ((dot (S.n + 24)) (Ψ S)) (V00 S a b j i) = S.t a b j i -/ simp [V00, ΨΦ]
lemma vooo (ha : a < S.n) (hi : i < 24) (hj : j < 24) (hk : k < 24) : g2 S a (S.n+i) (S.n+j) (S.n+k) = 0 := by
  have x := g1_vo S ha hi
  --> x : g1 S (S.n + i) a = 0
  rw [g1, dot_comm, ← Hc] at x
  --> x : ((dot (S.n + 24)) ((ann a) (Ψ S))) ((Hc S i) (Ψ S)) = 0
  have y : ⟪V11 S a k, Ψ S⟫ = 0 := by
    have := g1_vo S ha hk
    --> this : g1 S (S.n + k) a = 0
    rwa [g1, ← Hc, aΨ S ha, dH S hk, h12 S hk, map_neg, neg_eq_zero, dot_comm] at this
  have z : ⟪V11 S a k, Hc S i (V21 S j)⟫ = 0 := (dP S (f := fun _ => 0) fun x hx => by
    --> x : ℕ;  hx : x < S.n  ⊢ ((dot (S.n + 24)) (V01 S a x k)) ((ann x) ((Hc S i) (V21 S j))) = 0
    rw [aH, a21 S hx, map_neg, dH' S hi, h01 S hi, neg_eq_zero, dot_comm]; exact z1 S fun _ => a00 S).trans sum_const_zero
  rw [g2, ← Hc, ← Hc, ← Hc, dHH S hj hk, x, aΨ S ha, h12 S hk, HH, hΨ S hj]; /-> ⊢ (if j = k then 0 else 0) - ((dot (S.n + 24)) (-V11 S a k)) ((if j = i then Ψ S else 0) - (Hc S i) (V21 S j)) = 0 -/ split_ifs <;> simp [y, z]
lemma Ψ_mem (ev : S.n % 2 = 0) (h : ∀ a b i j, S.t a b i j = 0 ∨ (a%2 = i%2 ∧ b%2 = j%2) ∨ (a%2 = j%2 ∧ b%2 = i%2)) : Ψ S ∈ sector (S.n+24) (· % 2) 12 12 := by
  have m : Φ S ∈ sector (S.n+24) (· % 2) 12 12 := by
    have e : Ico S.n (S.n+24) = (range 24).map (addLeftEmbedding S.n) := by rw [range_eq_Ico, map_add_left_Ico]; /-> ⊢ Ico S.n (S.n + 24) = Ico (S.n + 0) (S.n + 24) -/ rfl
    have k (x) : (S.n+x)%2 = x%2 := by omega
    refine basis_mem ⟨by intro x; simp, by simp, ?_, ?_⟩ <;> rw [e, filter_map, card_map] <;> simp only [Function.comp_def, addLeftEmbedding_apply, k] <;> decide
  refine add_mem m ?_
  --> ⊢ V22 S ∈ sector (S.n + 24) (fun x => x % 2) 12 12
  simp only [V22, V02, L2, L1, V00, map_sum, map_smul]
  --> ⊢ 2⁻¹ • ∑ x ∈ range S.n, ∑ x_1 ∈ range S.n, 2⁻¹ • ∑ x_2 ∈ range 24, ∑ x_3 ∈ range 24, S.t x x_1 x_2 x_3 • (cre x) ((cre x_1) ((Hc S x_2) ((Hc S x_3) (Φ S)))) ∈ …
  refine Submodule.smul_mem _ _ (sum_mem fun a ha => sum_mem fun b hb => Submodule.smul_mem _ _ (sum_mem fun i _ => sum_mem fun j _ => ?_))
  --> a : ℕ;  ha : a ∈ range S.n;  b : ℕ;  hb : b ∈ range S.n;  i : ℕ;  x✝¹ : i ∈ range 24;  j : ℕ
  --> x✝ : j ∈ range 24
  --> ⊢ S.t a b i j • (cre a) ((cre b) ((Hc S i) ((Hc S j) (Φ S)))) ∈ sector (S.n + 24) (fun x => x % 2) 12 12
  rw [mem_range] at ha hb
  --> ha : a < S.n;  hb : b < S.n
  have k (i j) (e : a%2 = i%2 ∧ b%2 = j%2) : cre a (cre b (Hc S i (Hc S j (Φ S)))) ∈ sector (S.n+24) (· % 2) 12 12 := by
    have := excite_mem (p := a) (q := S.n+i) (excite_mem (p := b) (q := S.n+j) m (by omega) (by omega)) (by omega) (by omega)
    --> this : (cre a) ((ann (S.n + i)) ((cre b) ((ann (S.n + j)) (Φ S)))) ∈ sector (S.n + 24) (fun x => x % 2) 12 12
    rw [ann_cre, if_neg (by omega)] at this; /-> this : (cre a) (0 - (cre b) ((ann (S.n + i)) ((ann (S.n + j)) (Φ S)))) ∈ sector (S.n + 24) (fun x => x % 2) 12 12 -/ simpa [Hc] using this
  rcases h a b i j with e|e|e
  --> e : S.t a b i j = 0
  · simp [e]
  --> e : a % 2 = i % 2 ∧ b % 2 = j % 2
  · exact Submodule.smul_mem _ _ (k _ _ e)
  --> e : a % 2 = j % 2 ∧ b % 2 = i % 2
  · refine Submodule.smul_mem _ _ ?_
    --> ⊢ (cre a) ((cre b) ((Hc S i) ((Hc S j) (Φ S)))) ∈ sector (S.n + 24) (fun x => x % 2) 12 12
    rw [show Hc S i (Hc S j _) = _ from aH ..]; /-> ⊢ (cre a) ((cre b) (-(Hc S j) ((ann (S.n + i)) (Φ S)))) ∈ sector (S.n + 24) (fun x => x % 2) 12 12 -/ simpa [Hc] using k _ _ e
end My.Wick

namespace My
open QM QM.CI Finset Wick
open SpinOrbitals (δ)
variable (n : ℕ) (t : ℕ → ℕ → ℕ → ℕ → ℝ) (ts : ∀ a b i j, t a b i j = t b a j i)
def mkS : St := ⟨n*2, fun a b i j => (if a%2 = i%2 ∧ b%2 = j%2 then t (a/2) (b/2) (i/2) (j/2) else 0) - if a%2 = j%2 ∧ b%2 = i%2 then t (a/2) (b/2) (j/2) (i/2) else 0,
  fun a b i j => by simp only [neg_sub, ts (a/2) (b/2), and_comm], fun a b i j => by simp only [neg_sub]⟩
def k4 (x x' y y' : ℝ) := x*(2*y-y') + x'*(2*y'-y)
def GV (a b : ℕ) := ∑ c ∈ range n, ∑ i ∈ range 12, ∑ j ∈ range 12, k4 (t a c i j) (t a c j i) (t b c i j) (t b c j i)
def GO (i j k l : ℕ) := ∑ a ∈ range n, ∑ b ∈ range n, k4 (t a b i j) (t a b j i) (t a b k l) (t a b l k)
def GH (i k : ℕ) := ∑ j ∈ range 12, GO n t i j k j
def R1 (a i b j : ℕ) := ∑ c ∈ range n, ∑ k ∈ range 12, k4 (t a c i k) (t a c k i) (t b c j k) (t b c k j)
def R2 (a i b j : ℕ) := ∑ c ∈ range n, ∑ k ∈ range 12, (2*t a c i k - t a c k i) * (2*t b c j k - t b c k j)
def NN := 1 + 2⁻¹ * ∑ a ∈ range n, GV n t a a
def EN (c : ℝ) (h : ℕ → ℕ → ℝ) (g : ℕ → ℕ → ℕ → ℕ → ℝ) := c * NN n t + ∑ a ∈ range n, ∑ b ∈ range n, h a b * GV n t a b
  + ∑ i ∈ range 12, ∑ j ∈ range 12, h (n+i) (n+j) * (2 * δ i j * NN n t - GH n t j i)
  + (∑ a ∈ range n, ∑ b ∈ range n, ∑ c ∈ range n, ∑ d ∈ range n, g a b c d * ∑ i ∈ range 12, ∑ j ∈ range 12, k4 (t a c i j) (t a c j i) (t b d i j) (t b d j i))/2
  + ∑ a ∈ range n, ∑ b ∈ range n, ∑ i ∈ range 12, ∑ j ∈ range 12, (g a b (n+i) (n+j) * (2 * (δ i j * GV n t a b - R1 n t a j b i))
    + g a (n+i) (n+j) b * (2 * R2 n t a i b j - δ j i * GV n t a b) + g a (n+i) b (n+j) * (2 * (t a b j i - 2 * t a b i j)))
  + (∑ i ∈ range 12, ∑ j ∈ range 12, ∑ k ∈ range 12, ∑ l ∈ range 12, g (n+i) (n+j) (n+k) (n+l) *
    ((2 * δ k l * (2 * δ i j * NN n t - GH n t j i)) - δ k j * (2 * δ l i * NN n t - GH n t l i) + δ l i * GH n t j k - 2 * δ i j * GH n t l k + GO n t l j k i))/2
set_option quotPrecheck false in
local notation "S" => mkS n t ts
lemma St_t (a b i j s1 s2 s3 s4) : (S).t (so a s1) (so b s2) (so i s3) (so j s4) = (if s1 = s3 ∧ s2 = s4 then t a b i j else 0) - if s1 = s4 ∧ s2 = s3 then t a b j i else 0 := by
  simp only [mkS, so_mod, so_div, Fin.val_inj]
lemma sumV (f : ℕ → ℝ) : ∑ p ∈ range (S).n, f p = ∑ p ∈ range n, ∑ s, f (so p s) := sum_so n f
lemma sumO (f : ℕ → ℝ) : ∑ p ∈ range 24, f p = ∑ p ∈ range 12, ∑ s, f (so p s) := sum_so 12 f
lemma sGV (a b s u) : dot ((S).n+24) (V12 S (so a s)) (V12 S (so b u)) = if s = u then 2⁻¹ * GV n t a b else 0 := by
  rw [← zero_mul (GV n t a b), ← ite_mul]
  --> ⊢ ((dot (S.n + 24)) (V12 S (so a s))) (V12 S (so b u)) = (if s = u then 2⁻¹ else 0) * GV n t a b
  simp only [d12, sumV, sumO, St_t, GV, mul_sum, sum_comm (s := (univ : Finset (Fin 2))) (t := range _)]
  --> ⊢ ∑ x ∈ range n, ∑ x_1 ∈ range 12, ∑ y ∈ range 12, ∑ x_2, ∑ x_3, ∑ x_4, 2⁻¹ * (((if s = x_3 ∧ x_2 = x_4 then t a x x_1 y else 0) - if s = x_4 ∧ x_2 = x_3 then t a x y x_1 else 0) * ((if u = x_3 ∧ x_2 = x_4 then t b x x_1 y else 0) - if u = x_4 ∧ x_2 = x_3 then t b x y x_1 else 0)) = ∑ x ∈ range n, ∑ x_1 ∈ range 12, ∑ i ∈ range 12, (if s = u then 2⁻¹ else 0) * k4 (t a x x_1 i) (t a x i x_1) (t b x x_1 i) (t b x i x_1)
  iterate 3 refine sum_congr rfl fun _ _ => ?_
  --> x✝⁴ : x✝⁵ ∈ range n;  x✝² : x✝³ ∈ range 12;  x✝ : x✝¹ ∈ range 12
  --> ⊢ ∑ x, ∑ x_1, ∑ x_2, 2⁻¹ * (((if s = x_1 ∧ x = x_2 then t a x✝⁵ x✝³ x✝¹ else 0) - if s = x_2 ∧ x = x_1 then t a x✝⁵ x✝¹ x✝³ else 0) * ((if u = x_1 ∧ x = x_2 then t b x✝⁵ x✝³ x✝¹ else 0) - if u = x_2 ∧ x = x_1 then t b x✝⁵ x✝¹ x✝³ else 0)) = (if s = u then 2⁻¹ else 0) * k4 (t a x✝⁵ x✝³ x✝¹) (t a x✝⁵ x✝¹ x✝³) (t b x✝⁵ x✝³ x✝¹) (t b x✝⁵ x✝¹ x✝³)
  fin_cases s <;> fin_cases u <;> simp [k4] <;> ring
lemma sGH (i j s u) : dot ((S).n+24) (V21 S (so i s)) (V21 S (so j u)) = if s = u then 2⁻¹ * GH n t i j else 0 := by
  rw [← zero_mul (GH n t i j), ← ite_mul]
  --> ⊢ ((dot (S.n + 24)) (V21 S (so i s))) (V21 S (so j u)) = (if s = u then 2⁻¹ else 0) * GH n t i j
  simp only [d21, sumV, sumO, St_t, GH, GO, mul_sum, sum_comm (s := (univ : Finset (Fin 2))) (t := range _), sum_comm (s := range 12) (t := range n)]
  iterate 3 refine sum_congr rfl fun _ _ => ?_
  --> x✝⁴ : x✝⁵ ∈ range n;  x✝² : x✝³ ∈ range n;  x✝ : x✝¹ ∈ range 12
  --> ⊢ ∑ x, ∑ x_1, ∑ i_1, 2⁻¹ * (((if x = s ∧ x_1 = i_1 then t x✝⁵ x✝³ i x✝¹ else 0) - if x = i_1 ∧ x_1 = s then t x✝⁵ x✝³ x✝¹ i else 0) * ((if x = u ∧ x_1 = i_1 then t x✝⁵ x✝³ j x✝¹ else 0) - if x = i_1 ∧ x_1 = u then t x✝⁵ x✝³ x✝¹ j else 0)) = (if s = u then 2⁻¹ else 0) * k4 (t x✝⁵ x✝³ i x✝¹) (t x✝⁵ x✝³ x✝¹ i) (t x✝⁵ x✝³ j x✝¹) (t x✝⁵ x✝³ x✝¹ j)
  fin_cases s <;> fin_cases u <;> simp [k4] <;> ring
lemma sNN : dot ((S).n+24) (Ψ S) (Ψ S) = NN n t := by
  rw [ΨΨ, sumV, NN]; congr 2; /-> ⊢ ∑ p ∈ range n, ∑ s, ((dot (S.n + 24)) (V12 S (so p s))) (V12 S (so p s)) = ∑ a ∈ range n, GV n t a a -/ exact sum_congr rfl fun _ _ => by simp [sGV]
def D2 (p q r s : ℕ) := ∑ x, ∑ y, g2 S (so p x) (so q x) (so r y) (so s y)
lemma element_eq (c : ℝ) (h : ℕ → ℕ → ℝ) (g : ℕ → ℕ → ℕ → ℕ → ℝ) (ga : ∀ p q r s, g p q r s = g q p s r) (gb : ∀ p q r s, g p q r s = g r s p q) :
    CI.element ((S).n+24) (· % 2) c (fun p q => h (p/2) (q/2)) (fun p q r s => g (p/2) (q/2) (r/2) (s/2)) (Ψ S) (Ψ S) = EN n t c h g := by
  have sA (f : ℕ → ℝ) : ∑ p ∈ range ((S).n+24), f p = ∑ p ∈ range (n+12), ∑ s, f (so p s) := by rw [← sum_so, add_mul]; /-> ⊢ ∑ p ∈ range (S.n + 24), f p = ∑ p ∈ range (n * 2 + 12 * 2), f p -/ rfl
  have oo (i s) : so (n+i) s = (S).n + so i s := by simp only [so, mkS]; /-> ⊢ 2 * (n + i) + ↑s = n * 2 + (2 * i + ↑s) -/ omega
  have lv {a} (h : a ∈ range n) (s) : so a s < (S).n := so_lt (mem_range.1 h) s
  have lo {a} (h : a ∈ range 12) (s) : so a s < 24 := so_lt (mem_range.1 h) s
  trans c * NN n t + ∑ p ∈ range (n+12), ∑ q ∈ range (n+12), h p q * ∑ x, g1 S (so p x) (so q x) + (∑ p ∈ range (n+12), ∑ q ∈ range (n+12), ∑ r ∈ range (n+12), ∑ s ∈ range (n+12), g p q r s * D2 n t ts p q r s)/2
  --> ⊢ … = c * NN n t + ∑ p ∈ range (n + 12), ∑ q ∈ range (n + 12), h p q * ∑ x, g1 S (so p x) (so q x) + (∑ p ∈ range (n + 12), ∑ q ∈ range (n + 12), ∑ r ∈ range (n + 12), ∑ s ∈ range (n + 12), g p q r s * D2 n t ts p q r s) / 2
  · simp only [CI.element, sNN, sA, so_mod, so_div, sum_comm (s := (univ : Finset (Fin 2))) (t := range _)]
    congr 2
    --> ⊢ ∑ x ∈ range (n + 12), ∑ y ∈ range (n + 12), ∑ x_1, ∑ x_2, (if ↑x_1 = ↑x_2 then h x y else 0) * ((dot (S.n + 24)) ((ann (so x x_1)) (Ψ S))) ((ann (so y x_2)) (Ψ S)) = …
    · iterate 2 refine sum_congr rfl fun _ _ => ?_
      --> x✝² : x✝³ ∈ range (n + 12);  x✝ : x✝¹ ∈ range (n + 12)
      --> ⊢ ∑ x, ∑ x_1, (if ↑x = ↑x_1 then h x✝³ x✝¹ else 0) * ((dot (S.n + 24)) ((ann (so x✝³ x)) (Ψ S))) ((ann (so x✝¹ x_1)) (Ψ S)) = h x✝³ x✝¹ * ∑ x, g1 S (so x✝³ x) (so x✝¹ x)
      simp [g1, mul_add]
    --> ⊢ ∑ x ∈ range (n + 12), ∑ x_1 ∈ range (n + 12), ∑ x_2 ∈ range (n + 12), ∑ y ∈ range (n + 12), ∑ x_3, ∑ x_4, ∑ x_5, ∑ x_6, (if ↑x_3 = ↑x_4 ∧ ↑x_5 = ↑x_6 then g x x_1 x_2 y else 0) * ((dot (S.n + 24)) ((ann (so x_2 x_5)) ((ann (so x x_3)) (Ψ S)))) ((ann (so y x_6)) ((ann (so x_1 x_4)) (Ψ S))) = ∑ p ∈ range (n + 12), …
    · iterate 4 refine sum_congr rfl fun _ _ => ?_
      --> x✝⁶ : x✝⁷ ∈ range (n + 12);  x✝⁴ : x✝⁵ ∈ range (n + 12);  x✝² : x✝³ ∈ range (n + 12)
      --> x✝ : x✝¹ ∈ range (n + 12)
      --> ⊢ ∑ x, ∑ x_1, ∑ x_2, ∑ x_3, (if ↑x = ↑x_1 ∧ ↑x_2 = ↑x_3 then g x✝⁷ x✝⁵ x✝³ x✝¹ else 0) * ((dot (S.n + 24)) ((ann (so x✝³ x_2)) ((ann (so x✝⁷ x)) (Ψ S)))) ((ann (so x✝¹ x_3)) ((ann (so x✝⁵ x_1)) (Ψ S))) = g x✝⁷ x✝⁵ x✝³ x✝¹ * D2 n t ts x✝⁷ x✝⁵ x✝³ x✝¹
      simp [D2, g2, mul_add]
  --> ⊢ c * NN n t + ∑ p ∈ range (n + 12), ∑ q ∈ range (n + 12), h p q * ∑ x, g1 S (so p x) (so q x) + (∑ p ∈ range (n + 12), ∑ q ∈ range (n + 12), ∑ r ∈ range (n + 12), ∑ s ∈ range (n + 12), g p q r s * D2 n t ts p q r s) / 2 = EN n t c h g
  have one : ∑ p ∈ range (n+12), ∑ q ∈ range (n+12), h p q * ∑ x, g1 S (so p x) (so q x) = ∑ a ∈ range n, ∑ b ∈ range n, h a b * GV n t a b + ∑ i ∈ range 12, ∑ j ∈ range 12, h (n+i) (n+j) * (2 * δ i j * NN n t - GH n t j i) := by
    rw [sum_range_add]; congr 1 <;> refine sum_congr rfl fun a ha => ?_ <;> rw [sum_range_add]
    --> a : ℕ;  ha : a ∈ range n
    --> ⊢ ∑ x ∈ range n, h a x * ∑ x_1, g1 S (so a x_1) (so x x_1) + ∑ x ∈ range 12, h a (n + x) * ∑ x_1, g1 S (so a x_1) (so (n + x) x_1) = ∑ b ∈ range n, h a b * GV n t a b
    · rw [sum_eq_zero (s := range 12) fun i hi => by simp only [oo, show ∀ x, g1 S (so a x) ((S).n+so i x) = 0 from fun x => (dot_comm ..).trans (g1_vo S (lv ha x) (lo hi x))]; simp, add_zero]
      --> ⊢ ∑ x ∈ range n, h a x * ∑ x_1, g1 S (so a x_1) (so x x_1) = ∑ b ∈ range n, h a b * GV n t a b
      exact sum_congr rfl fun b hb => by simp [g1_vv S (lv ha _) (lv hb _), sGV]
    --> a : ℕ;  ha : a ∈ range 12
    --> ⊢ ∑ x ∈ range n, h (n + a) x * ∑ x_1, g1 S (so (n + a) x_1) (so x x_1) + ∑ x ∈ range 12, h (n + a) (n + x) * ∑ x_1, g1 S (so (n + a) x_1) (so (n + x) x_1) = ∑ j ∈ range 12, h (n + a) (n + j) * (2 * δ a j * NN n t - GH n t j a)
    · rw [sum_eq_zero (s := range n) fun i hi => by simp [oo, g1_vo S (lv hi _) (lo ha _)], zero_add]
      --> ⊢ ∑ x ∈ range 12, h (n + a) (n + x) * ∑ x_1, g1 S (so (n + a) x_1) (so (n + x) x_1) = ∑ j ∈ range 12, h (n + a) (n + j) * (2 * δ a j * NN n t - GH n t j a)
      refine sum_congr rfl fun b hb => congrArg _ ?_
      --> b : ℕ;  hb : b ∈ range 12
      --> ⊢ ∑ x, g1 S (so (n + a) x) (so (n + b) x) = 2 * δ a b * NN n t - GH n t b a
      simp only [oo, g1_oo S (lo ha _) (lo hb _), sNN, sGH, so_inj, δ, and_true, if_true, Fin.sum_univ_two]; /-> ⊢ (if a = b then NN n t else 0) - 2⁻¹ * GH n t b a + ((if a = b then NN n t else 0) - 2⁻¹ * GH n t b a) = (2 * if a = b then 1 else 0) * NN n t - GH n t b a -/ split_ifs <;> ring
  rw [one]
  --> ⊢ c * NN n t + (∑ a ∈ range n, ∑ b ∈ range n, h a b * GV n t a b + ∑ i ∈ range 12, ∑ j ∈ range 12, h (n + i) (n + j) * (2 * δ i j * NN n t - GH n t j i)) + … = EN n t c h g
  obtain ⟨f, hf⟩ : ∃ f : ℕ → ℕ → ℕ → ℕ → ℝ, ∀ p q r s, g p q r s * D2 n t ts p q r s = f p q r s := ⟨_, fun _ _ _ _ => rfl⟩
  have fa (p q r s) : f p q r s = f q p s r := by simp only [← hf, ga p q r s, D2, g2_a S (so p _) (so q _)]
  have fb (p q r s) : f p q r s = f r s p q := by rw [← hf, ← hf, gb, D2, sum_comm]; /-> ⊢ g r s p q * ∑ y, ∑ x, g2 S (so p x) (so q x) (so r y) (so s y) = g r s p q * D2 n t ts r s p q -/ simp only [D2, g2_b S (so p _) (so q _)]
  let I (x : Bool) := range (bif x then n else 12)
  let e (x : Bool) (p : ℕ) := bif x then p else n+p
  let T (x y z w : Bool) := ∑ p ∈ I x, ∑ q ∈ I y, ∑ r ∈ I z, ∑ s ∈ I w, f (e x p) (e y q) (e z r) (e w s)
  have Ta (x y z w) : T x y z w = T y x w z := sum_comm.trans (sum_congr rfl fun _ _ => sum_congr rfl fun _ _ => sum_comm.trans (sum_congr rfl fun _ _ => sum_congr rfl fun _ _ => fa ..))
  have Tb (x y z w) : T x y z w = T z w x y := by
    have := sum_comm (s := I x ×ˢ I y) (t := I z ×ˢ I w) (f := fun a b => f (e x a.1) (e y a.2) (e z b.1) (e w b.2))
    --> this : ∑ x_1 ∈ I x ×ˢ I y, ∑ y_1 ∈ I z ×ˢ I w, f (e x x_1.1) (e y x_1.2) (e z y_1.1) (e w y_1.2) = ∑ y_1 ∈ I z ×ˢ I w, ∑ x_1 ∈ I x ×ˢ I y, f (e x x_1.1) (e y x_1.2) (e z y_1.1) (e w y_1.2)
    simp only [sum_product] at this; refine this.trans ?_
    --> this : ∑ x_1 ∈ I x, ∑ x_2 ∈ I y, ∑ x_3 ∈ I z, ∑ x_4 ∈ I w, f (e x x_1) (e y x_2) (e z x_3) (e w x_4) = ∑ x_1 ∈ I z, ∑ x_2 ∈ I w, ∑ x_3 ∈ I x, ∑ x_4 ∈ I y, f (e x x_3) (e y x_4) (e z x_1) (e w x_2)
    --> ⊢ ∑ x_1 ∈ I z, ∑ x_2 ∈ I w, ∑ x_3 ∈ I x, ∑ x_4 ∈ I y, f (e x x_3) (e y x_4) (e z x_1) (e w x_2) = T z w x y
    iterate 4 refine sum_congr rfl fun _ _ => ?_
    --> x✝⁶ : x✝⁷ ∈ I z;  x✝⁴ : x✝⁵ ∈ I w;  x✝² : x✝³ ∈ I x;  x✝ : x✝¹ ∈ I y
    --> ⊢ f (e x x✝³) (e y x✝¹) (e z x✝⁷) (e w x✝⁵) = f (e z x✝⁷) (e w x✝⁵) (e x x✝³) (e y x✝¹)
    exact fb ..
  have tot : ∑ p ∈ range (n+12), ∑ q ∈ range (n+12), ∑ r ∈ range (n+12), ∑ s ∈ range (n+12), g p q r s * D2 n t ts p q r s = ∑ x, ∑ y, ∑ z, ∑ w, T x y z w := by
    have (F : ℕ → ℝ) : ∑ p ∈ range (n+12), F p = ∑ x, ∑ p ∈ I x, F (e x p) := by rw [Fintype.sum_bool]; /-> ⊢ ∑ p ∈ range (n + 12), F p = ∑ p ∈ I true, F (e true p) + ∑ p ∈ I false, F (e false p) -/ exact sum_range_add ..
    simp only [hf, this, sum_comm (s := I _) (t := (univ : Finset Bool)), T]
  have ev (x y z w) (D : ℕ → ℕ → ℕ → ℕ → ℝ) (k : ∀ p ∈ I x, ∀ q ∈ I y, ∀ r ∈ I z, ∀ s ∈ I w, D2 n t ts (e x p) (e y q) (e z r) (e w s) = D p q r s) :
      T x y z w = ∑ p ∈ I x, ∑ q ∈ I y, ∑ r ∈ I z, ∑ s ∈ I w, g (e x p) (e y q) (e z r) (e w s) * D p q r s :=
    sum_congr rfl fun p hp => sum_congr rfl fun q hq => sum_congr rfl fun r hr => sum_congr rfl fun s hs => by rw [← hf, k p hp q hq r hr s hs]
  have e1 := ev true true true true (fun a b c d => ∑ i ∈ range 12, ∑ j ∈ range 12, k4 (t a c i j) (t a c j i) (t b d i j) (t b d j i)) fun p hp q hq r hr s hs => by
    --> p : ℕ;  hp : p ∈ I true;  q : ℕ;  hq : q ∈ I true;  r : ℕ;  hr : r ∈ I true;  s : ℕ;  hs : s ∈ I true
    --> ⊢ D2 n t ts (e true p) (e true q) (e true r) (e true s) = ∑ i ∈ range 12, ∑ j ∈ range 12, k4 (t p r i j) (t p r j i) (t q s i j) (t q s j i)
    simp only [D2, e, cond, vvvv S (lv hp _) (lv hq _) (lv hr _) (lv hs _), d02, sumO, St_t, mul_sum, sum_comm (s := (univ : Finset (Fin 2))) (t := range _)]
    --> ⊢ ∑ x ∈ range 12, ∑ y ∈ range 12, ∑ x_1, ∑ x_2, ∑ x_3, ∑ i, 2⁻¹ * (((if x_1 = x_3 ∧ x_2 = i then t p r x y else 0) - if x_1 = i ∧ x_2 = x_3 then t p r y x else 0) * ((if x_1 = x_3 ∧ x_2 = i then t q s x y else 0) - if x_1 = i ∧ x_2 = x_3 then t q s y x else 0)) = …
    iterate 2 refine sum_congr rfl fun _ _ => ?_
    --> x✝² : x✝³ ∈ range 12;  x✝ : x✝¹ ∈ range 12
    --> ⊢ ∑ x, ∑ x_1, ∑ x_2, ∑ i, 2⁻¹ * (((if x = x_2 ∧ x_1 = i then t p r x✝³ x✝¹ else 0) - if x = i ∧ x_1 = x_2 then t p r x✝¹ x✝³ else 0) * ((if x = x_2 ∧ x_1 = i then t q s x✝³ x✝¹ else 0) - if x = i ∧ x_1 = x_2 then t q s x✝¹ x✝³ else 0)) = k4 (t p r x✝³ x✝¹) (t p r x✝¹ x✝³) (t q s x✝³ x✝¹) (t q s x✝¹ x✝³)
    simp [k4]; ring
  --> e1 : T true true true true = ∑ p ∈ I true, ∑ q ∈ I true, ∑ r ∈ I true, ∑ s ∈ I true, g (e true p) (e true q) (e true r) (e true s) * ∑ i ∈ range 12, ∑ j ∈ range 12, k4 (t p r i j) (t p r j i) (t q s i j) (t q s j i)
  have e2 := ev true true false true (fun _ _ _ _ => 0) fun p hp q hq r hr s hs => by simp [D2, e, oo, vvov S (lv hp _) (lv hq _) (lo hr _) (lv hs _)]
  --> e2 : T true true false true = ∑ p ∈ I true, ∑ q ∈ I true, ∑ r ∈ I false, ∑ s ∈ I true, g (e true p) (e true q) (e false r) (e true s) * 0
  have e3 := ev true false false false (fun _ _ _ _ => 0) fun p hp q hq r hr s hs => by simp [D2, e, oo, vooo S (lv hp _) (lo hq _) (lo hr _) (lo hs _)]
  --> e3 : T true false false false = ∑ p ∈ I true, ∑ q ∈ I false, ∑ r ∈ I false, ∑ s ∈ I false, g (e true p) (e false q) (e false r) (e false s) * 0
  have e4 := ev true true false false (fun a b i j => 2 * (δ i j * GV n t a b - R1 n t a j b i)) fun p hp q hq r hr s hs => by
    --> p : ℕ;  hp : p ∈ I true;  q : ℕ;  hq : q ∈ I true;  r : ℕ;  hr : r ∈ I false;  s : ℕ
    --> hs : s ∈ I false
    --> ⊢ D2 n t ts (e true p) (e true q) (e false r) (e false s) = 2 * (δ r s * GV n t p q - R1 n t p s q r)
    simp only [D2, e, cond, oo, vvoo S (lv hp _) (lv hq _) (lo hr _) (lo hs _), sum_sub_distrib, mul_sub]; congr 1
    --> ⊢ (∑ x, ∑ x_1, if so r x_1 = so s x_1 then ((dot (S.n + 24)) (V12 S (so p x))) (V12 S (so q x)) else 0) = 2 * (δ r s * GV n t p q)
    · by_cases k : r = s <;> simp [so_inj, sGV, δ, k]
    --> ⊢ ∑ x, ∑ x_1, ((dot (S.n + 24)) (V11 S (so p x) (so s x_1))) (V11 S (so q x) (so r x_1)) = 2 * R1 n t p s q r
    simp only [d11, R1, sumV, sumO, St_t, mul_sum, sum_comm (s := (univ : Finset (Fin 2))) (t := range _)]
    --> ⊢ ∑ x ∈ range n, ∑ y ∈ range 12, ∑ x_1, ∑ x_2, ∑ x_3, ∑ x_4, ((if x_1 = x_2 ∧ x_3 = x_4 then t p x s y else 0) - if x_1 = x_4 ∧ x_3 = x_2 then t p x y s else 0) * ((if x_1 = x_2 ∧ x_3 = x_4 then t q x r y else 0) - if x_1 = x_4 ∧ x_3 = x_2 then t q x y r else 0) = ∑ x ∈ range n, ∑ i ∈ range 12, 2 * k4 (t p x s i) (t p x i s) (t q x r i) (t q x i r)
    iterate 2 refine sum_congr rfl fun _ _ => ?_
    --> x✝² : x✝³ ∈ range n;  x✝ : x✝¹ ∈ range 12
    --> ⊢ ∑ x, ∑ x_1, ∑ x_2, ∑ x_3, ((if x = x_1 ∧ x_2 = x_3 then t p x✝³ s x✝¹ else 0) - if x = x_3 ∧ x_2 = x_1 then t p x✝³ x✝¹ s else 0) * ((if x = x_1 ∧ x_2 = x_3 then t q x✝³ r x✝¹ else 0) - if x = x_3 ∧ x_2 = x_1 then t q x✝³ x✝¹ r else 0) = 2 * k4 (t p x✝³ s x✝¹) (t p x✝³ x✝¹ s) (t q x✝³ r x✝¹) (t q x✝³ x✝¹ r)
    simp [k4]; /-> ⊢ (t p x✝³ s x✝¹ - t p x✝³ x✝¹ s) * (t q x✝³ r x✝¹ - t q x✝³ x✝¹ r) + t p x✝³ s x✝¹ * t q x✝³ r x✝¹ + t p x✝³ x✝¹ s * t q x✝³ x✝¹ r + (t p x✝³ x✝¹ s * t q x✝³ x✝¹ r + (t p x✝³ s x✝¹ * t q x✝³ r x✝¹ + (t p x✝³ s x✝¹ - t p x✝³ x✝¹ s) * (t q x✝³ r x✝¹ - t q x✝³ x✝¹ r))) = 2 * (t p x✝³ s x✝¹ * (2 * t q x✝³ r x✝¹ - t q x✝³ x✝¹ r) + t p x✝³ x✝¹ s * (2 * t q x✝³ x✝¹ r - t q x✝³ r x✝¹)) -/ ring
  --> e4 : T true true false false = ∑ p ∈ I true, ∑ q ∈ I true, ∑ r ∈ I false, ∑ s ∈ I false, g (e true p) (e true q) (e false r) (e false s) * (2 * (δ r s * GV n t p q - R1 n t p s q r))
  have e5 := ev true false false true (fun a i j b => 2 * R2 n t a i b j - δ j i * GV n t a b) fun p hp q hq r hr s hs => by
    --> p : ℕ;  hp : p ∈ I true;  q : ℕ;  hq : q ∈ I false;  r : ℕ;  hr : r ∈ I false;  s : ℕ
    --> hs : s ∈ I true
    --> ⊢ D2 n t ts (e true p) (e false q) (e false r) (e true s) = 2 * R2 n t p q s r - δ r q * GV n t p s
    simp only [D2, e, cond, oo, voov S (lv hp _) (lv hs _) (lo hr _) (lo hq _), sum_sub_distrib]; congr 1; swap
    --> ⊢ (∑ x, ∑ x_1, if so r x_1 = so q x then ((dot (S.n + 24)) (V12 S (so p x))) (V12 S (so s x_1)) else 0) = δ r q * GV n t p s
    · by_cases k : r = q <;> simp [so_inj, sGV, δ, k]
    --> ⊢ ∑ x, ∑ x_1, ((dot (S.n + 24)) (V11 S (so p x) (so q x))) (V11 S (so s x_1) (so r x_1)) = 2 * R2 n t p q s r
    simp only [d11, R2, sumV, sumO, St_t, mul_sum, sum_comm (s := (univ : Finset (Fin 2))) (t := range _)]
    --> ⊢ ∑ x ∈ range n, ∑ y ∈ range 12, ∑ x_1, ∑ x_2, ∑ x_3, ∑ x_4, ((if True ∧ x_3 = x_4 then t p x q y else 0) - if x_1 = x_4 ∧ x_3 = x_1 then t p x y q else 0) * ((if True ∧ x_3 = x_4 then t s x r y else 0) - if x_2 = x_4 ∧ x_3 = x_2 then t s x y r else 0) = ∑ x ∈ range n, ∑ i ∈ range 12, 2 * ((2 * t p x q i - t p x i q) * (2 * t s x r i - t s x i r))
    iterate 2 refine sum_congr rfl fun _ _ => ?_
    --> x✝² : x✝³ ∈ range n;  x✝ : x✝¹ ∈ range 12
    --> ⊢ ∑ x, ∑ x_1, ∑ x_2, ∑ x_3, ((if True ∧ x_2 = x_3 then t p x✝³ q x✝¹ else 0) - if x = x_3 ∧ x_2 = x then t p x✝³ x✝¹ q else 0) * ((if True ∧ x_2 = x_3 then t s x✝³ r x✝¹ else 0) - if x_1 = x_3 ∧ x_2 = x_1 then t s x✝³ x✝¹ r else 0) = 2 * ((2 * t p x✝³ q x✝¹ - t p x✝³ x✝¹ q) * (2 * t s x✝³ r x✝¹ - t s x✝³ x✝¹ r))
    simp; /-> ⊢ (t p x✝³ q x✝¹ - t p x✝³ x✝¹ q) * (t s x✝³ r x✝¹ - t s x✝³ x✝¹ r) + t p x✝³ q x✝¹ * t s x✝³ r x✝¹ + ((t p x✝³ q x✝¹ - t p x✝³ x✝¹ q) * t s x✝³ r x✝¹ + t p x✝³ q x✝¹ * (t s x✝³ r x✝¹ - t s x✝³ x✝¹ r)) + (t p x✝³ q x✝¹ * (t s x✝³ r x✝¹ - t s x✝³ x✝¹ r) + (t p x✝³ q x✝¹ - t p x✝³ x✝¹ q) * t s x✝³ r x✝¹ + (t p x✝³ q x✝¹ * t s x✝³ r x✝¹ + (t p x✝³ q x✝¹ - t p x✝³ x✝¹ q) * (t s x✝³ r x✝¹ - t s x✝³ x✝¹ r))) = … -/ ring
  --> e5 : T true false false true = ∑ p ∈ I true, ∑ q ∈ I false, ∑ r ∈ I false, ∑ s ∈ I true, g (e true p) (e false q) (e false r) (e true s) * (2 * R2 n t p q s r - δ r q * GV n t p s)
  have e6 := ev true false true false (fun a i b j => 2 * (t a b j i - 2 * t a b i j)) fun p hp q hq r hr s hs => by
    --> p : ℕ;  hp : p ∈ I true;  q : ℕ;  hq : q ∈ I false;  r : ℕ;  hr : r ∈ I true;  s : ℕ
    --> hs : s ∈ I false
    --> ⊢ D2 n t ts (e true p) (e false q) (e true r) (e false s) = 2 * (t p r s q - 2 * t p r q s)
    simp [D2, e, oo, vovo S (lv hp _) (lv hr _) (lo hq _) (lo hs _), St_t]; /-> ⊢ t p r s q + t p r s q - 2 * (2 * t p r q s) = 2 * (t p r s q - 2 * t p r q s) -/ ring
  --> e6 : T true false true false = ∑ p ∈ I true, ∑ q ∈ I false, ∑ r ∈ I true, ∑ s ∈ I false, g (e true p) (e false q) (e true r) (e false s) * (2 * (t p r s q - 2 * t p r q s))
  have e7 := ev false false false false (fun i j k l => (2 * δ k l * (2 * δ i j * NN n t - GH n t j i)) - δ k j * (2 * δ l i * NN n t - GH n t l i) + δ l i * GH n t j k - 2 * δ i j * GH n t l k + GO n t l j k i) fun i hi j hj k hk l hl => by
    --> i : ℕ;  hi : i ∈ I false;  j : ℕ;  hj : j ∈ I false;  k : ℕ;  hk : k ∈ I false;  l : ℕ
    --> hl : l ∈ I false
    --> ⊢ D2 n t ts (e false i) (e false j) (e false k) (e false l) = 2 * δ k l * (2 * δ i j * NN n t - GH n t j i) - δ k j * (2 * δ l i * NN n t - GH n t l i) + δ l i * GH n t j k - 2 * δ i j * GH n t l k + GO n t l j k i
    have o : GO n t l j k i = ∑ x, ∑ y, dot ((S).n+24) (V20 S (so l y) (so j x)) (V20 S (so k y) (so i x)) := by
      simp only [d20, GO, sumV, St_t, mul_sum, sum_comm (s := (univ : Finset (Fin 2))) (t := range _)]
      --> ⊢ ∑ a ∈ range n, ∑ b ∈ range n, k4 (t a b l j) (t a b j l) (t a b k i) (t a b i k) = ∑ x ∈ range n, ∑ y ∈ range n, ∑ x_1, ∑ x_2, ∑ x_3, ∑ i_1, 2⁻¹ * (((if x_3 = x_2 ∧ i_1 = x_1 then t x y l j else 0) - if x_3 = x_1 ∧ i_1 = x_2 then t x y j l else 0) * ((if x_3 = x_2 ∧ i_1 = x_1 then t x y k i else 0) - if x_3 = x_1 ∧ i_1 = x_2 then t x y i k else 0))
      iterate 2 refine sum_congr rfl fun _ _ => ?_
      --> x✝² : x✝³ ∈ range n;  x✝ : x✝¹ ∈ range n
      --> ⊢ k4 (t x✝³ x✝¹ l j) (t x✝³ x✝¹ j l) (t x✝³ x✝¹ k i) (t x✝³ x✝¹ i k) = ∑ x, ∑ x_1, ∑ x_2, ∑ i_1, 2⁻¹ * (((if x_2 = x_1 ∧ i_1 = x then t x✝³ x✝¹ l j else 0) - if x_2 = x ∧ i_1 = x_1 then t x✝³ x✝¹ j l else 0) * ((if x_2 = x_1 ∧ i_1 = x then t x✝³ x✝¹ k i else 0) - if x_2 = x ∧ i_1 = x_1 then t x✝³ x✝¹ i k else 0))
      simp [k4]; ring
    have q (U : St) {i j k l} (hi : i < 24) (hj : j < 24) (hk : k < 24) (hl : l < 24) : g2 U (U.n+i) (U.n+j) (U.n+k) (U.n+l) =
        δ k l * (δ i j * dot (U.n+24) (Ψ U) (Ψ U) - dot (U.n+24) (V21 U j) (V21 U i)) - δ k j * (δ l i * dot (U.n+24) (Ψ U) (Ψ U) - dot (U.n+24) (V21 U l) (V21 U i)) + δ l i * dot (U.n+24) (V21 U j) (V21 U k) - δ i j * dot (U.n+24) (V21 U l) (V21 U k) + dot (U.n+24) (V20 U l j) (V20 U k i) := by
      have a (i j : ℕ) (v : CI.Vec) : (if i = j then v else 0) = δ i j • v := by simp [δ]
      have b (i j : ℕ) (v : ℝ) : (if i = j then v else 0) = δ i j * v := by simp [δ]
      rw [g2, ← Hc, ← Hc, ← Hc, ← Hc, dHH U hk hl, dHH U hi hj, HH, HH]
      --> ⊢ (if k = l then (if i = j then ((dot (U.n + 24)) (Ψ U)) (Ψ U) else 0) - ((dot (U.n + 24)) ((Ha U j) (Ψ U))) ((Ha U i) (Ψ U)) else 0) - ((dot (U.n + 24)) ((if l = i then Ψ U else 0) - (Hc U i) ((Ha U l) (Ψ U)))) ((if k = j then Ψ U else 0) - (Hc U j) ((Ha U k) (Ψ U))) = …
      simp only [a, b, map_sub, map_smul, LinearMap.sub_apply, LinearMap.smul_apply, smul_eq_mul, dHH U hi hj]
      simp only [dH U hi, dH' U hj, hΨ U hi, hΨ U hj, hΨ U hk, hΨ U hl, h21 U hi, h21 U hj]; /-> ⊢ … - (… - (… - (… - …))) = δ k l * (δ i j * ((dot (U.n + 24)) (Ψ U)) (Ψ U) - ((dot (U.n + 24)) (V21 U j)) (V21 U i)) - δ k j * (δ l i * ((dot (U.n + 24)) (Ψ U)) (Ψ U) - ((dot (U.n + 24)) (V21 U l)) (V21 U i)) + δ l i * ((dot (U.n + 24)) (V21 U j)) (V21 U k) - δ i j * ((dot (U.n + 24)) (V21 U l)) (V21 U k) + ((dot (U.n + 24)) (V20 U l j)) (V20 U k i) -/ ring
    simp only [D2, e, cond, oo, q S (lo hi _) (lo hj _) (lo hk _) (lo hl _), o, so_δ, sNN, sGH]; simp; ring
  --> e7 : T false false false false = ∑ p ∈ I false, ∑ q ∈ I false, ∑ r ∈ I false, ∑ s ∈ I false, g (e false p) (e false q) (e false r) (e false s) * (2 * δ r s * (2 * δ p q * NN n t - GH n t q p) - δ r q * (2 * δ s p * NN n t - GH n t s p) + δ s p * GH n t q r - 2 * δ p q * GH n t s r + GO n t s q r p)
  rw [tot]; clear ev tot; clear_value T
  --> ⊢ … + (∑ x, ∑ y, ∑ z, ∑ w, T x y z w) / 2 = EN n t c h g
  simp only [I, e, cond, mul_zero, sum_const_zero] at e1 e2 e3 e4 e5 e6 e7
  --> e1 : T true true true true = ∑ x ∈ range n, ∑ x_1 ∈ range n, ∑ x_2 ∈ range n, ∑ x_3 ∈ range n, g x x_1 x_2 x_3 * ∑ i ∈ range 12, ∑ j ∈ range 12, k4 (t x x_2 i j) (t x x_2 j i) (t x_1 x_3 i j) (t x_1 x_3 j i)
  --> e2 : T true true false true = 0;  e3 : T true false false false = 0
  --> e4 : T true true false false = ∑ x ∈ range n, ∑ x_1 ∈ range n, ∑ x_2 ∈ range 12, ∑ x_3 ∈ range 12, g x x_1 (n + x_2) (n + x_3) * (2 * (δ x_2 x_3 * GV n t x x_1 - R1 n t x x_3 x_1 x_2))
  --> e5 : T true false false true = ∑ x ∈ range n, ∑ x_1 ∈ range 12, ∑ x_2 ∈ range 12, ∑ x_3 ∈ range n, g x (n + x_1) (n + x_2) x_3 * (2 * R2 n t x x_1 x_3 x_2 - δ x_2 x_1 * GV n t x x_3)
  --> e6 : T true false true false = ∑ x ∈ range n, ∑ x_1 ∈ range 12, ∑ x_2 ∈ range n, ∑ x_3 ∈ range 12, g x (n + x_1) x_2 (n + x_3) * (2 * (t x x_2 x_3 x_1 - 2 * t x x_2 x_1 x_3))
  --> e7 : T false false false false = ∑ x ∈ range 12, ∑ x_1 ∈ range 12, ∑ x_2 ∈ range 12, ∑ x_3 ∈ range 12, g (n + x) (n + x_1) (n + x_2) (n + x_3) * (2 * δ x_2 x_3 * (2 * δ x x_1 * NN n t - GH n t x_1 x) - δ x_2 x_1 * (2 * δ x_3 x * NN n t - GH n t x_3 x) + δ x_3 x * GH n t x_1 x_2 - 2 * δ x x_1 * GH n t x_3 x_2 + GO n t x_3 x_1 x_2 x)
  simp only [sum_comm (s := range 12) (t := range n)] at e5 e6
  --> e5 : T true false false true = ∑ x ∈ range n, ∑ y ∈ range n, ∑ x_1 ∈ range 12, ∑ x_2 ∈ range 12, g x (n + x_1) (n + x_2) y * (2 * R2 n t x x_1 y x_2 - δ x_2 x_1 * GV n t x y)
  --> e6 : T true false true false = ∑ x ∈ range n, ∑ y ∈ range n, ∑ x_1 ∈ range 12, ∑ x_2 ∈ range 12, g x (n + x_1) y (n + x_2) * (2 * (t x y x_2 x_1 - 2 * t x y x_1 x_2))
  simp only [EN, sum_add_distrib]; simp only [Fintype.sum_bool]
  linarith [Ta true true false true, Tb true true false true, Tb true true true false, Ta true false false false, Tb true false false false, Tb false true false false, Tb true true false false, Ta true false false true, Ta true false true false]
end My
end
end

-- Module Up
section
noncomputable section
namespace My
open QM Numerics Finset Real
open SpinOrbitals (δ)
def amp (a b i j : ℕ) := tt i j a b
lemma amp_s (a b i j) : amp a b i j = amp b a j i := by simp only [amp, tt, xo_comm (Uir a), xo_comm (oir i), add_comm]
def Uv (x : Space) : ℝ := ∑ t ∈ range UnT, Uc t * exp (-|Ua t| * ‖x - NP (Unu t)‖^2)
lemma te_Uo (t) : Tempered fun x : Space => exp (-|Ua t| * ‖x - NP (Unu t)‖^2) := (Tempered.id.sub (.const _)).gaussian (abs_nonneg _)
lemma Uv_w : Weight Uv := (Tempered.sum _ fun t _ => (Tempered.const _).mul (te_Uo t)).weight
variable [H : Base] (T : TwoU.Facts)
include T
lemma UG_x {a b c d : ℕ} (h : xo (Uir a) (Uir b) ≠ xo (Uir c) (Uir d)) : UG a c b d = 0 := by
  have z (a) (f : ℕ → ℝ) (h : ∀ p < UNp, Uir a = Upir p → f p = 0) : ∑ p ∈ range UNp, UC a p * f p = 0 := sum_eq_zero fun p hp => by
    --> h✝ : xo (Uir a✝) (Uir b) ≠ xo (Uir c) (Uir d);  f : ℕ → ℝ;  h : ∀ p < UNp, Uir a = Upir p → f p = 0
    --> p : ℕ;  hp : p ∈ range UNp  ⊢ UC a p * f p = 0
    by_cases e : Uir a = Upir p
    --> e : Uir a = Upir p
    · rw [h p (mem_range.1 hp) e, mul_zero]
    --> e : ¬Uir a = Upir p
    · rw [UC_z e, zero_mul]
  rw [UG, Ux1 (Uφ_t _) (Uφ_t _) (Uφ_t _)]; refine z _ _ fun p hp ep => ?_
  --> p : ℕ;  hp : p < UNp;  ep : Uir a = Upir p  ⊢ rep Um (UP p) (Uφ c) (Uφ b) (Uφ d) = 0
  rw [Ux2 (UP_t _) (Uφ_t _) (Uφ_t _)]; refine z _ _ fun r hr er => ?_
  --> r : ℕ;  hr : r < UNp;  er : Uir c = Upir r  ⊢ rep Um (UP p) (UP r) (Uφ b) (Uφ d) = 0
  rw [Ux3 (UP_t _) (UP_t _) (Uφ_t _)]; refine z _ _ fun q hq eq => ?_
  --> q : ℕ;  hq : q < UNp;  eq : Uir b = Upir q  ⊢ rep Um (UP p) (UP r) (UP q) (Uφ d) = 0
  rw [Ux4 (UP_t _) (UP_t _) (UP_t _)]; refine z _ _ fun s hs es => ?_
  --> s : ℕ;  hs : s < UNp;  es : Uir d = Upir s  ⊢ rep Um (UP p) (UP r) (UP q) (UP s) = 0
  refine (UG0_J ..).trans (sum_eq_zero fun k _ => ?_)
  --> k : ℕ;  x✝ : k ∈ range Unk
  --> ⊢ Umc k * (J1 |Uma k| (Upv p 0) (Upv r 0) (Upv q 0) (Upv s 0) * J1 |Uma k| (Upv p 1) (Upv r 1) (Upv q 1) (Upv s 1) * J1 |Uma k| (Upv p 2) (Upv r 2) (Upv q 2) (Upv s 2)) = 0
  have j (t) (h : fp (Upv p t) < 2 ∧ fp (Upv r t) < 2 ∧ fp (Upv q t) < 2 ∧ fp (Upv s t) < 2 ∧ (fp (Upv p t) + fp (Upv r t) + fp (Upv q t) + fp (Upv s t))%2 = 1) : J1 |Uma k| (Upv p t) (Upv r t) (Upv q t) (Upv s t) = 0 :=
    (fJ_eq H.i (bas_ok _) (bas_ok _) (bas_ok _) (bas_ok _) (abs_nonneg _)).symm.trans (if_pos h)
  have := T.2.1 p hp; have := T.2.1 q hq; have := T.2.1 r hr; have := T.2.1 s hs
  --> this✝² : Upir p < 4 ∧ fp (Upv p 0) = Upir p % 2 ∧ fp (Upv p 1) = Upir p / 2
  --> this✝¹ : Upir q < 4 ∧ fp (Upv q 0) = Upir q % 2 ∧ fp (Upv q 1) = Upir q / 2
  --> this✝ : Upir r < 4 ∧ fp (Upv r 0) = Upir r % 2 ∧ fp (Upv r 1) = Upir r / 2
  --> this : Upir s < 4 ∧ fp (Upv s 0) = Upir s % 2 ∧ fp (Upv s 1) = Upir s / 2
  rw [ep, eq, er, es, Ne, xo_iff, not_and_or] at h
  --> h : ¬(Upir p + Upir q + Upir r + Upir s) % 2 = 0 ∨ ¬(Upir p / 2 + Upir q / 2 + Upir r / 2 + Upir s / 2) % 2 = 0
  rcases h with h|h
  --> h : ¬(Upir p + Upir q + Upir r + Upir s) % 2 = 0
  · simp [j 0 (by omega)]
  --> h : ¬(Upir p / 2 + Upir q / 2 + Upir r / 2 + Upir s / 2) % 2 = 0
  · simp [j 1 (by omega)]
lemma tt_z {i k a c : ℕ} (hc : c < UM) (h : Uir c ≠ xo (Uir a) (xo (oir i) (oir k))) : tt i k a c = 0 ∧ tt k i a c = 0 := by
  have := (T.2.2.2.2.2.2.2.2.2.2.1.1 c hc).1
  --> this : Uir c < 4
  have n : xo (Uir a) (Uir c) ≠ xo (oir i) (oir k) := fun e => h (by rw [← e]; unfold xo; /-> e : xo (Uir a) (Uir c) = xo (oir i) (oir k)  ⊢ Uir c = (Uir a + ((Uir a + Uir c) % 2 + 2 * ((Uir a / 2 + Uir c / 2) % 2))) % 2 + 2 * ((Uir a / 2 + ((Uir a + Uir c) % 2 + 2 * ((Uir a / 2 + Uir c / 2) % 2)) / 2) % 2) -/ omega)
  exact ⟨if_neg n, if_neg (by rwa [xo_comm (oir k)])⟩
lemma vwin (a i k : ℕ) (f : ℕ → ℝ) (h : ∀ c, tt i k a c = 0 ∧ tt k i a c = 0 → f c = 0) :
    ∑ c ∈ range UM, f c = ∑ c ∈ range (vn (xo (Uir a) (xo (oir i) (oir k)))), f (vlo (xo (Uir a) (xo (oir i) (oir k))) + c) := by
  obtain ⟨x,y⟩ := T.2.2.2.2.2.2.2.2.2.2.1
  --> x : ∀ a < UM, Uir a < 4 ∧ vlo (Uir a) ≤ a ∧ a < vlo (Uir a) + vn (Uir a)
  --> y : ∀ g < 4, vn g ≤ UM - vlo g
  exact sum_win _ _ _ _ (y _ (xo_lt _ _)) fun c hc n => h c (tt_z T hc fun e => n (by rw [← e]; /-> c : ℕ;  hc : c < UM;  n : ¬(vlo (xo (Uir a) (xo (oir i) (oir k))) ≤ c ∧ c < vlo (xo (Uir a) (xo (oir i) (oir k))) + vn (xo (Uir a) (xo (oir i) (oir k))));  e : Uir c = xo (Uir a) (xo (oir i) (oir k))  ⊢ vlo (Uir c) ≤ c ∧ c < vlo (Uir c) + vn (Uir c) -/ exact (x c hc).2))
lemma nR1_eq (a i b j) : nR1 a i b j = R1 UM amp a i b j := by
  rw [R1, sum_comm]; refine sum_congr rfl fun k _ => ?_
  --> k : ℕ;  x✝ : k ∈ range 12
  --> ⊢ rr1 a i b j k (vlo (xo (Uir a) (xo (oir i) (oir k)))) (vn (xo (Uir a) (xo (oir i) (oir k)))) = ∑ x ∈ range UM, k4 (amp a x i k) (amp a x k i) (amp b x j k) (amp b x k j)
  rw [vwin T a i k _ fun c h => by simp [k4, amp, h]]; /-> ⊢ … = ∑ c ∈ range (vn (xo (Uir a) (xo (oir i) (oir k)))), k4 (amp a (vlo (xo (Uir a) (xo (oir i) (oir k))) + c) i k) (amp a (vlo (xo (Uir a) (xo (oir i) (oir k))) + c) k i) (amp b (vlo (xo (Uir a) (xo (oir i) (oir k))) + c) j k) (amp b (vlo (xo (Uir a) (xo (oir i) (oir k))) + c) k j) -/ rfl
lemma nR2_eq (a i b j) : nR2 a i b j = R2 UM amp a i b j := by
  rw [R2, sum_comm]; refine sum_congr rfl fun k _ => ?_
  --> k : ℕ;  x✝ : k ∈ range 12
  --> ⊢ rr2 a i b j k (vlo (xo (Uir a) (xo (oir i) (oir k)))) (vn (xo (Uir a) (xo (oir i) (oir k)))) = ∑ x ∈ range UM, (2 * amp a x i k - amp a x k i) * (2 * amp b x j k - amp b x k j)
  rw [vwin T a i k _ fun c h => by simp [amp, h]]; /-> ⊢ … = ∑ c ∈ range (vn (xo (Uir a) (xo (oir i) (oir k)))), (2 * amp a (vlo (xo (Uir a) (xo (oir i) (oir k))) + c) i k - amp a (vlo (xo (Uir a) (xo (oir i) (oir k))) + c) k i) * (2 * amp b (vlo (xo (Uir a) (xo (oir i) (oir k))) + c) j k - amp b (vlo (xo (Uir a) (xo (oir i) (oir k))) + c) k j) -/ rfl
lemma nGO_eq (i j k l) : nGO i j k l = GO UM amp i j k l := by
  refine sum_congr rfl fun a _ => ?_
  --> a : ℕ;  x✝ : a ∈ range UM
  --> ⊢ ∑ b ∈ range (vn (xo (Uir a) (xo (oir i) (oir j)))), (tt i j a (vlo (xo (Uir a) (xo (oir i) (oir j))) + b) * tu k l a (vlo (xo (Uir a) (xo (oir i) (oir j))) + b) + tt j i a (vlo (xo (Uir a) (xo (oir i) (oir j))) + b) * tu l k a (vlo (xo (Uir a) (xo (oir i) (oir j))) + b)) = ∑ b ∈ range UM, k4 (amp a b i j) (amp a b j i) (amp a b k l) (amp a b l k)
  rw [vwin T a i j _ fun c h => by simp [k4, amp, h]]; /-> ⊢ … = ∑ c ∈ range (vn (xo (Uir a) (xo (oir i) (oir j)))), k4 (amp a (vlo (xo (Uir a) (xo (oir i) (oir j))) + c) i j) (amp a (vlo (xo (Uir a) (xo (oir i) (oir j))) + c) j i) (amp a (vlo (xo (Uir a) (xo (oir i) (oir j))) + c) k l) (amp a (vlo (xo (Uir a) (xo (oir i) (oir j))) + c) l k) -/ rfl
lemma nGV_eq {a b} (ha : a < UM) (hb : b < UM) : nGV a b = GV UM amp a b := by
  rw [nGV]; split_ifs with h
  --> h : Uir a = Uir b  ⊢ ∑ i ∈ range 12, nR1 a i b i = GV UM amp a b
  · simp only [nR1_eq T, R1]; /-> ⊢ ∑ i ∈ range 12, ∑ c ∈ range UM, ∑ k ∈ range 12, k4 (amp a c i k) (amp a c k i) (amp b c i k) (amp b c k i) = GV UM amp a b -/ exact sum_comm
  --> h : ¬Uir a = Uir b  ⊢ 0 = GV UM amp a b
  symm; refine sum_eq_zero fun c hc => sum_eq_zero fun i _ => sum_eq_zero fun k _ => ?_
  --> c : ℕ;  hc : c ∈ range UM;  i : ℕ;  x✝¹ : i ∈ range 12;  k : ℕ;  x✝ : k ∈ range 12
  --> ⊢ k4 (amp a c i k) (amp a c k i) (amp b c i k) (amp b c k i) = 0
  rw [mem_range] at hc
  --> hc : c < UM
  have := (T.2.2.2.2.2.2.2.2.2.2.1.1 a ha).1; have := (T.2.2.2.2.2.2.2.2.2.2.1.1 b hb).1
  --> this✝ : Uir a < 4;  this : Uir b < 4
  by_cases e : Uir c = xo (Uir a) (xo (oir i) (oir k))
  --> e : Uir c = xo (Uir a) (xo (oir i) (oir k))
  · simp [k4, amp, tt_z T (a := b) (i := i) (k := k) hc (by rw [e]; /-> ⊢ xo (Uir a) (xo (oir i) (oir k)) ≠ xo (Uir b) (xo (oir i) (oir k)) -/ exact fun z => h ((by decide : ∀ a < 4, ∀ b < 4, ∀ c < 4, xo a c = xo b c → a = b) _ ‹_› _ ‹_› _ (xo_lt _ _) z))]
  --> e : ¬Uir c = xo (Uir a) (xo (oir i) (oir k))
  · simp [k4, amp, tt_z T hc e]
lemma nNN_eq : nNN = NN UM amp := by
  rw [nNN, NN, sum_congr rfl fun a ha => nGV_eq T (mem_range.1 ha) (mem_range.1 ha)]; /-> ⊢ 1 + (∑ a ∈ range UM, GV UM amp a a) / 2 = 1 + 2⁻¹ * ∑ a ∈ range UM, GV UM amp a a -/ ring
lemma ladder : ∑ g ∈ range 4, ∑ P ∈ range (dn 5 g), (Urow g 0 P + 3 * Urow g 1 P) =
    ∑ a ∈ range UM, ∑ b ∈ range UM, ∑ c ∈ range UM, ∑ d ∈ range UM, UG a b c d * ∑ i ∈ range 12, ∑ j ∈ range 12, k4 (amp a c i j) (amp a c j i) (amp b d i j) (amp b d j i) := by
  have C : Comp 9 12 oir := T.2.2.2.2.2.2.1
  let f (i j) := ∑ a ∈ range UM, ∑ b ∈ range UM, ∑ c ∈ range UM, ∑ d ∈ range UM, UG a b c d * k4 (amp a c i j) (amp a c j i) (amp b d i j) (amp b d j i)
  trans ∑ g ∈ range 4, ∑ i ∈ range 12, ∑ j ∈ range 12, if xo (oir i) (oir j) = g then f i j else 0; swap
  --> ⊢ (∑ g ∈ range 4, ∑ i ∈ range 12, ∑ j ∈ range 12, if xo (oir i) (oir j) = g then f i j else 0) = …
  · simp only [sum_comm (s := range 4) (t := range 12), sum_ite_eq, mem_range, xo_lt, if_true]
    --> ⊢ ∑ x ∈ range 12, ∑ x_1 ∈ range 12, f x x_1 = …
    simp only [f, mul_sum, sum_comm (s := range 12) (t := range UM)]
  --> ⊢ … = ∑ g ∈ range 4, ∑ i ∈ range 12, ∑ j ∈ range 12, if xo (oir i) (oir j) = g then f i j else 0
  refine sum_congr rfl fun g hg => ?_
  --> g : ℕ;  hg : g ∈ range 4
  --> ⊢ ∑ P ∈ range (dn 5 g), (Urow g 0 P + 3 * Urow g 1 P) = ∑ i ∈ range 12, ∑ j ∈ range 12, if xo (oir i) (oir j) = g then f i j else 0
  rw [mem_range] at hg
  --> hg : g < 4
  have r (s) : ∑ P ∈ range (dn 5 g), Urow g s P = ∑ o ∈ range (dn 9 g), wt 9 g o * BK UG (dense UM (UZ g s o)) (dense UM (UZ g s o)) := by
    simp only [Urow_u hg, Urowf]; rw [sum_comm]; refine sum_congr rfl fun o _ => ?_
    --> o : ℕ;  x✝ : o ∈ range (dn 9 g)
    --> ⊢ ∑ x ∈ range (dn 5 g), wt 9 g o * (2 * (Uz g s o x * (2 * ∑ x_1 ∈ range x, UR g s x x_1 * Uz g s o x_1 + UR g s x x * Uz g s o x))) = …
    rw [Uπ_B, Uz_eq T hg s o (fun _ _ h => if_neg h) fun a b => by
      --> a b : ℕ  ⊢ UZ g s o b a = sg s * UZ g s o a b
      simp only [UZ, xo_comm (Uir b), pm_eq, show ∀ i j, tt i j b a = tt j i a b from amp_s b a]; /-> ⊢ (if xo (Uir a) (Uir b) = g then tt (db 9 g o) (da 9 g o) a b + sg s * tt (da 9 g o) (db 9 g o) a b else 0) = sg s * if xo (Uir a) (Uir b) = g then tt (da 9 g o) (db 9 g o) a b + sg s * tt (db 9 g o) (da 9 g o) a b else 0 -/ split_ifs <;> rcases sg_c s with e|e <;> rw [e] <;> ring,
      ← B_tri (BK UG0) (BK_comm Um UP) _ _ _ _ (UR g s) fun P hP Q hQ => UR_eq T hg s hP hQ, mul_sum]
    --> ⊢ … = ∑ i ∈ range (dn 5 g), wt 9 g o * (Uz g s o i * (2 * ∑ Q ∈ range i, UR g s i Q * Uz g s o Q + UR g s i i * Uz g s o i) + Uz g s o i * (2 * ∑ Q ∈ range i, UR g s i Q * Uz g s o Q + UR g s i i * Uz g s o i))
    exact sum_congr rfl fun _ _ => by ring
  have d (z : ℕ → ℕ → ℝ) : BK UG (dense UM z) (dense UM z) = ∑ a ∈ range UM, ∑ b ∈ range UM, ∑ c ∈ range UM, ∑ d ∈ range UM, z a c * (z b d * UG a b c d) := by
    nth_rw 1 [dense]; simp only [map_sum, map_smul, LinearMap.sum_apply, LinearMap.smul_apply]
    --> ⊢ ∑ x ∈ range UM, ∑ x_1 ∈ range UM, z x x_1 • ((BK UG) (ev x x_1)) (dense UM z) = …
    simp only [dense, map_sum, map_smul, BK_ev, smul_eq_mul, mul_sum]; /-> ⊢ ∑ x ∈ range UM, ∑ x_1 ∈ range UM, ∑ x_2 ∈ range UM, ∑ i ∈ range UM, z x x_1 * (z x_2 i * UG x x_2 x_1 i) = … -/ exact sum_congr rfl fun _ _ => sum_comm
  rw [C.sum hg _ fun a b h => if_neg h, sum_add_distrib, ← mul_sum, r, r, mul_sum, ← sum_add_distrib]
  --> ⊢ ∑ x ∈ range (dn 9 g), (wt 9 g x * ((BK UG) (dense UM (UZ g 0 x))) (dense UM (UZ g 0 x)) + 3 * (wt 9 g x * ((BK UG) (dense UM (UZ g 1 x))) (dense UM (UZ g 1 x)))) = ∑ m ∈ range (dn 9 g), wt 9 g m • ((if xo (oir (da 9 g m)) (oir (db 9 g m)) = g then f (da 9 g m) (db 9 g m) else 0) + if xo (oir (db 9 g m)) (oir (da 9 g m)) = g then f (db 9 g m) (da 9 g m) else 0)
  refine sum_congr rfl fun o ho => ?_
  --> o : ℕ;  ho : o ∈ range (dn 9 g)
  --> ⊢ wt 9 g o * ((BK UG) (dense UM (UZ g 0 o))) (dense UM (UZ g 0 o)) + 3 * (wt 9 g o * ((BK UG) (dense UM (UZ g 1 o))) (dense UM (UZ g 1 o))) = wt 9 g o • ((if xo (oir (da 9 g o)) (oir (db 9 g o)) = g then f (da 9 g o) (db 9 g o) else 0) + if xo (oir (db 9 g o)) (oir (da 9 g o)) = g then f (db 9 g o) (da 9 g o) else 0)
  have e := C.ir hg (mem_range.1 ho); have e' := (xo_comm _ _).trans e
  --> e : xo (oir (da 9 g o)) (oir (db 9 g o)) = g;  e' : xo (oir (db 9 g o)) (oir (da 9 g o)) = g
  have z (s a b) : UZ g s o a b = pm s (amp a b (da 9 g o) (db 9 g o)) (amp a b (db 9 g o) (da 9 g o)) := by
    rw [UZ]; split_ifs with h; rfl; /-> h : ¬xo (Uir a) (Uir b) = g  ⊢ 0 = pm s (amp a b (da 9 g o) (db 9 g o)) (amp a b (db 9 g o) (da 9 g o)) -/ simp [amp, tt, e, e', h, pm]
  rw [if_pos e, if_pos e']; simp only [d, z, f, smul_eq_mul, ← sum_add_distrib, mul_sum]
  iterate 4 refine sum_congr rfl fun _ _ => ?_
  --> x✝⁶ : x✝⁷ ∈ range UM;  x✝⁴ : x✝⁵ ∈ range UM;  x✝² : x✝³ ∈ range UM;  x✝ : x✝¹ ∈ range UM  ⊢ (long)
  simp [pm, k4]; ring
lemma UC_eq {a p} (ha : a < UMM) (hp : p < UNp) : UC a p = UC0 a p := by
  rw [UC]; split_ifs with h; /-> h : Uir a = Upir p ∧ (Ulo a ≤ p ∧ p < Ulo a + Un a) ∧ (UM ≤ a ∨ Uol p ≤ a ∧ a < Uol p + Uon p)  ⊢ UC0 a p = UC0 a p -/ rfl
  --> h : ¬(Uir a = Upir p ∧ (Ulo a ≤ p ∧ p < Ulo a + Un a) ∧ (UM ≤ a ∨ Uol p ≤ a ∧ a < Uol p + Uon p))
  --> ⊢ 0 = UC0 a p
  exact (((T.2.2.2.2.2.2.2.2.2.1.2 a ha).2 p hp).resolve_left h).symm
lemma Uφ_eq {a} (ha : a < UMM) : Uφ a = combine UNp UP UC0 a := funext fun _ => sum_congr rfl fun p hp => by rw [UC_eq T ha (mem_range.1 hp)]
lemma Uov_eq (a p q) : Uov a p q = ∫ x, F3 (dv (Upv p) a) x * UP q x := (ov_eq _ _ (Bas3.dgood H.i (v := Upv p) (fun _ _ => bas_ok _) a)).symm
lemma Uh_eq {a b} (ha : a < UMM) (hb : b < UMM) : Uh a b = form₁ Uv (Uφ a) (Uφ b) := by
  rw [Uφ_eq T ha, Uφ_eq T hb]; unfold combine
  --> ⊢ Uh a b = form₁ Uv (fun y => ∑ p ∈ range UNp, UC0 a p * UP p y) fun y => ∑ p ∈ range UNp, UC0 b p * UP p y
  rw [form₁_sum_sum Uv_w _ _ _ _ (fun _ _ => UP_t _) fun _ _ => UP_t _]
  --> ⊢ Uh a b = ∑ i ∈ range UNp, ∑ j ∈ range UNp, UC0 a i * form₁ Uv (UP i) (UP j) * UC0 b j
  simp only [Uh, Uh1, mul_sum, mul_assoc]; refine sum_congr rfl fun p _ => sum_congr rfl fun q _ => ?_
  --> p : ℕ;  x✝¹ : p ∈ range UNp;  q : ℕ;  x✝ : q ∈ range UNp
  --> ⊢ UC0 a p * (UH p q * UC0 b q) = UC0 a p * (form₁ Uv (UP p) (UP q) * UC0 b q)
  congr 2
  --> ⊢ UH p q = form₁ Uv (UP p) (UP q)
  have B : Bas3 (Upv p) := fun _ _ => bas_ok _
  have g : form₁ _ (UP p) _ = _ := B.green H.i (UP_t q)
  --> g : form₁ (fun x => 0) (UP p) (UP q) = ∫ (x : Space), (∑ a ∈ range 3, -1 / 2 * F3 (dv (Upv p) a) x) * UP q x
  rw [form₁_eq (Weight.const 0) (UP_t p) (UP_t q)] at g
  --> g : ∑ k, (∫ (x : Space), pd (unit k) (UP p) x * pd (unit k) (UP q) x) / 2 + ∫ (x : Space), 0 * (UP p x * UP q x) = …
  simp only [zero_mul, integral_zero, add_zero] at g
  --> g : ∑ k, (∫ (x : Space), pd (unit k) (UP p) x * pd (unit k) (UP q) x) / 2 = ∫ (x : Space), (∑ a ∈ range 3, -1 / 2 * F3 (dv (Upv p) a) x) * UP q x
  rw [form₁_eq Uv_w (UP_t p) (UP_t q), g, UH]; simp only [Uv, sum_mul, mul_assoc (-1/2:ℝ), mul_assoc (Uc _)]
  --> ⊢ ∑ a ∈ range 3, -1 / 2 * Uov a p q + ∑ t ∈ range UnT, Uc t * (Ux0 (Up3 p 0) (Up3 q 0) t * Numerics.Ux1 (Up3 p 1) (Up3 q 1) t * Numerics.Ux2 (Up3 p 2) (Up3 q 2) t) = (∫ (x : Space), ∑ x_1 ∈ range 3, -1 / 2 * (F3 (dv (Upv p) x_1) x * UP q x)) + ∫ (x : Space), ∑ x_1 ∈ range UnT, Uc x_1 * (rexp (-|Ua x_1| * ‖x - NP (Unu x_1)‖ ^ 2) * (UP p x * UP q x))
  rw [integral_finsetSum _ fun a _ => ((UP_t q).tempered_mul (te_F3 _)).integrable.const_mul _, integral_finsetSum _ fun t _ => (((UP_t p).rapid.mul_slow (UP_t q).slow).slow_mul (te_Uo t).slow).integrable.const_mul _]
  --> ⊢ … = (∑ i ∈ range 3, ∫ (a : Space), -1 / 2 * (F3 (dv (Upv p) i) a * UP q a)) + ∑ i ∈ range UnT, ∫ (a : Space), Uc i * (rexp (-|Ua i| * ‖a - NP (Unu i)‖ ^ 2) * (UP p a * UP q a))
  simp only [integral_const_mul, Uov_eq T]; congr 1; refine sum_congr rfl fun t ht => congrArg _ ?_
  --> t : ℕ;  ht : t ∈ range UnT
  --> ⊢ … * Numerics.Ux2 (Up3 p 2) (Up3 q 2) t = ∫ (a : Space), rexp (-|Ua t| * ‖a - NP (Unu t)‖ ^ 2) * (UP p a * UP q a)
  have := int4 (B.good H.i) (Upv q) (Uo t) (fun _ => 0)
  --> this : ∫ (x : Space), F3 (Upv p) x * F3 (Upv q) x * (F3 (Uo t) x * F3 (fun x => 0) x) = fI (Upv p 0) (Upv q 0) (Uo t 0) 0 * fI (Upv p 1) (Upv q 1) (Uo t 1) 0 * fI (Upv p 2) (Upv q 2) (Uo t 2) 0
  simp only [F3_zero, mul_one, F3_op _ _ _ (T.2.2.2.2.2.2.2.2.1 t (mem_range.1 ht)).2, mul_comm _ (exp _)] at this
  --> this : ∫ (x : Space), rexp (-|Ua t| * ‖x - NP (Unu t)‖ ^ 2) * (F3 (Upv p) x * F3 (Upv q) x) = …
  exact this.symm
lemma Uorb : Orbitals (UM+12) Uφ := by
  obtain ⟨MM, P⟩ := T.2.2.2.2.2.2.2.2.2.1
  --> MM : UMM = UM + 12
  --> P : ∀ a < UMM, 0 < UW a a ∧ ∀ p < UNp, Uir a = Upir p ∧ (Ulo a ≤ p ∧ p < Ulo a + Un a) ∧ (UM ≤ a ∨ Uol p ≤ a ∧ a < Uol p + Uon p) ∨ UC0 a p = 0
  have := orbitals_of_gramSchmidt (M := UNp) (n := UMM) (b := UP) (U := UC0) (fun _ _ => UP_t _) US C1 UW (fun p hp q hq => by
    --> p : ℕ;  hp : p < UNp;  q : ℕ;  hq : q < UNp  ⊢ ∫ (y : Space), UP p y * UP q y = US p q
    have B : Bas3 (Upv p) := fun _ _ => bas_ok _
    have B' : Bas3 (Upv q) := fun _ _ => bas_ok _
    rw [UP, UP, ov_eq _ _ (B.good H.i), US]; split_ifs with h; /-> h : Upir p = Upir q  ⊢ fI (Upv p 0) (Upv q 0) 0 0 * fI (Upv p 1) (Upv q 1) 0 0 * fI (Upv p 2) (Upv q 2) 0 0 = Uov 3 p q -/ rfl
    --> h : ¬Upir p = Upir q
    --> ⊢ fI (Upv p 0) (Upv q 0) 0 0 * fI (Upv p 1) (Upv q 1) 0 0 * fI (Upv p 2) (Upv q 2) 0 0 = 0
    have z {f g} (a : Bas f) (b : Bas g) (e : fp f + fp g = 1) : fI f g 0 0 = 0 := by
      rw [fI_eq (a.good H.i)]; simp only [F1_zero H.i, mul_one]
      --> ⊢ ∫ (x : ℝ), F1 f x * F1 g x = 0
      have := integral_neg_eq_self (fun x => F1 f x * F1 g x) volume
      --> this : ∫ (x : ℝ), F1 f (-x) * F1 g (-x) = ∫ (x : ℝ), F1 f x * F1 g x
      simp only [a.par H.i (by omega), b.par H.i (by omega), mul_mul_mul_comm _ (F1 f _), ← pow_add, e, integral_const_mul] at this; /-> this : (-1) ^ 1 * ∫ (a : ℝ), F1 f a * F1 g a = ∫ (x : ℝ), F1 f x * F1 g x -/ linarith
    have := T.2.1 p hp; have := T.2.1 q hq
    --> this✝ : Upir p < 4 ∧ fp (Upv p 0) = Upir p % 2 ∧ fp (Upv p 1) = Upir p / 2
    --> this : Upir q < 4 ∧ fp (Upv q 0) = Upir q % 2 ∧ fp (Upv q 1) = Upir q / 2
    by_cases e : Upir p % 2 = Upir q % 2
    --> e : Upir p % 2 = Upir q % 2
    · simp [z (B 1 (by omega)) (B' 1 (by omega)) (by omega)]
    --> e : ¬Upir p % 2 = Upir q % 2
    · simp [z (B 0 (by omega)) (B' 0 (by omega)) (by omega)]) (fun j _ i _ => by rw [UW]; rfl) (fun i p => by rw [UC0]) fun i hi => (P i hi).1
  --> this : Orbitals UMM (combine UNp UP UC0)
  rw [← MM]; /-> ⊢ Orbitals UMM Uφ -/ exact ⟨fun _ _ => Uφ_t _, fun i hi j hj => by rw [Uφ_eq T hi, Uφ_eq T hj, this.overlap i hi j hj]⟩
lemma upE_eq : upE = lam * EN UM amp (enn/lam) (fun a b => form₁ Uv (Uφ a) (Uφ b)) UG := by
  obtain ⟨MM, -⟩ := T.2.2.2.2.2.2.2.2.2.1
  --> MM : UMM = UM + 12
  have cl := T.2.2.2.2.2.2.2.2.2.2.2.1
  --> cl : ∀ i < 12, Ucl (UM + i) = 0
  have gh (i j) : nGH i j = GH UM amp i j := by simp only [nGH, GH, nGO_eq T]
  have d (i j) : kd i j = δ i j := by simp [kd, δ]
  rw [upE, Uall_eq, Utwo, EN, ladder T, ← add_assoc, ← add_assoc]; simp only [nNN_eq T, gh, d]
  refine congrArg _ (congrArg₂ _ (congrArg₂ _ (congrArg₂ _ (congrArg₂ _ (congrArg _ ?_) ?_) rfl) ?_) (congrArg (· / 2) ?_))
  --> ⊢ ∑ a ∈ range UM, ∑ b ∈ range UM, Uh a b * nGV a b = ∑ a ∈ range UM, ∑ b ∈ range UM, form₁ Uv (Uφ a) (Uφ b) * GV UM amp a b
  · refine sum_congr rfl fun a ha => sum_congr rfl fun b hb => ?_
    --> a : ℕ;  ha : a ∈ range UM;  b : ℕ;  hb : b ∈ range UM
    --> ⊢ Uh a b * nGV a b = form₁ Uv (Uφ a) (Uφ b) * GV UM amp a b
    rw [mem_range] at ha hb; /-> ha : a < UM;  hb : b < UM -/ rw [Uh_eq T (by omega) (by omega), nGV_eq T ha hb]
  --> ⊢ ∑ x ∈ range 12, ∑ x_1 ∈ range 12, Uh (UM + x) (UM + x_1) * (2 * δ x x_1 * NN UM amp - GH UM amp x_1 x) = ∑ i ∈ range 12, ∑ j ∈ range 12, form₁ Uv (Uφ (UM + i)) (Uφ (UM + j)) * (2 * δ i j * NN UM amp - GH UM amp j i)
  · refine sum_congr rfl fun a ha => sum_congr rfl fun b hb => ?_
    --> a : ℕ;  ha : a ∈ range 12;  b : ℕ;  hb : b ∈ range 12
    --> ⊢ Uh (UM + a) (UM + b) * (2 * δ a b * NN UM amp - GH UM amp b a) = form₁ Uv (Uφ (UM + a)) (Uφ (UM + b)) * (2 * δ a b * NN UM amp - GH UM amp b a)
    rw [mem_range] at ha hb; /-> ha : a < 12;  hb : b < 12 -/ rw [Uh_eq T (by omega) (by omega)]
  --> ⊢ ∑ a ∈ range UM, ∑ b ∈ range UM, ∑ i ∈ range 12, ∑ j ∈ range 12, Umix a b i j = ∑ a ∈ range UM, ∑ b ∈ range UM, ∑ i ∈ range 12, ∑ j ∈ range 12, (UG a b (UM + i) (UM + j) * (2 * (δ i j * GV UM amp a b - R1 UM amp a j b i)) + UG a (UM + i) (UM + j) b * (2 * R2 UM amp a i b j - δ j i * GV UM amp a b) + UG a (UM + i) b (UM + j) * (2 * (amp a b j i - 2 * amp a b i j)))
  · refine sum_congr rfl fun a ha => sum_congr rfl fun b hb => sum_congr rfl fun i hi => sum_congr rfl fun j hj => ?_
    --> a : ℕ;  ha : a ∈ range UM;  b : ℕ;  hb : b ∈ range UM;  i : ℕ;  hi : i ∈ range 12;  j : ℕ
    --> hj : j ∈ range 12  ⊢ Umix a b i j = … + …
    rw [mem_range] at ha hb hi hj
    --> ha : a < UM;  hb : b < UM;  hi : i < 12;  hj : j < 12
    rw [Umix, show UG a (UM+i) b (UM+j) = UG a (UM+i) (UM+j) b from rep_r ..]; split_ifs with h
    --> h : xo (Uir a) (Uir b) = xo (oir i) (oir j)
    --> ⊢ Ufin a (UM + i) b (UM + j) * (2 * (kd i j * nGV a b - nR1 a j b i)) + Ufin a (UM + j) (UM + i) b * (2 * nR2 a i b j - kd j i * nGV a b - 2 * tu i j a b) = … + UG a (UM + i) (UM + j) b * …
    · rw [Ufin_eq T (by omega) (by omega) (by omega) (by omega) (.inr (.inl (cl i hi))) (.inr (.inl (cl j hj))) (xo_sw h).symm,
        Ufin_eq T (by omega) (by omega) (by omega) (by omega) (.inr (.inl (cl j hj))) (.inl (cl i hi)) ((xo_comm _ _).trans (xo_sw (h.trans (xo_comm _ _))).symm)]
      --> ⊢ UG a b (UM + i) (UM + j) * … + UG a (UM + i) (UM + j) b * … = …
      simp only [d, nGV_eq T ha hb, nR1_eq T, nR2_eq T, tu, amp]; /-> ⊢ … + UG a (UM + i) (UM + j) b * (2 * R2 UM amp a i b j - δ j i * GV UM amp a b - 2 * (2 * tt i j a b - tt j i a b)) = UG a b (UM + i) (UM + j) * (2 * (δ i j * GV UM amp a b - R1 UM amp a j b i)) + … + UG a (UM + i) (UM + j) b * (2 * (tt j i a b - 2 * tt i j a b)) -/ ring
    --> h : ¬xo (Uir a) (Uir b) = xo (oir i) (oir j)  ⊢ 0 = … + UG a (UM + i) (UM + j) b * …
    · rw [UG_x T fun e => h (xo_sw e), UG_x T fun e => h ((xo_sw (e.trans (xo_comm _ _))).trans (xo_comm _ _))]; /-> ⊢ 0 = 0 * … + 0 * … + 0 * … -/ simp
  --> ⊢ ∑ i ∈ range 12, ∑ j ∈ range 12, ∑ k ∈ range 12, ∑ l ∈ range 12, Uocc i j k l = ∑ i ∈ range 12, ∑ j ∈ range 12, ∑ k ∈ range 12, ∑ l ∈ range 12, UG (UM + i) (UM + j) (UM + k) (UM + l) * (2 * δ k l * (2 * δ i j * NN UM amp - GH UM amp j i) - δ k j * (2 * δ l i * NN UM amp - GH UM amp l i) + δ l i * GH UM amp j k - 2 * δ i j * GH UM amp l k + GO UM amp l j k i)
  · refine sum_congr rfl fun i hi => sum_congr rfl fun j hj => sum_congr rfl fun k hk => sum_congr rfl fun l hl => ?_
    --> i : ℕ;  hi : i ∈ range 12;  j : ℕ;  hj : j ∈ range 12;  k : ℕ;  hk : k ∈ range 12;  l : ℕ
    --> hl : l ∈ range 12  ⊢ Uocc i j k l = …
    rw [mem_range] at hk hl hi hj
    --> hi : i < 12;  hj : j < 12;  hk : k < 12;  hl : l < 12
    simp only [Uocc, nNN_eq T, gh, d, nGO_eq T]; congr 1; split_ifs with h
    --> h : xo (oir j) (oir l) = xo (oir i) (oir k)
    --> ⊢ Ufin (UM + i) (UM + k) (UM + j) (UM + l) = UG (UM + i) (UM + j) (UM + k) (UM + l)
    · exact Ufin_eq T (by omega) (by omega) (by omega) (by omega) (.inl (cl i hi)) (.inl (cl j hj)) h
    --> h : ¬xo (oir j) (oir l) = xo (oir i) (oir k)  ⊢ 0 = UG (UM + i) (UM + j) (UM + k) (UM + l)
    · exact (UG_x T fun e => h e.symm).symm

theorem upper {E : ℝ} (hE : upE < E * nNN) : ¬Claim E := fun cl => by
  --> ⊢ False
  obtain ⟨e0, gN, g0, g1, pv, pu⟩ := T.2.2.2.2.2.2.2.1
  --> e0 : 0 < Ueps;  gN : 0 < UgN;  g0 : Ug 0 = 0;  g1 : Ug UgN = 0
  --> pv : ∀ i < UgN, 0 ≤ PV (Ug i) (Ug (i + 1)) 0 + ∑ k ∈ range 8, min 0 (PV (Ug i) (Ug (i + 1)) (k + 1))
  --> pu : ∀ c < 6, ∀ i < UgN, 0 ≤ PU c (Ug i) (Ug (i + 1)) 0 + ∑ k ∈ range 8, min 0 (PU c (Ug i) (Ug (i + 1)) (k + 1))
  have l0 : 0 < lam := by unfold lam; /-> ⊢ 0 < 1 + 192 * Ueps -/ positivity
  have A := (regular_molecule 24 12 nuclei).le_groundEnergy_iff.1 cl
  --> A : AtLeast (molecule 24 12 nuclei) E
  have wv := Uv_w; have wm := Um_w
  --> wv : Weight Uv;  wm : Weight Um
  let S : Particles 24 := ⟨fun _ => 1, fun x => enn/lam + ∑ i, Uv (x i) + ∑ i, ∑ j ∈ Iio i, Um (x i - x j), Pauli 12⟩
  have w2 (n) (i j : Fin n) : Weight fun x : Config n => Um (x i - x j) := wm.comp (by fun_prop)
  have wS : Weight S.potential := ((Weight.const _).add (Weight.sum _ fun i _ => wv.comp (by fun_prop))).add (Weight.sum _ fun i _ => Weight.sum _ fun j _ => w2 _ i j)
  have p2 (x : Space) (hx : x ≠ 0) : 1/‖x‖ ≤ lam * Um x + Ueps * (1/‖x‖^2) := by
    have := Minorant.le (g := Ug) ((minorant_poles Ueps (-1) (.inl e0)).add (.sum (J := Unk) fun j _ => minorant_g (lam * Umc j) (abs_nonneg (Uma j)))) pv gN g0.ge (norm_pos_iff.2 hx) (g0.le.trans (norm_nonneg _)) (.inl g1)
    --> this : 0 ≤ Ueps / ‖x‖ ^ 2 + -1 / ‖x‖ + ∑ j ∈ range Unk, lam * Umc j * rexp (-|Uma j| * ‖x‖ ^ 2)
    simp only [mul_assoc, ← mul_sum] at this; simp only [Um, gsum]; rw [neg_div] at this; rw [mul_one_div]; /-> this : 0 ≤ Ueps / ‖x‖ ^ 2 + -(1 / ‖x‖) + lam * ∑ i ∈ range Unk, Umc i * rexp (-|Uma i| * ‖x‖ ^ 2)  ⊢ 1 / ‖x‖ ≤ lam * ∑ x_1 ∈ range Unk, Umc x_1 * rexp (-|Uma x_1| * ‖x‖ ^ 2) + Ueps / ‖x‖ ^ 2 -/ linarith
  have p1 (x : Space) (hx : ∀ c, x ≠ NP c) : ∑ c ∈ range 6, -nZ c/‖x - NP c‖ ≤ lam * Uv x := by
    have := sum_nonneg (s := range 6) fun c hc => Minorant.le (g := Ug) ((minorant_poles 0 (nZ c) (.inr ⟨rfl, by unfold nZ; positivity⟩)).add (.sum (J := UnT) fun t _ => minorant_g (if Unu t = c then lam * Uc t else 0) (abs_nonneg (Ua t))))
      (pu c (mem_range.1 hc)) gN g0.ge (norm_pos_iff.2 (sub_ne_zero.2 (hx c))) (g0.le.trans (norm_nonneg _)) (.inl g1)
    --> this : 0 ≤ ∑ i ∈ range 6, (0 / ‖x - NP i‖ ^ 2 + nZ i / ‖x - NP i‖ + ∑ j ∈ range UnT, (if Unu j = i then lam * Uc j else 0) * rexp (-|Ua j| * ‖x - NP i‖ ^ 2))
    simp only [zero_div, zero_add, sum_add_distrib] at this
    --> this : 0 ≤ ∑ x_1 ∈ range 6, nZ x_1 / ‖x - NP x_1‖ + ∑ x_1 ∈ range 6, ∑ j ∈ range UnT, (if Unu j = x_1 then lam * Uc j else 0) * rexp (-|Ua j| * ‖x - NP x_1‖ ^ 2)
    rw [sum_comm, sum_congr (s₁ := range UnT) rfl fun t ht => sum_eq_single_of_mem (Unu t) (mem_range.2 (T.2.2.2.2.2.2.2.2.1 t (mem_range.1 ht)).1) fun c _ e => by simp [e.symm]] at this
    --> this : 0 ≤ … + ∑ t ∈ range UnT, (if Unu t = Unu t then lam * Uc t else 0) * rexp (-|Ua t| * ‖x - NP (Unu t)‖ ^ 2)
    simp only [if_true, mul_assoc, ← mul_sum] at this; simp only [Uv, neg_div, sum_neg_distrib]; /-> this : 0 ≤ … + lam * ∑ i ∈ range UnT, Uc i * rexp (-|Ua i| * ‖x - NP (Unu i)‖ ^ 2)  ⊢ -∑ x_1 ∈ range 6, nZ x_1 / ‖x - NP x_1‖ ≤ lam * ∑ t ∈ range UnT, Uc t * rexp (-|Ua t| * ‖x - NP (Unu t)‖ ^ 2) -/ linarith
  have AS : AtLeast S (E/lam) := fun ψ hψ hP => by
    --> ψ : (Fin 24 → Space) → ℝ;  hψ : Test ψ;  hP : S.Allowed ψ
    --> ⊢ E / lam * ∫ (x : Fin 24 → Space), ψ x ^ 2 ≤ S.energy ψ
    rw [div_mul_eq_mul_div, div_le_iff₀ l0]; refine (A ψ hψ hP).trans ?_
    --> ⊢ (molecule 24 12 nuclei).energy ψ ≤ S.energy ψ * lam
    have wM := (regular_molecule 24 12 nuclei).weight
    --> wM : Weight (molecule 24 12 nuclei).potential
    rw [energy_eq wM hψ.trial, energy_eq wS hψ.trial]
    --> ⊢ ∑ i, (∫ (x : Config 24), gradSqOf i ψ x) / (2 * (molecule 24 12 nuclei).mass i) + ∫ (x : Fin 24 → Space), (molecule 24 12 nuclei).potential x * ψ x ^ 2 ≤ (∑ i, (∫ (x : Config 24), gradSqOf i ψ x) / (2 * S.mass i) + ∫ (x : Fin 24 → Space), S.potential x * ψ x ^ 2) * lam
    have i1 := (wS.mul_rapid (hψ.rapid.pow 2)).integrable
    --> i1 : Integrable (fun x => S.potential x * ψ x ^ 2) volume
    have i2 (i j : Fin 24) : Integrable fun x : Config 24 => 1/‖x i - x j‖^2 * ψ x^2 := by fun_prop
    have i3 := integrable_finsetSum univ fun i _ => integrable_finsetSum (Iio i) fun j _ => i2 i j
    --> i3 : Integrable (fun a => ∑ i, ∑ i_1 < i, 1 / ‖a i - a i_1‖ ^ 2 * ψ a ^ 2) volume
    have k : ∫ x, (molecule 24 12 nuclei).potential x * ψ x^2 ≤ ∫ x, lam * (S.potential x * ψ x^2) + Ueps * ∑ i, ∑ j ∈ Iio i, 1/‖x i - x j‖^2 * ψ x^2 := by
      refine integral_mono_ae (wM.mul_rapid (hψ.rapid.pow 2)).integrable ((i1.const_mul _).add (i3.const_mul _)) ?_
      --> ⊢ (fun x => …) ≤ᵐ[volume] fun x => …
      filter_upwards [ae_distinct, ae_all_iff.2 fun i => ae_particle (ae_all_iff.2 fun c => volume.ae_ne (NP c)) i] with x a b
      --> x : Fin 24 → Space;  a : ∀ (i j : Fin 24), i ≠ j → x i ≠ x j
      --> b : ∀ (i : Fin 24) (i_1 : ℕ), x i ≠ NP i_1
      --> ⊢ (molecule 24 12 nuclei).potential x * ψ x ^ 2 ≤ lam * (S.potential x * ψ x ^ 2) + Ueps * ∑ i, ∑ j < i, 1 / ‖x i - x j‖ ^ 2 * ψ x ^ 2
      simp only [← sum_mul, ← mul_assoc, ← add_mul]; gcongr
      --> ⊢ (molecule 24 12 nuclei).potential x ≤ lam * S.potential x + Ueps * ∑ i, ∑ i_1 < i, 1 / ‖x i - x i_1‖ ^ 2
      have u := sum_le_sum (s := univ) fun i _ => p1 (x i) (b i)
      --> u : ∑ i, ∑ c ∈ range 6, -nZ c / ‖x i - NP c‖ ≤ ∑ i, lam * Uv (x i)
      have v := sum_le_sum (s := univ) fun i _ => sum_le_sum (s := Iio i) fun j hj => p2 _ (sub_ne_zero.2 (a i j (mem_Iio.1 hj).ne'))
      --> v : ∑ i, ∑ i_1 < i, 1 / ‖x i - x i_1‖ ≤ ∑ i, ∑ i_1 < i, (lam * Um (x i - x i_1) + Ueps * (1 / ‖x i - x i_1‖ ^ 2))
      simp only [sum_add_distrib, ← mul_sum] at u v
      --> u : ∑ i, ∑ c ∈ range 6, -nZ c / ‖x i - NP c‖ ≤ lam * ∑ i, Uv (x i)
      --> v : ∑ i, ∑ i_1 < i, 1 / ‖x i - x i_1‖ ≤ lam * ∑ i, ∑ i_1 < i, Um (x i - x i_1) + Ueps * ∑ i, ∑ i_1 < i, 1 / ‖x i - x i_1‖ ^ 2
      rw [pot_eq]; simp only [S, mul_add, mul_div_cancel₀ _ l0.ne']; /-> ⊢ enn + ∑ i, ∑ c ∈ range 6, -nZ c / ‖x i - NP c‖ + ∑ i, ∑ j < i, 1 / ‖x i - x j‖ ≤ enn + lam * ∑ i, Uv (x i) + lam * ∑ i, ∑ j < i, Um (x i - x j) + … -/ linarith
    rw [integral_add (i1.const_mul _) (i3.const_mul _), integral_const_mul, integral_const_mul] at k
    --> k : … ≤ (lam * ∫ (a : Fin 24 → Space), S.potential a * ψ a ^ 2) + Ueps * ∫ (a : Fin 24 → Space), ∑ i, ∑ i_1 < i, 1 / ‖a i - a i_1‖ ^ 2 * ψ a ^ 2
    have h : ∫ x : Config 24, ∑ i, ∑ j ∈ Iio i, 1/‖x i - x j‖^2 * ψ x^2 ≤ 96 * ∑ i, ∫ x, gradSqOf i ψ x := by
      rw [integral_finsetSum _ fun i _ => integrable_finsetSum (Iio i) fun j _ => i2 i j, mul_sum]; refine sum_le_sum fun i _ => ?_
      --> i : Fin 24;  x✝ : i ∈ univ
      --> ⊢ ∫ (a : Config 24), ∑ i_1 < i, 1 / ‖a i - a i_1‖ ^ 2 * ψ a ^ 2 ≤ 96 * ∫ (x : Config 24), gradSqOf i ψ x
      rw [integral_finsetSum _ fun j _ => i2 i j]
      --> ⊢ ∑ i_1 < i, ∫ (a : Config 24), 1 / ‖a i - a i_1‖ ^ 2 * ψ a ^ 2 ≤ 96 * ∫ (x : Config 24), gradSqOf i ψ x
      have n : 0 ≤ ∫ x, gradSqOf i ψ x := integral_nonneg fun x => by unfold gradSqOf; /-> x : Config 24  ⊢ 0 x ≤ ∑ k, pd (unitOf i k) ψ x ^ 2 -/ positivity
      refine (sum_le_sum fun j hj => hardy_pair hψ (mem_Iio.1 hj).ne').trans ((sum_le_sum_of_subset_of_nonneg (subset_univ _) fun _ _ _ => by positivity).trans_eq ?_)
      --> ⊢ ∑ i_1, 4 * ∫ (x : Config 24), gradSqOf i ψ x = 96 * ∫ (x : Config 24), gradSqOf i ψ x
      simp; /-> ⊢ 24 * (4 * ∫ (x : Config 24), gradSqOf i ψ x) = 96 * ∫ (x : Config 24), gradSqOf i ψ x -/ ring
    have := mul_le_mul_of_nonneg_left h e0.le
    --> this : Ueps * ∫ (x : Config 24), ∑ i, ∑ j < i, 1 / ‖x i - x j‖ ^ 2 * ψ x ^ 2 ≤ Ueps * (96 * ∑ i, ∫ (x : Config 24), gradSqOf i ψ x)
    simp only [show ∀ i, S.mass i = 1 from fun _ => rfl, show ∀ i, (molecule 24 12 nuclei).mass i = 1 from fun _ => rfl, ← sum_div]
    --> ⊢ (∑ i, ∫ (x : Config 24), gradSqOf i ψ x) / (2 * 1) + … ≤ ((∑ i, ∫ (x : Config 24), gradSqOf i ψ x) / (2 * 1) + …) * lam
    generalize ∫ x, S.potential x * ψ x^2 = z at k ⊢
    --> z : ℝ;  k : … ≤ lam * z + …  ⊢ … ≤ (… + z) * lam
    unfold lam at k ⊢; /-> k : … ≤ (1 + 192 * Ueps) * z + …  ⊢ … ≤ … * (1 + 192 * Ueps) -/ linarith
  let W := mkS UM amp amp_s
  have ob : CI.SpinOrbitals (W.n+24) (· % 2) fun p => Uφ (p/2) := by
    have := CI.SpinOrbitals.interleave (φ := fun _ => Uφ) fun _ _ => Uorb T
    --> this : CI.SpinOrbitals (2 * (UM + 12)) (fun x => x % 2) fun p => Uφ (p / 2)
    rwa [show 2*(UM+12) = UM*2+24 by ring] at this
  have mem := Wick.Ψ_mem W (Nat.mul_mod_left _ _) fun a b i j => by
    --> a b i j : ℕ  ⊢ W.t a b i j = 0 ∨ a % 2 = i % 2 ∧ b % 2 = j % 2 ∨ a % 2 = j % 2 ∧ b % 2 = i % 2
    by_cases x : a%2 = i%2 ∧ b%2 = j%2; /-> x : a % 2 = i % 2 ∧ b % 2 = j % 2 -/ exact .inr (.inl x)
    --> x : ¬(a % 2 = i % 2 ∧ b % 2 = j % 2)
    by_cases y : a%2 = j%2 ∧ b%2 = i%2; /-> y : a % 2 = j % 2 ∧ b % 2 = i % 2 -/ exact .inr (.inr y)
    --> y : ¬(a % 2 = j % 2 ∧ b % 2 = i % 2)
    left; /-> ⊢ W.t a b i j = 0 -/ simp only [W, mkS, x, y, if_false, sub_self]
  --> mem : Wick.Ψ W ∈ CI.sector (W.n + 24) (fun x => x % 2) 12 12
  have k := AS.admits wS ((smoothable_pauli 12).admits (CI.trial_wave (N := 24) (up := 12) (v := Wick.Ψ W) ob) CI.pauli_wave)
  --> k : E / lam * ∫ (x : Config 24), CI.wave 24 12 (W.n + 24) (fun x => x % 2) (fun p => Uφ (p / 2)) (Wick.Ψ W) x ^ 2 ≤ S.energy (CI.wave 24 12 (W.n + 24) (fun x => x % 2) (fun p => Uφ (p / 2)) (Wick.Ψ W))
  simp only [sq] at k
  --> k : E / lam * ∫ (x : Config 24), … * CI.wave 24 12 (W.n + 24) (fun x => x % 2) (fun p => Uφ (p / 2)) (Wick.Ψ W) x ≤ …
  rw [← form_self, CI.overlap_wave ob rfl mem mem, CI.element_wave (elements_form (S := S) (c := enn/lam) (v := Uv) (w := fun y z => Um (y-z)) (fun _ => rfl) ⟨fun _ => rfl, Um_s, wv, w2⟩) ob rfl mem mem] at k
  --> k : E / lam * ((CI.dot (W.n + 24)) (Wick.Ψ W)) (Wick.Ψ W) ≤ CI.element (W.n + 24) (fun x => x % 2) (enn / lam) (fun p q => form₁ Uv (Uφ (p / 2)) (Uφ (q / 2))) (fun p q r s => ∫ (y : Space) (z : Space), (Uφ (p / 2) * Uφ (q / 2)) y * (Uφ (r / 2) * Uφ (s / 2)) z * Um (y - z)) (Wick.Ψ W) (Wick.Ψ W)
  replace k := k.trans_eq (element_eq UM amp amp_s (enn/lam) (fun a b => form₁ Uv (Uφ a) (Uφ b)) UG (fun _ _ _ _ => (rep_l ..).trans (rep_r ..)) UG_s)
  --> k : … ≤ EN UM amp (enn / lam) (fun a b => form₁ Uv (Uφ a) (Uφ b)) UG
  rw [sNN, ← nNN_eq T, div_mul_eq_mul_div, div_le_iff₀ l0] at k
  --> k : E * nNN ≤ EN UM amp (enn / lam) (fun a b => form₁ Uv (Uφ a) (Uφ b)) UG * lam
  rw [upE_eq T] at hE; /-> hE : lam * EN UM amp (enn / lam) (fun a b => form₁ Uv (Uφ a) (Uφ b)) UG < E * nNN -/ linarith
end My
end
end

-- Module Ylm
section
noncomputable section
namespace My
open QM Numerics Finset Real

lemma sum_lm (l : ℕ) (f : ℤ → ℝ) : ∑ m ∈ Icc (-l:ℤ) l, f m = ∑ k ∈ range (2*l+1), f (k-l) := by
  symm; refine sum_nbij' (fun k => k-l) (fun m => (m+l).toNat) ?_ ?_ ?_ ?_ (fun _ _ => rfl) <;> simp only [mem_range, mem_Icc] <;> omega
lemma ylm_raw {l k : ℕ} (hl : l < 6) (hk : k < 2*l+1) (x y z : ℝ) :
    8 * (legendreFactor ((k:ℤ)-l).natAbs z (x^2+y^2+z^2) (l - ((k:ℤ)-l).natAbs) * ((if 0 ≤ (k:ℤ)-l then 1 else -Complex.I) * (x + y * Complex.I) ^ ((k:ℤ)-l).natAbs).re) =
    ∑ j ∈ range (yn (l*l+k)), yc (l*l+k) j * (x^ye (l*l+k) j 0 * y^ye (l*l+k) j 1 * z^ye (l*l+k) j 2) := by
  interval_cases l <;> interval_cases k <;>
    (simp [yn, sum_range_succ, legendreFactor, prod_range_succ, pow_succ (M := ℂ)]; simp [yc, ye, ycode]; first | ring1 | norm_num)
lemma ylm_eq {l k : ℕ} (hl : l < 6) (hk : k < 2*l+1) : ∃ w : ℝ, w^2 = yw l k ∧ ∀ x, solidHarmonic l (k-l) x =
    w * ∑ j ∈ range (yn (l*l+k)), yc (l*l+k) j * ∏ t : Fin 3, x t ^ ye (l*l+k) j t := by
  refine ⟨Harmonic.scale l (k-l)/8, ?_, fun x => ?_⟩
  --> ⊢ (Harmonic.scale l (↑k - ↑l) / 8) ^ 2 = yw l k
  · rw [div_pow, Harmonic.scale, sq_sqrt (by positivity), yw, show ((k:ℤ)-l).natAbs = (k-l)+(l-k) by omega]
    --> ⊢ (2 * ↑l + 1) * ↑(l - (k - l + (l - k))).factorial / ((if ↑k - ↑l = 0 then 4 else 2) * π * ↑(l + (k - l + (l - k))).factorial) / 8 ^ 2 = (2 * ↑l + 1) * ↑(l - (k - l + (l - k))).factorial / ((if k = l then 4 else 2) * π * ↑(l + (k - l + (l - k))).factorial) / 64
    norm_num [sub_eq_zero]
  --> x : Space  ⊢ solidHarmonic l (↑k - ↑l) x = Harmonic.scale l (↑k - ↑l) / 8 * …
  · simp only [Fin.prod_univ_three]; erw [← ylm_raw hl hk]
    --> ⊢ solidHarmonic l (↑k - ↑l) x = Harmonic.scale l (↑k - ↑l) / 8 * (8 * (legendreFactor (↑k - ↑l).natAbs (x.ofLp 2) (x.ofLp 0 ^ 2 + x.ofLp 1 ^ 2 + x.ofLp 2 ^ 2) (l - (↑k - ↑l).natAbs) * ((if 0 ≤ ↑k - ↑l then 1 else -Complex.I) * (↑(x.ofLp 0) + ↑(x.ofLp 1) * Complex.I) ^ (↑k - ↑l).natAbs).re))
    rw [solidHarmonic, Harmonic.scale, EuclideanSpace.real_norm_sq_eq, Fin.sum_univ_three]; ring

def gr (n : ℕ) (a r : ℝ) : ℝ := r^n * exp (-a*r^2)
lemma te_e {a : ℝ} (h : 0 ≤ a) : Tempered fun r : ℝ => exp (-a*r^2) := by simpa using (Tempered.id (E := ℝ)).gaussian h
lemma sm_gr (n : ℕ) {a : ℝ} (h : 0 < a) : Sm (gr n a) := by
  have : Trial fun r : ℝ => exp (-a*r^2) := by simpa using Trial.gaussian (Proper.id (E := ℝ)) h
  exact ⟨by unfold gr; fun_prop, this.tempered_mul (by fun_prop)⟩
lemma sm_sub : IsSubspace Sm := ⟨⟨contDiff_const, Trial.zero⟩, fun t _ _ a b => ⟨(a.smooth.const_smul t).add b.smooth, (a.trial.const_mul t).add b.trial⟩⟩
lemma sm_sum (n : ℕ) (c : ℕ → ℝ) {f : ℕ → ℝ → ℝ} (h : ∀ j < n, Sm (f j)) : Sm (∑ j ∈ range n, c j • f j) := by
  induction n with
  --> h : ∀ j < 0, Sm (f j)  ⊢ Sm (∑ j ∈ range 0, c j • f j)
  | zero => exact sm_sub.zero
  --> ih : (∀ j < n, Sm (f j)) → Sm (∑ j ∈ range n, c j • f j);  h : ∀ j < n + 1, Sm (f j)
  --> ⊢ Sm (∑ j ∈ range (n + 1), c j • f j)
  | succ n ih => rw [sum_range_succ, add_comm]; /-> ⊢ Sm (c n • f n + ∑ x ∈ range n, c x • f x) -/ exact sm_sub.closed _ _ _ (h n (by omega)) (ih fun j _ => h j (by omega))
lemma fs_l {Q : (ℝ → ℝ) → (ℝ → ℝ) → ℝ} (hQ : IsForm Sm Q) (n : ℕ) (c : ℕ → ℝ) {f : ℕ → ℝ → ℝ} (h : ∀ j < n, Sm (f j)) {g : ℝ → ℝ} (hg : Sm g) :
    Q (∑ j ∈ range n, c j • f j) g = ∑ j ∈ range n, c j * Q (f j) g := by
  rw [hQ.symm _ _ (sm_sum n c h) hg]
  --> ⊢ Q g (∑ j ∈ range n, c j • f j) = ∑ j ∈ range n, c j * Q (f j) g
  induction n with
  --> h : ∀ j < 0, Sm (f j)  ⊢ Q g (∑ j ∈ range 0, c j • f j) = ∑ j ∈ range 0, c j * Q (f j) g
  | zero => simpa using hQ.linear g hg 1 0 0 sm_sub.zero sm_sub.zero
  | succ n ih =>
    --> ih : (∀ j < n, Sm (f j)) → Q g (∑ j ∈ range n, c j • f j) = ∑ j ∈ range n, c j * Q (f j) g
    --> h : ∀ j < n + 1, Sm (f j)
    --> ⊢ Q g (∑ j ∈ range (n + 1), c j • f j) = ∑ j ∈ range (n + 1), c j * Q (f j) g
    have a := h n (by omega)
    --> a : Sm (f n)
    have b : ∀ j < n, Sm (f j) := fun j _ => h j (by omega)
    rw [sum_range_succ, add_comm, hQ.linear g hg _ _ _ a (sm_sum _ _ b), ih b, sum_range_succ, add_comm, hQ.symm _ _ hg a]
def RI (f g : ℝ → ℝ) : ℝ := ∫ r in Set.Ioi 0, r^2 * (f r * g r)
def RB (v : ℝ → ℝ) (l : ℕ) (f g : ℝ → ℝ) : ℝ := ∫ r in Set.Ioi 0, (r^2 * (deriv f r * deriv g r) + l*(l+1) * (f r * g r))/2 + r^2 * v r * (f r * g r)
variable {f g v : ℝ → ℝ}
lemma RB_self (l : ℕ) : RB v l f f = radialEnergy 1 v l f := by simp [RB, radialEnergy, sq]
lemma RI_int (hf : Sm f) (hg : Sm g) : Integrable (fun r => r^2 * (f r * g r)) (volume.restrict (Set.Ioi 0)) := by
  have := hf.trial; have := hg.trial; /-> this✝ : Trial f;  this : Trial g -/ exact Integrable.restrict (by fun_prop)
lemma RB_int (hv : Tempered v) (l : ℕ) (hf : Sm f) (hg : Sm g) : Integrable (fun r => (r^2 * (deriv f r * deriv g r) + l*(l+1) * (f r * g r))/2 + r^2 * v r * (f r * g r)) (volume.restrict (Set.Ioi 0)) := by
  have := hf.trial; have := hg.trial; have := hf.dr; have := hg.dr
  --> this✝² : Trial f;  this✝¹ : Trial g;  this✝ : Rapid (deriv f);  this : Rapid (deriv g)
  generalize deriv f = a at *; generalize deriv g = b at *; /-> a : ℝ → ℝ;  this✝ : Rapid a;  b : ℝ → ℝ;  this : Rapid b  ⊢ Integrable (fun r => (r ^ 2 * (a r * b r) + ↑l * (↑l + 1) * (f r * g r)) / 2 + r ^ 2 * v r * (f r * g r)) (volume.restrict (Set.Ioi 0)) -/ exact Integrable.restrict (by fun_prop)
lemma RI_comm (f g) : RI f g = RI g f := by simp only [RI, mul_comm (f _)]
lemma RI_nn (f) : 0 ≤ RI f f := integral_nonneg fun _ => mul_nonneg (sq_nonneg _) (mul_self_nonneg _)
lemma RI_form : IsForm Sm RI := ⟨sm_sub, fun f g _ _ => RI_comm f g, fun f hf t a b ha hb => by
  --> ⊢ RI f (t • a + b) = t * RI f a + RI f b
  simp only [RI, ← integral_const_mul]; rw [← integral_add ((RI_int hf ha).const_mul _) (RI_int hf hb)]
  --> ⊢ ∫ (r : ℝ) in Set.Ioi 0, r ^ 2 * (f r * (t • a + b) r) = ∫ (a_1 : ℝ) in Set.Ioi 0, t * (a_1 ^ 2 * (f a_1 * a a_1)) + a_1 ^ 2 * (f a_1 * b a_1)
  congr 1; ext r; simp; /-> r : ℝ  ⊢ r ^ 2 * (f r * (t * a r + b r)) = t * (r ^ 2 * (f r * a r)) + r ^ 2 * (f r * b r) -/ ring⟩
lemma Sm.hd (h : Sm f) (r : ℝ) : HasDerivAt f (deriv f r) r := (h.smooth.differentiable (by simp) r).hasDerivAt
lemma RB_form (hv : Tempered v) (l : ℕ) : IsForm Sm (RB v l) := ⟨sm_sub, fun f g _ _ => by simp only [RB, mul_comm (f _), mul_comm (deriv f _)], fun f hf t a b ha hb => by
  --> ⊢ RB v l f (t • a + b) = t * RB v l f a + RB v l f b
  simp only [RB, ← integral_const_mul]; rw [← integral_add ((RB_int hv l hf ha).const_mul _) (RB_int hv l hf hb)]
  --> ⊢ ∫ (r : ℝ) in Set.Ioi 0, (r ^ 2 * (deriv f r * deriv (t • a + b) r) + ↑l * (↑l + 1) * (f r * (t • a + b) r)) / 2 + r ^ 2 * v r * (f r * (t • a + b) r) = ∫ (a_1 : ℝ) in Set.Ioi 0, t * ((a_1 ^ 2 * (deriv f a_1 * deriv a a_1) + ↑l * (↑l + 1) * (f a_1 * a a_1)) / 2 + a_1 ^ 2 * v a_1 * (f a_1 * a a_1)) + ((a_1 ^ 2 * (deriv f a_1 * deriv b a_1) + ↑l * (↑l + 1) * (f a_1 * b a_1)) / 2 + a_1 ^ 2 * v a_1 * (f a_1 * b a_1))
  congr 1; ext r; rw [(((ha.hd r).const_smul t).add (hb.hd r)).deriv]; simp; /-> r : ℝ  ⊢ (r ^ 2 * (deriv f r * (t * deriv a r + deriv b r)) + ↑l * (↑l + 1) * (f r * (t * a r + b r))) / 2 + r ^ 2 * v r * (f r * (t * a r + b r)) = t * ((r ^ 2 * (deriv f r * deriv a r) + ↑l * (↑l + 1) * (f r * a r)) / 2 + r ^ 2 * v r * (f r * a r)) + ((r ^ 2 * (deriv f r * deriv b r) + ↑l * (↑l + 1) * (f r * b r)) / 2 + r ^ 2 * v r * (f r * b r)) -/ ring⟩
lemma RI_split {R : ℝ → ℝ} (hf : Sm f) (hg : Sm g) (hR : Sm R) : RI f R^2 ≤ 2 * RI g R^2 + 2 * (RI f f - 2 * RI f g + RI g g) * RI R R := by
  have s := sm_sub.closed (-1) _ _ hg hf
  --> s : Sm (-1 • g + f)
  have := RI_form.sq_le (fun f _ => RI_nn f) hR s
  --> this : RI R (-1 • g + f) ^ 2 ≤ RI R R * RI (-1 • g + f) (-1 • g + f)
  rw [RI_form.linear _ hR _ _ _ hg hf, RI_form.linear _ s _ _ _ hg hf, RI_comm (_ + _) g, RI_comm (_ + _) f, RI_form.linear _ hg _ _ _ hg hf, RI_form.linear _ hf _ _ _ hg hf, RI_comm g f, RI_comm R g, RI_comm R f] at this
  --> this : (-1 * RI g R + RI f R) ^ 2 ≤ RI R R * (-1 * (-1 * RI g g + RI f g) + (-1 * RI f g + RI f f))
  nlinarith [sq_nonneg (RI f R - 2 * RI g R)]
lemma half_parts {F A B : ℝ → ℝ} (hF : Integrable F) (z : F 0 = 0) (d : ∀ r > 0, HasDerivAt F (A r - B r) r) (c : Continuous F)
    (a : Integrable A (volume.restrict (Set.Ioi 0))) (b : Integrable B (volume.restrict (Set.Ioi 0))) : ∫ r in Set.Ioi 0, A r = ∫ r in Set.Ioi 0, B r := by
  have := integral_Ioi_of_hasDerivAt_of_tendsto c.continuousWithinAt d (a.sub b) (tendsto_zero_of_hasDerivAt_of_integrableOn_Ioi d (a.sub b) hF.integrableOn)
  --> this : ∫ (x : ℝ) in Set.Ioi 0, A x - B x = 0 - F 0
  rw [integral_sub a b] at this; /-> this : (∫ (a : ℝ) in Set.Ioi 0, A a) - ∫ (a : ℝ) in Set.Ioi 0, B a = 0 - F 0 -/ linarith
lemma gr_d (n : ℕ) (a : ℝ) {r : ℝ} (h : 0 < r) : HasDerivAt (gr n a) ((n/r - 2*a*r) * gr n a r) r := by
  refine ((hasDerivAt_pow n r).mul ((hasDerivAt_pow 2 r).const_mul (-a)).exp).congr_deriv ?_
  --> ⊢ ↑n * r ^ (n - 1) * rexp (-a * r ^ 2) + r ^ n * (rexp (-a * r ^ 2) * (-a * (↑2 * r ^ (2 - 1)))) = (↑n / r - 2 * a * r) * gr n a r
  rcases n with _|n
  --> ⊢ ↑0 * r ^ (0 - 1) * rexp (-a * r ^ 2) + r ^ 0 * … = (↑0 / r - 2 * a * r) * gr 0 a r
  · simp [gr]; /-> ⊢ rexp (-(a * r ^ 2)) * (a * (2 * r)) = 2 * a * r * rexp (-(a * r ^ 2)) -/ ring
  --> ⊢ ↑(n + 1) * r ^ (n + 1 - 1) * rexp (-a * r ^ 2) + r ^ (n + 1) * … = (↑(n + 1) / r - 2 * a * r) * gr (n + 1) a r
  · simp [gr]; field_simp; /-> ⊢ r * ((↑n + 1) * r ^ n + -(a * r * r ^ (n + 1) * 2)) = r ^ (n + 1) * (↑n + 1 - a * r ^ 2 * 2) -/ ring
lemma mom_eq (n : ℕ) {s : ℝ} (h : 0 < s) : mom n s = ∫ r in Set.Ioi 0, gr (2*n) s r := by
  induction n with
  --> ⊢ mom 0 s = ∫ (r : ℝ) in Set.Ioi 0, gr (2 * 0) s r
  | zero => rw [mom, if_pos rfl, ← integral_gaussian_Ioi]; /-> ⊢ ∫ (x : ℝ) in Set.Ioi 0, rexp (-s * x ^ 2) = ∫ (r : ℝ) in Set.Ioi 0, gr (2 * 0) s r -/ simp [gr]
  | succ n ih =>
    --> ih : mom n s = ∫ (r : ℝ) in Set.Ioi 0, gr (2 * n) s r
    --> ⊢ mom (n + 1) s = ∫ (r : ℝ) in Set.Ioi 0, gr (2 * (n + 1)) s r
    rw [mom, if_neg (by omega), Nat.add_sub_cancel, ih, ← integral_const_mul]
    --> ⊢ ∫ (a : ℝ) in Set.Ioi 0, (↑(n + 1) - 1 / 2) / s * gr (2 * n) s a = ∫ (r : ℝ) in Set.Ioi 0, gr (2 * (n + 1)) s r
    refine half_parts ((sm_gr (2*n+1) h).trial.integrable.const_mul (1/(2*s))) (by simp [gr]) (fun r hr => ((gr_d _ _ hr).const_mul _).congr_deriv ?_) (by unfold gr; /-> ⊢ Continuous fun x => 1 / (2 * s) * (x ^ (2 * n + 1) * rexp (-s * x ^ 2)) -/ fun_prop)
      ((sm_gr _ h).trial.integrable.const_mul _).restrict (sm_gr _ h).trial.integrable.restrict
    --> r : ℝ;  hr : r > 0
    --> ⊢ 1 / (2 * s) * ((↑(2 * n + 1) / r - 2 * s * r) * gr (2 * n + 1) s r) = (↑(n + 1) - 1 / 2) / s * gr (2 * n) s r - gr (2 * (n + 1)) s r
    simp only [gr]; push_cast; field_simp; /-> ⊢ (2 * ↑n + 1 - 2 * s * r ^ 2) * r ^ (2 * n + 1) = r * ((2 * (↑n + 1) - 1) * r ^ (2 * n) - 2 * s * r ^ (2 * (n + 1))) -/ ring
lemma RI_gr (l m n : ℕ) {a b : ℝ} (ha : 0 < a) (hb : 0 < b) : RI (gr (l+2*m) a) (gr (l+2*n) b) = mom (l+m+n+1) (a+b) := by
  rw [mom_eq _ (add_pos ha hb), RI]; congr 1; ext r; simp only [gr, neg_add, add_mul, exp_add]; /-> r : ℝ  ⊢ r ^ 2 * (r ^ (l + 2 * m) * rexp (-a * r ^ 2) * (r ^ (l + 2 * n) * rexp (-b * r ^ 2))) = r ^ (2 * (l + m + n + 1)) * (rexp (-a * r ^ 2) * rexp (-b * r ^ 2)) -/ ring
lemma RB_gr (hv : Tempered v) (l : ℕ) {a : ℝ} (h : 0 < a) (hg : Sm g) : RB v l (gr l a) g = RI (fun r => (a*(2*l+3) - 2*a^2*r^2 + v r) * gr l a r) g := by
  have s := sm_gr l h
  --> s : Sm (gr l a)
  have := s.trial; have := hg.trial; have := s.smooth.continuous; have := hg.smooth.continuous
  --> this✝² : Trial (gr l a);  this✝¹ : Trial g;  this✝ : Continuous (gr l a);  this : Continuous g
  refine half_parts (F := fun r => (l/2*r - a*r^3) * gr l a r * g r) (by generalize gr l a = k at *; fun_prop) (by simp) (fun r hr => ?_) (by fun_prop) (RB_int hv l s hg) (Integrable.restrict (by generalize gr l a = k at *; /-> k : ℝ → ℝ;  s : Sm k;  this✝ : Trial k;  this : Continuous k  ⊢ Integrable (fun r => r ^ 2 * ((fun r => (a * (2 * ↑l + 3) - 2 * a ^ 2 * r ^ 2 + v r) * k r) r * g r)) volume -/ fun_prop))
  --> r : ℝ;  hr : r > 0
  --> ⊢ HasDerivAt (fun r => (↑l / 2 * r - a * r ^ 3) * gr l a r * g r) ((r ^ 2 * (deriv (gr l a) r * deriv g r) + ↑l * (↑l + 1) * (gr l a r * g r)) / 2 + r ^ 2 * v r * (gr l a r * g r) - r ^ 2 * (… r * g r)) r
  refine (((((hasDerivAt_id' r).const_mul _).fun_sub ((hasDerivAt_pow 3 r).const_mul _)).fun_mul (gr_d l a hr)).fun_mul (hg.hd r)).congr_deriv ?_
  --> ⊢ ((↑l / 2 * 1 - a * (↑3 * r ^ (3 - 1))) * gr l a r + (↑l / 2 * r - a * r ^ 3) * ((↑l / r - 2 * a * r) * gr l a r)) * g r + (↑l / 2 * r - a * r ^ 3) * gr l a r * deriv g r = … - …
  rw [(gr_d l a hr).deriv]; simp; field_simp; /-> ⊢ gr l a r * ((↑l - 2 * a * 3 * r ^ 2 + (↑l - 2 * a * r ^ 2) ^ 2) * g r + r * (↑l - 2 * a * r ^ 2) * deriv g r) = gr l a r * (r * (↑l - 2 * a * r ^ 2) * deriv g r + ↑l * g r * (↑l + 1) + 2 * r ^ 2 * g r * v r - 2 * r ^ 2 * g r * (a * (↑l * 2 + 3 - 2 * a * r ^ 2) + v r)) -/ ring
end My
end
end

-- Module One
def One.Facts : Prop :=
  (∀ «t» : ℕ, «t» < ((Numerics.«nU») + (Numerics.«nR»)) → (((Numerics.«un» «t») < (6 : ℕ)) ∧ (∀ «k» : ℕ, «k» < (3 : ℕ) → (((Numerics.«fn» (Numerics.«og» «k» (Numerics.«uo» «t» «k»))) = (1 : ℕ)) ∧ (((Numerics.«fc» (Numerics.«og» «k» (Numerics.«uo» «t» «k»)) (0 : ℕ)) = (1 : … (the rest restates the numerics in Lean)
section
noncomputable section
namespace My
open QM Numerics Finset Real

lemma oerr_eq : oerr 0 = ∑ a ∈ range nD, ∑ b ∈ range nD, ((os a * oF a b * os b + os b * oF b a * os a)/2 - oD (tri a b))^2 := by
  delta oerr
  extract_lets -merge -underBinder +onlyGivenNames io30 io40 io31 io41 io32 io42 im3 im4 imU iyz imUU itT itTT itU itTU itH itTH itZ imK itK0 itK iwK1 iwK iwH1 iwH iwS1 iwS iwT1 iwT iwZ1 iwZ iwX1 iwX iwE iwF ioF
  --> io30 : ℕ → ℕ → ℕ → ℕ → ℝ;  io40 : ℕ → ℕ → ℝ;  io31 : ℕ → ℕ → ℕ → ℕ → ℝ;  io41 : ℕ → ℕ → ℝ
  --> io32 : ℕ → ℕ → ℕ → ℕ → ℝ;  io42 : ℕ → ℕ → ℝ;  im3 : ℕ → ℕ → ℕ → ℕ → ℝ;  im4 : ℕ → ℕ → ℕ → ℕ → ℕ → ℝ
  --> imU : ℕ → ℕ → ℕ → ℝ;  iyz : ℕ → ℕ;  imUU : ℕ → ℕ → ℕ → ℝ
  --> itT itTT itU itTU itH itTH itZ imK : ℕ → ℕ → ℝ;  itK0 : ℕ → ℝ
  --> itK iwK1 iwK iwH1 iwH iwS1 iwS iwT1 iwT iwZ1 iwZ iwX1 iwX iwE iwF ioF : ℕ → ℕ → ℝ
  --> ⊢ ∑ a ∈ range nD, ∑ b ∈ range nD, ((os a * ioF a b * os b + os b * ioF b a * os a) / 2 - oD (tri a b)) ^ 2 = …
  have e : io30 = o30 := rfl
  clear_value io30; subst e
  have e : io40 = o40 := rfl
  clear_value io40; subst e
  have e : io31 = o31 := rfl
  clear_value io31; subst e
  have e : io41 = o41 := rfl
  clear_value io41; subst e
  have e : io32 = o32 := rfl
  clear_value io32; subst e
  have e : io42 = o42 := rfl
  clear_value io42; subst e
  have e : im3 = m3 := rfl
  clear_value im3; subst e
  have e : im4 = m4 := rfl
  clear_value im4; subst e
  have e : imU = mU := rfl
  clear_value imU; subst e
  have e : iyz = yz := rfl
  clear_value iyz; subst e
  have e : imUU = mUU := rfl
  clear_value imUU; subst e
  have e : itT = tT := rfl
  clear_value itT; subst e
  have e : itTT = tTT := rfl
  clear_value itTT; subst e
  have e : itU = tU := rfl
  clear_value itU; subst e
  have e : itTU = tTU := rfl
  clear_value itTU; subst e
  have e : itH = tH := rfl
  clear_value itH; subst e
  have e : itTH = tTH := rfl
  clear_value itTH; subst e
  have e : itZ = tZ := rfl
  clear_value itZ; subst e
  have e : imK = mK := rfl
  clear_value imK; subst e
  have e : itK0 = tK0 := rfl
  clear_value itK0; subst e
  have e : itK = tK := rfl
  clear_value itK; subst e
  have e : iwK1 = wK1 := rfl
  clear_value iwK1; subst e
  have e : iwK = wK := rfl
  clear_value iwK; subst e
  have e : iwH1 = wH1 := rfl
  clear_value iwH1; subst e
  have e : iwH = wH := rfl
  clear_value iwH; subst e
  have e : iwS1 = wS1 := rfl
  clear_value iwS1; subst e
  have e : iwS = wS := rfl
  clear_value iwS; subst e
  have e : iwT1 = wT1 := rfl
  clear_value iwT1; subst e
  have e : iwT = wT := rfl
  clear_value iwT; subst e
  have e : iwZ1 = wZ1 := rfl
  clear_value iwZ1; subst e
  have e : iwZ = wZ := rfl
  clear_value iwZ; subst e
  have e : iwX1 = wX1 := rfl
  clear_value iwX1; subst e
  have e : iwX = wX := rfl
  clear_value iwX; subst e
  have e : iwE = wE := rfl
  clear_value iwE; subst e
  have e : iwF = wF := rfl
  clear_value iwF; subst e
  have e : ioF = oF := rfl
  clear_value ioF; subst e
  --> ⊢ … = ∑ a ∈ range nD, ∑ b ∈ range nD, ((os a * oF a b * os b + os b * oF b a * os a) / 2 - oD (tri a b)) ^ 2
  rfl
lemma oF_psd (F : One.Facts) : psd nD oF := fun y => by
  obtain ⟨p,a,b,c⟩ := F.2.2.2.2.2.2.2.1
  --> p : ∀ a < nD, 0 < os a;  a : oerr 0 ≤ oeps ^ 2;  b : 0 ≤ oeps
  --> c : psd nD fun a b => oD (tri a b) - if a = b then oeps else 0
  obtain ⟨x, hx⟩ : ∃ x, quad nD (fun a b => os a * oF a b * os b) x = quad nD oF y := ⟨fun a => y a/os a, sum_congr rfl fun a ha => sum_congr rfl fun b hb => by
    --> a : ℕ;  ha : a ∈ range nD;  b : ℕ;  hb : b ∈ range nD
    --> ⊢ (fun a => y a / os a) a * (fun a b => os a * oF a b * os b) a b * (fun a => y a / os a) b = y a * oF a b * y b
    have := p a (mem_range.1 ha); have := p b (mem_range.1 hb); beta_reduce; /-> this✝ : 0 < os a;  this : 0 < os b  ⊢ y a / os a * (os a * oF a b * os b) * (y b / os b) = y a * oF a b * y b -/ field_simp⟩
  rw [oerr_eq] at a
  --> a : ∑ a ∈ range nD, ∑ b ∈ range nD, ((os a * oF a b * os b + os b * oF b a * os a) / 2 - oD (tri a b)) ^ 2 ≤ oeps ^ 2
  have k := (quad_sq_le (n := nD) (A := fun a b => (os a * oF a b * os b + os b * oF b a * os a)/2 - oD (tri a b)) x).trans (mul_le_mul_of_nonneg_right a (sq_nonneg _))
  --> k : quad nD (fun a b => (os a * oF a b * os b + os b * oF b a * os a) / 2 - oD (tri a b)) x ^ 2 ≤ oeps ^ 2 * (∑ i ∈ range nD, x i ^ 2) ^ 2
  rw [← mul_pow] at k
  --> k : … ≤ (oeps * ∑ i ∈ range nD, x i ^ 2) ^ 2
  replace k := (abs_le_of_sq_le_sq' k (by positivity)).1
  --> k : -(oeps * ∑ i ∈ range nD, x i ^ 2) ≤ …
  have d := quad_le c x
  --> d : quad nD (fun i j => if i = j then oeps else 0) x ≤ quad nD (fun i j => oD (tri i j)) x
  rw [quad_diagonal, ← mul_sum] at d
  --> d : oeps * ∑ i ∈ range nD, x i ^ 2 ≤ quad nD (fun i j => oD (tri i j)) x
  simp only [div_eq_inv_mul, quad_sub, quad_mul 2⁻¹, quad_add] at k
  --> k : -(oeps * ∑ i ∈ range nD, x i ^ 2) ≤ 2⁻¹ * (quad nD (fun i j => os i * oF i j * os j) x + quad nD (fun i j => os j * oF j i * os i) x) - quad nD (fun i j => oD (tri i j)) x
  rw [quad_transpose (A := fun a b => os a * oF a b * os b)] at k
  --> k : -(oeps * ∑ i ∈ range nD, x i ^ 2) ≤ 2⁻¹ * (… + quad nD (fun a b => os a * oF a b * os b) x) - quad nD (fun i j => oD (tri i j)) x
  show 0 ≤ quad nD oF y; linarith
lemma fs_2 (n m : ℕ) (c d : ℕ → ℝ) {f g : ℕ → ℝ → ℝ} (hf : ∀ j < n, Sm (f j)) (hg : ∀ j < m, Sm (g j)) {M : ℕ → ℕ → ℝ} (h : ∀ i < n, ∀ j < m, M i j = RI (f i) (g j)) :
    ∑ j ∈ range m, d j * ∑ i ∈ range n, c i * M i j = RI (∑ i ∈ range n, c i • f i) (∑ j ∈ range m, d j • g j) := by
  rw [RI_comm, fs_l RI_form _ _ hg (sm_sum _ _ hf)]; refine sum_congr rfl fun j hj => ?_
  --> j : ℕ;  hj : j ∈ range m
  --> ⊢ d j * ∑ i ∈ range n, c i * M i j = d j * RI (g j) (∑ j ∈ range n, c j • f j)
  rw [mem_range] at hj
  --> hj : j < m
  rw [RI_comm, fs_l RI_form _ _ hf (hg j hj)]; congr 1
  --> ⊢ ∑ i ∈ range n, c i * M i j = ∑ j_1 ∈ range n, c j_1 * RI (f j_1) (g j)
  exact sum_congr rfl fun i hi => by rw [h i (mem_range.1 hi) j hj]
lemma ua_nn (t : ℕ) : 0 ≤ ua t := abs_nonneg _
def Op (t : ℕ) (x : Space) : ℝ := exp (-ua t * ‖x - NP (un t)‖^2)
@[fun_prop] lemma te_Op (t : ℕ) : Tempered (Op t) := (Tempered.id.sub (.const _)).gaussian (ua_nn t)
def KT := bil (isL2Form_form₁ (Weight.const 0)).toIsForm
def PO (t : ℕ) := bil (isForm_potential (te_Op t).weight)
def OM (t : ℕ) (f : TS) : TS := ⟨fun x => Op t x * f.1 x, Trial.tempered_mul f.2 (te_Op t)⟩
lemma OM_ip (t : ℕ) (f g : TS) : IP (OM t f) g = PO t f g := by simp only [IP, PO, bil_apply, ip, OM, mul_assoc]
def QQ := th 6 • KT + ee 6 • IP + ∑ t ∈ range nU, uc t • PO t
def RR := ∑ t ∈ range nR, uc (nU+t) • PO (nU+t)
lemma QQ_ap (f g : TS) : QQ f g = th 6 * KT f g + ee 6 * IP f g + ∑ t ∈ range nU, uc t * PO t f g := by simp [QQ]
lemma KT_comm (f g : TS) : KT f g = KT g f := bil_comm ..
lemma RR_ap (f g : TS) : RR f g = ∑ t ∈ range nR, uc (nU+t) * PO (nU+t) f g := by simp [RR]
lemma QQ_comm (f g : TS) : QQ f g = QQ g f := by simp only [QQ_ap, KT, IP, PO, bil_comm _ f g]
lemma RR_comm (f g : TS) : RR f g = RR g f := by simp only [RR_ap, PO, bil_comm _ f g]
lemma KT_self (f : TS) : KT f f = (∫ x, gradSq f.1 x)/2 := by
  rw [KT, bil_apply, form₁_self (Weight.const 0) f.2]; /-> ⊢ (∫ (x : Space), gradSq (↑f) x) / 2 + ∫ (x : Space), 0 * ↑f x ^ 2 = (∫ (x : Space), gradSq (↑f) x) / 2 -/ simp
lemma KT_nn (f : TS) : 0 ≤ KT f f := by
  rw [KT_self]; /-> ⊢ 0 ≤ (∫ (x : Space), gradSq (↑f) x) / 2 -/ exact div_nonneg (integral_nonneg fun x => by unfold gradSq; positivity) zero_le_two
lemma PO_nn (t : ℕ) (f : TS) : 0 ≤ PO t f f := integral_nonneg fun x => mul_nonneg (exp_nonneg _) (mul_self_nonneg _)
lemma PO_le {t : ℕ} (h : 0 < ua t) (f : TS) : ua t * PO t f f ≤ 4 * KT f f := by
  have hf : Trial f.1 := f.2
  obtain ⟨F, hF⟩ := hf.exists_approximates
  --> F : ℕ → Space → ℝ;  hF : Approximates F ↑f
  have k := le_of_tendsto_of_tendsto' (hF.value.sq.integral_mul (V := fun x => 1/‖x - NP (un t)‖^2) (by fun_prop)) (hF.gradSq.integral.const_mul 4) fun n => hardy (hF.test n) _
  --> k : ∫ (x : Space), 1 / ‖x - NP (un t)‖ ^ 2 * ↑f x ^ 2 ≤ 4 * ∫ (x : Space), gradSq (↑f) x
  have : 2 * ua t * PO t f f ≤ ∫ x, 1/‖x - NP (un t)‖^2 * f.1 x^2 := by
    rw [PO, bil_apply, ← integral_const_mul]
    --> ⊢ ∫ (a : Space), 2 * ua t * (Op t a * (↑f a * ↑f a)) ≤ ∫ (x : Space), 1 / ‖x - NP (un t)‖ ^ 2 * ↑f x ^ 2
    refine integral_mono_ae (by fun_prop) (by fun_prop) ?_
    --> ⊢ (fun a => 2 * ua t * (Op t a * (↑f a * ↑f a))) ≤ᵐ[volume] fun x => 1 / ‖x - NP (un t)‖ ^ 2 * ↑f x ^ 2
    filter_upwards [volume.ae_ne (NP (un t))] with x hx
    --> x : Space;  hx : x ≠ NP (un t)
    --> ⊢ 2 * ua t * (Op t x * (↑f x * ↑f x)) ≤ 1 / ‖x - NP (un t)‖ ^ 2 * ↑f x ^ 2
    have : 0 < ‖x - NP (un t)‖ := norm_pos_iff.2 (sub_ne_zero.2 hx)
    rw [← sq, ← mul_assoc]; gcongr
    --> ⊢ 2 * ua t * Op t x ≤ 1 / ‖x - NP (un t)‖ ^ 2
    rw [Op, neg_mul, exp_neg, ← div_eq_mul_inv, div_le_div_iff₀ (exp_pos _) (by positivity)]
    --> ⊢ 2 * ua t * ‖x - NP (un t)‖ ^ 2 ≤ 1 * rexp (ua t * ‖x - NP (un t)‖ ^ 2)
    linarith [Real.two_mul_le_exp (x := ua t * ‖x - NP (un t)‖^2)]
  rw [KT_self]; /-> ⊢ ua t * ((PO t) f) f ≤ 4 * ((∫ (x : Space), gradSq (↑f) x) / 2) -/ linarith
def vr (c : ℕ) (e r : ℝ) : ℝ := (e + ∑ t ∈ range (u1 c), uc (u0 c+t) * exp (-ua (u0 c+t) * r^2))/th c
lemma te_vr (c : ℕ) (e : ℝ) : Tempered (vr c e) := by
  have (t : ℕ) := te_e (ua_nn t)
  --> this : ∀ (t : ℕ), Tempered fun r => rexp (-ua t * r ^ 2)
  unfold vr; simp only [div_eq_mul_inv]
  --> ⊢ Tempered fun r => (e + ∑ t ∈ range (u1 c), uc (u0 c + t) * rexp (-ua (u0 c + t) * r ^ 2)) * (th c)⁻¹
  exact ((Tempered.const _).add (Tempered.sum _ fun t _ => (Tempered.const _).mul (this _))).mul (.const _)
lemma co_vr (c : ℕ) (e : ℝ) : Continuous (vr c e) := by unfold vr; /-> ⊢ Continuous fun r => (e + ∑ t ∈ range (u1 c), uc (u0 c + t) * rexp (-ua (u0 c + t) * r ^ 2)) / th c -/ fun_prop
def Qg (c l : ℕ) (a : ℝ) : ℝ → ℝ := ∑ s ∈ range (u1 c+2), qc c l a s • gr (l+2*qn s) (qa c a s)
lemma qa_pos {a : ℝ} (h : 0 < a) (c s : ℕ) : 0 < qa c a s := by
  unfold qa; split_ifs; /-> h✝ : s < 2  ⊢ 0 < a -/ exacts [h, add_pos_of_pos_of_nonneg h (ua_nn _)]
lemma sm_Qg (c l : ℕ) {a : ℝ} (h : 0 < a) : Sm (Qg c l a) := sm_sum _ _ fun s _ => sm_gr _ (qa_pos h c s)
lemma Qg_eq {c : ℕ} (t0 : 0 < th c) (l : ℕ) {a : ℝ} (h : 0 < a) {R : ℝ → ℝ} (hR : Sm R) : th c * RB (vr c (ee c-de c)) l (gr l a) R = RI (Qg c l a) R := by
  rw [RB_gr (te_vr _ _) l h hR, RI, RI, ← integral_const_mul]; congr 1; ext r
  --> r : ℝ
  --> ⊢ th c * (r ^ 2 * ((a * (2 * ↑l + 3) - 2 * a ^ 2 * r ^ 2 + vr c (ee c - de c) r) * gr l a r * R r)) = r ^ 2 * (Qg c l a r * R r)
  have : Qg c l a r = (∑ t ∈ range (u1 c), uc (u0 c+t) * exp (-ua (u0 c+t) * r^2)) * gr l a r + (-2*th c*a^2) * r^2 * gr l a r + (th c*a*(2*l+3)+(ee c-de c)) * gr l a r := by
    simp only [Qg, sum_range_succ', Pi.add_apply, Finset.sum_apply, sum_mul]; congr 1; congr 1
    --> ⊢ ∑ k ∈ range (u1 c), (qc c l a (k + 1 + 1) • gr (l + 2 * qn (k + 1 + 1)) (qa c a (k + 1 + 1))) r = ∑ i ∈ range (u1 c), uc (u0 c + i) * rexp (-ua (u0 c + i) * r ^ 2) * gr l a r
    · refine sum_congr rfl fun t _ => ?_
      --> t : ℕ;  x✝ : t ∈ range (u1 c)
      --> ⊢ (qc c l a (t + 1 + 1) • gr (l + 2 * qn (t + 1 + 1)) (qa c a (t + 1 + 1))) r = uc (u0 c + t) * rexp (-ua (u0 c + t) * r ^ 2) * gr l a r
      simp [qc, qa, qn, gr, add_mul, exp_add]; /-> ⊢ uc (u0 c + t) * (r ^ l * (rexp (-(ua (u0 c + t) * r ^ 2)) * rexp (-(a * r ^ 2)))) = uc (u0 c + t) * rexp (-(ua (u0 c + t) * r ^ 2)) * (r ^ l * rexp (-(a * r ^ 2))) -/ ring
    --> ⊢ (qc c l a (0 + 1) • gr (l + 2 * qn (0 + 1)) (qa c a (0 + 1))) r = -2 * th c * a ^ 2 * r ^ 2 * gr l a r
    · simp [qc, qa, qn, gr]; /-> ⊢ 2 * th c * a ^ 2 * (r ^ (l + 2) * rexp (-(a * r ^ 2))) = 2 * th c * a ^ 2 * r ^ 2 * (r ^ l * rexp (-(a * r ^ 2))) -/ ring
  rw [this, vr]; field_simp; /-> ⊢ r ^ 2 * (th c * a * (2 * ↑l + 3 - r ^ 2 * a * 2) + (ee c - de c + ∑ x ∈ range (u1 c), uc (u0 c + x) * rexp (-(r ^ 2 * ua (u0 c + x))))) * gr l a r * R r = r ^ 2 * gr l a r * R r * (∑ x ∈ range (u1 c), uc (u0 c + x) * rexp (-(r ^ 2 * ua (u0 c + x))) + -(th c * r ^ 2 * a ^ 2 * 2) + (th c * a * (2 * ↑l + 3) + (ee c - de c))) -/ ring
lemma min_mid {a b x : ℝ} (c : ℝ) (h : x ≤ a) (k : b ≤ x) : min (c*a) (c*b) ≤ c*x := by
  rcases le_total 0 c with p|p
  · exact (min_le_right _ _).trans (mul_le_mul_of_nonneg_left k p)
  · exact (min_le_left _ _).trans (mul_le_mul_of_nonpos_left h p)
lemma g_anti {a r s : ℝ} (ha : 0 ≤ a) (h : 0 ≤ r) (k : r ≤ s) : exp (-a*s^2) ≤ exp (-a*r^2) := by
  simp only [neg_mul]; gcongr

variable [H : Base]
lemma bv_ok (i : ℕ) : Bas3 (bv i) := fun _ _ => bas_ok _
def BD (a i : ℕ) : TS := ⟨F3 (dv (bv i) a), tr_F3 ((bv_ok i).dgood H.i a)⟩
lemma BD3 (i : ℕ) : (BD 3 i).1 = F3 (bv i) := by ext x; /-> x : Space  ⊢ ↑(BD 3 i) x = F3 (bv i) x -/ simp [BD, F3, Fin.prod_univ_three, dv]
lemma gl_eq (a i k : ℕ) : gl k (dl a k) (b3 i k) = dv (bv i) a k := by
  by_cases h : k = a <;> simp [gl, dl, dv, bv, h]
lemma m2_eq (a i b j : ℕ) : m2 a i b j = IP (BD a i) (BD b j) := by
  have := int4 ((bv_ok i).dgood H.i a) (dv (bv j) b) (fun _ => 0) (fun _ => 0)
  --> this : ∫ (x : Space), F3 (dv (bv i) a) x * F3 (dv (bv j) b) x * (F3 (fun x => 0) x * F3 (fun x => 0) x) = fI (dv (bv i) a 0) (dv (bv j) b 0) 0 0 * fI (dv (bv i) a 1) (dv (bv j) b 1) 0 0 * fI (dv (bv i) a 2) (dv (bv j) b 2) 0 0
  simp only [F3_zero, mul_one] at this
  --> this : ∫ (x : Space), … = …
  simp only [m2, o20, o21, o22, gl_eq]; /-> ⊢ fI (dv (bv i) a 0) (dv (bv j) b 0) 0 0 * fI (dv (bv i) a 1) (dv (bv j) b 1) 0 0 * fI (dv (bv i) a 2) (dv (bv j) b 2) 0 0 = (IP (BD a i)) (BD b j) -/ exact this.symm
def TF (i : ℕ) : TS := ∑ a ∈ range 3, (-1/2:ℝ) • BD a i
def UF (i : ℕ) : TS := ∑ t ∈ range nU, uc t • OM t (BD 3 i)
def HF (i : ℕ) : TS := th 6 • TF i + ee 6 • BD 3 i + UF i
lemma TF_ip (i : ℕ) (f : TS) : IP (TF i) f = KT (BD 3 i) f := by
  rw [KT, IP, bil_apply, bil_apply, BD3, (bv_ok i).green H.i f.2]; /-> ⊢ ip ↑(TF i) ↑f = ∫ (x : Space), (∑ a ∈ range 3, -1 / 2 * F3 (dv (bv i) a) x) * ↑f x -/ simp [ip, BD, TF]
lemma HF_ip (i : ℕ) (f : TS) : IP (HF i) f = QQ (BD 3 i) f := by simp [HF, UF, OM_ip, TF_ip, QQ_ap]
def vec (B : ℕ → TS) (a : ℕ) : TS := ∑ m ∈ range (vl a), vv0 (vo a+m) • B (vi a m)
lemma vec_l (Q : TS →ₗ[ℝ] TS →ₗ[ℝ] ℝ) (B : ℕ → TS) (a : ℕ) (f : TS) : ∑ m ∈ range (vl a), vv0 (vo a+m) * Q (B (vi a m)) f = Q (vec B a) f := by simp [vec]
lemma vec_r (Q : TS →ₗ[ℝ] ℝ) (B : ℕ → TS) (a : ℕ) : ∑ m ∈ range (vl a), vv0 (vo a+m) * Q (B (vi a m)) = Q (vec B a) := by simp [vec]
lemma vHF (a : ℕ) (f : TS) : IP (vec HF a) f = QQ (vec (BD 3) a) f := by simp only [← vec_l, HF_ip]
lemma vTF (a : ℕ) (f : TS) : IP (vec TF a) f = KT (vec (BD 3) a) f := by simp only [← vec_l, TF_ip]

variable (F : One.Facts)
include F
lemma Op_eq {t : ℕ} (h : t < nU+nR) (x : Space) : F3 (fun k => og k (uo t k)) x = Op t x := F3_op _ _ _ (F.1 t h).2 x
lemma m3_eq (a i j : ℕ) {t : ℕ} (h : t < nU+nR) : m3 a i j t = PO t (BD a i) (BD 3 j) := by
  have := int4 ((bv_ok i).dgood H.i a) (bv j) (fun k => og k (uo t k)) (fun _ => 0)
  --> this : ∫ (x : Space), F3 (dv (bv i) a) x * F3 (bv j) x * (F3 (fun k => og k (uo t k)) x * F3 (fun x => 0) x) = fI (dv (bv i) a 0) (bv j 0) (og 0 (uo t 0)) 0 * fI (dv (bv i) a 1) (bv j 1) (og 1 (uo t 1)) 0 * fI (dv (bv i) a 2) (bv j 2) (og 2 (uo t 2)) 0
  simp only [F3_zero, mul_one, Op_eq F h, mul_comm _ (Op _ _)] at this
  --> this : ∫ (x : Space), Op t x * (F3 (dv (bv i) a) x * F3 (bv j) x) = …
  simp only [m3, o30, o31, o32, gl_eq, PO, bil_apply, BD3]; /-> ⊢ fI (dv (bv i) a 0) (gl 0 0 (b3 j 0)) (og 0 (uo t 0)) 0 * fI (dv (bv i) a 1) (gl 1 0 (b3 j 1)) (og 1 (uo t 1)) 0 * fI (dv (bv i) a 2) (gl 2 0 (b3 j 2)) (og 2 (uo t 2)) 0 = ∫ (x : Space), Op t x * (↑(BD a i) x * F3 (bv j) x) -/ exact this.symm
lemma m4_eq (i j : ℕ) {t s : ℕ} (h : t < nU+nR) (h' : s < nU+nR) :
    m4 (tri (b3 i 0) (b3 j 0)) (tri (b3 i 1) (b3 j 1)) (tri (b3 i 2) (b3 j 2)) t s = IP (OM t (BD 3 i)) (OM s (BD 3 j)) := by
  have := int4 ((bv_ok i).good H.i) (bv j) (fun k => og k (uo t k)) (fun k => og k (uo s k))
  --> this : ∫ (x : Space), F3 (bv i) x * F3 (bv j) x * (F3 (fun k => og k (uo t k)) x * F3 (fun k => og k (uo s k)) x) = fI (bv i 0) (bv j 0) (og 0 (uo t 0)) (og 0 (uo s 0)) * fI (bv i 1) (bv j 1) (og 1 (uo t 1)) (og 1 (uo s 1)) * fI (bv i 2) (bv j 2) (og 2 (uo t 2)) (og 2 (uo s 2))
  have g (k a) : Good (gl k 0 a) := (bas_ok _).good H.i
  have k (k a b c d) : fI (gl k 0 (tr1 (tri a b))) (gl k 0 (tr2 (tri a b))) (og k (tr1 (tri c d))) (og k (tr2 (tri c d))) = fI (gl k 0 a) (gl k 0 b) (og k c) (og k d) := by
    simp only [fI_eq (g _ _)]; congr 1; ext x
    --> x : ℝ
    --> ⊢ F1 (gl k 0 (tr1 (tri a b))) x * F1 (gl k 0 (tr2 (tri a b))) x * (F1 (og k (tr1 (tri c d))) x * F1 (og k (tr2 (tri c d))) x) = F1 (gl k 0 a) x * F1 (gl k 0 b) x * (F1 (og k c) x * F1 (og k d) x)
    rw [tr_symm (fun a b => F1 (gl k 0 a) x * F1 (gl k 0 b) x) fun _ _ => mul_comm _ _, tr_symm (fun a b => F1 (og k a) x * F1 (og k b) x) fun _ _ => mul_comm _ _]
  simp only [m4, o40, o41, o42, k, ← mul_assoc]
  --> ⊢ fI (gl 0 0 (b3 i 0)) (gl 0 0 (b3 j 0)) (og 0 (uo t 0)) (og 0 (uo s 0)) * fI (gl 1 0 (b3 i 1)) (gl 1 0 (b3 j 1)) (og 1 (uo t 1)) (og 1 (uo s 1)) * fI (gl 2 0 (b3 i 2)) (gl 2 0 (b3 j 2)) (og 2 (uo t 2)) (og 2 (uo s 2)) = …
  refine this.symm.trans ?_
  --> ⊢ ∫ (x : Space), F3 (bv i) x * F3 (bv j) x * (F3 (fun k => og k (uo t k)) x * F3 (fun k => og k (uo s k)) x) = …
  simp only [Op_eq F h, Op_eq F h', IP, bil_apply, ip, OM, BD3]; congr 1; ext x; /-> x : Space  ⊢ F3 (bv i) x * F3 (bv j) x * (Op t x * Op s x) = Op t x * F3 (bv i) x * (Op s x * F3 (bv j) x) -/ ring
lemma mU_eq (a i j : ℕ) : mU a i j = IP (BD a i) (UF j) := by
  rw [UF, map_sum]
  --> ⊢ mU a i j = ∑ x ∈ range nU, (IP (BD a i)) (uc x • OM x (BD 3 j))
  exact sum_congr rfl fun t ht => by rw [m3_eq F _ _ _ (by simp at ht; omega), map_smul, IP_comm, OM_ip, PO, bil_comm]; /-> t : ℕ;  ht : t ∈ range nU  ⊢ uc t * ((bil ⋯) (BD 3 j)) (BD a i) = uc t • ((bil ⋯) (BD 3 j)) (BD a i) -/ rfl
lemma mUU_eq (i j : ℕ) : mUU (tri (b3 i 0) (b3 j 0)) (tri (b3 i 1) (b3 j 1)) (tri (b3 i 2) (b3 j 2)) = IP (UF i) (UF j) := by
  have k : IP (UF i) (UF j) = ∑ t ∈ range nU, ∑ s ∈ range nU, uc t * (uc s * IP (OM t (BD 3 i)) (OM s (BD 3 j))) := by
    rw [UF, UF, map_sum IP, LinearMap.sum_apply]; simp only [map_smul IP, LinearMap.smul_apply]; /-> ⊢ ∑ x ∈ range nU, uc x • (IP (OM x (BD 3 i))) (∑ t ∈ range nU, uc t • OM t (BD 3 j)) = … -/ simp [mul_sum]
  rw [k, mUU]; split_ifs with z
  --> z : yz (tri (b3 i 1) (b3 j 1)) = 0
  --> ⊢ 0 = ∑ t ∈ range nU, ∑ s ∈ range nU, uc t * (uc s * (IP (OM t (BD 3 i))) (OM s (BD 3 j)))
  · rw [yz] at z; split at z; /-> h✝ : fp (gl 1 0 (tr1 (tri (b3 i 1) (b3 j 1)))) = fp (gl 1 0 (tr2 (tri (b3 i 1) (b3 j 1))));  z : 1 = 0 -/ omega
    --> h✝ : ¬fp (gl 1 0 (tr1 (tri (b3 i 1) (b3 j 1)))) = fp (gl 1 0 (tr2 (tri (b3 i 1) (b3 j 1))))
    --> z : (∑ t ∈ range nU, ∑ s ∈ range nU, if o41 (tri (b3 i 1) (b3 j 1)) (tri (uo t 1) (uo s 1)) = 0 then 0 else 1) = 0
    symm; refine sum_eq_zero fun t ht => sum_eq_zero fun s hs => ?_
    --> t : ℕ;  ht : t ∈ range nU;  s : ℕ;  hs : s ∈ range nU
    --> ⊢ uc t * (uc s * (IP (OM t (BD 3 i))) (OM s (BD 3 j))) = 0
    have := sum_eq_zero_iff.1 (sum_eq_zero_iff.1 z t ht) s hs
    --> this : (if o41 (tri (b3 i 1) (b3 j 1)) (tri (uo t 1) (uo s 1)) = 0 then 0 else 1) = 0
    simp at this ht hs
    --> this : o41 (tri (b3 i 1) (b3 j 1)) (tri (uo t 1) (uo s 1)) = 0;  ht : t < nU;  hs : s < nU
    rw [← m4_eq F i j (by omega) (by omega), m4, this]; /-> ⊢ uc t * (uc s * (o40 (tri (b3 i 0) (b3 j 0)) (tri (uo t 0) (uo s 0)) * (0 * o42 (tri (b3 i 2) (b3 j 2)) (tri (uo t 2) (uo s 2))))) = 0 -/ simp
  --> z : ¬yz (tri (b3 i 1) (b3 j 1)) = 0
  --> ⊢ ∑ t ∈ range nU, uc t * (2 * ∑ s ∈ range t, uc s * m4 (tri (b3 i 0) (b3 j 0)) (tri (b3 i 1) (b3 j 1)) (tri (b3 i 2) (b3 j 2)) t s + uc t * m4 (tri (b3 i 0) (b3 j 0)) (tri (b3 i 1) (b3 j 1)) (tri (b3 i 2) (b3 j 2)) t t) = ∑ t ∈ range nU, ∑ s ∈ range nU, uc t * (uc s * (IP (OM t (BD 3 i))) (OM s (BD 3 j)))
  rw [sum_tri _ _ fun a b => by rw [mul_left_comm]; congr 2; simp only [IP, bil_apply, ip, OM]; congr 1; ext x; /-> a b : ℕ;  x : Space  ⊢ Op a x * ↑(BD 3 i) x * (Op b x * ↑(BD 3 j) x) = Op b x * ↑(BD 3 i) x * (Op a x * ↑(BD 3 j) x) -/ ring]
  --> ⊢ … = ∑ a ∈ range nU, (2 * ∑ b ∈ range a, uc a * (uc b * (IP (OM a (BD 3 i))) (OM b (BD 3 j))) + uc a * (uc a * (IP (OM a (BD 3 i))) (OM a (BD 3 j))))
  refine sum_congr rfl fun t ht => ?_
  --> t : ℕ;  ht : t ∈ range nU
  --> ⊢ … = 2 * ∑ b ∈ range t, uc t * (uc b * (IP (OM t (BD 3 i))) (OM b (BD 3 j))) + uc t * (uc t * (IP (OM t (BD 3 i))) (OM t (BD 3 j)))
  rw [mem_range] at ht
  --> ht : t < nU
  rw [m4_eq F i j (by omega) (by omega), sum_congr rfl fun s hs => by rw [m4_eq F i j (by omega) (by simp at hs; omega)], ← mul_sum]; /-> ⊢ uc t * (2 * ∑ s ∈ range t, uc s * (IP (OM t (BD 3 i))) (OM s (BD 3 j)) + uc t * …) = 2 * (uc t * ∑ i_1 ∈ range t, uc i_1 * (IP (OM t (BD 3 i))) (OM i_1 (BD 3 j))) + uc t * (uc t * (IP (OM t (BD 3 i))) (OM t (BD 3 j))) -/ ring

lemma channel {c l : ℕ} (hc : c < 6) (hl : l < rL c+1) {R : ℝ → ℝ} (hR : Sm R) :
    0 ≤ th c * radialEnergy 1 (vr c (ee c)) l R + 2 * ∑ a ∈ range (rk c l), RI (∑ j ∈ range (pJ c l), pc c l a j • gr l (pa c l j)) R^2 := by
  obtain ⟨t0, -, -, S⟩ := F.2.2.1 c hc
  --> t0 : 0 < th c
  obtain ⟨g0, a, b, tl, S⟩ := S l hl
  --> g0 : rg c l 0 = 0;  a : rP c l 0 = 0;  b : rP c l (rN c l) = 0
  --> tl : 0 ≤ ee c - de c + ∑ t ∈ range (u1 c), min (uc (u0 c + t) * rexp (-ua (u0 c + t) * rg c l (rN c l) ^ 2)) (uc (u0 c + t) * 0)
  --> S : ∀ i < rN c l, rg c l i < rg c l (i + 1) ∧ |rP c l i| ≤ rm c l i * rg c l i ∧ |rP c l i + ral c l i * (rg c l (i + 1) - rg c l i)| ≤ rm c l i * rg c l (i + 1) ∧ ral c l i + rm c l i ^ 2 ≤ ↑(l * (l + 1)) + 2 * min (rg c l i ^ 2 * rV c l i) (rg c l (i + 1) ^ 2 * rV c l i) ∧ (rwh c l i < rk c l ∧ rnd c l (rwh c l i) = i + 1 ∨ rP c l (i + 1) ≤ rP c l i + ral c l i * (rg c l (i + 1) - rg c l i))
  obtain ⟨ra0, pa0, res, neg⟩ := F.2.2.2.1 c hc l hl
  --> ra0 : ∀ j < rJ c l, 0 < ra c l j;  pa0 : ∀ j < pJ c l, 0 < pa c l j;  res : 2 * rcheck c l ≤ de c
  --> neg : psd (rk c l) fun a b => -∑ j ∈ range (rJ c l), ru c l b j * ∑ i ∈ range (rJ c l), ru c l a i * qT c l i j - if a = b then 1 else 0
  have hQ : IsForm Sm fun f g => th c * RB (vr c (ee c-de c)) l f g := (RB_form (te_vr _ _) l).mul _
  have ix : IndexLE Sm (fun f => th c * RB (vr c (ee c-de c)) l f f) (rk c l) := by
    refine IndexLE.of_conditions sm_sub (range (rk c l)) (fun j f => f (rg c l (rnd c l j))) (fun _ _ _ _ _ _ _ => rfl) (by simp) fun u hu z => mul_nonneg t0.le ?_
    --> u : ℝ → ℝ;  hu : Sm u;  z : ∀ a ∈ range (rk c l), u (rg c l (rnd c l a)) = 0
    --> ⊢ 0 ≤ RB (vr c (ee c - de c)) l u u
    rw [RB_self]
    --> ⊢ 0 ≤ radialEnergy 1 (vr c (ee c - de c)) l u
    refine sturm hu (te_vr _ _) (co_vr _ _) l (rN c l) (rg c l) (rP c l) (ral c l) (rm c l) (rV c l) g0 a b (fun i _ p r hr => ?_) (fun p r hr => ?_) fun i hi => ?_
    --> i : ℕ;  x✝ : i < rN c l;  p : 0 ≤ rg c l i;  r : ℝ;  hr : r ∈ Set.Icc (rg c l i) (rg c l (i + 1))
    --> ⊢ rV c l i ≤ vr c (ee c - de c) r
    · exact div_le_div_of_nonneg_right (add_le_add le_rfl (sum_le_sum fun t _ => min_mid _ (g_anti (ua_nn _) p hr.1) (g_anti (ua_nn _) (p.trans hr.1) hr.2))) t0.le
    --> p : 0 ≤ rg c l (rN c l);  r : ℝ;  hr : r > rg c l (rN c l)  ⊢ 0 ≤ vr c (ee c - de c) r
    · exact div_nonneg (tl.trans (add_le_add le_rfl (sum_le_sum fun t _ => min_mid _ (g_anti (ua_nn _) p hr.le) (exp_nonneg _)))) t0.le
    --> i : ℕ;  hi : i < rN c l
    --> ⊢ rg c l i < rg c l (i + 1) ∧ |rP c l i| ≤ rm c l i * rg c l i ∧ |rP c l i + ral c l i * (rg c l (i + 1) - rg c l i)| ≤ rm c l i * rg c l (i + 1) ∧ ral c l i + rm c l i ^ 2 ≤ ↑(l * (l + 1)) + 2 * min (rg c l i ^ 2 * rV c l i) (rg c l (i + 1) ^ 2 * rV c l i) ∧ (u (rg c l (i + 1)) = 0 ∨ rP c l (i + 1) ≤ rP c l i + ral c l i * (rg c l (i + 1) - rg c l i))
    · obtain ⟨a,b,c,d,e⟩ := S i hi
      --> hc : c✝ < 6;  hl : l < rL c✝ + 1;  t0 : 0 < th c✝;  g0 : rg c✝ l 0 = 0;  a✝ : rP c✝ l 0 = 0
      --> b✝ : rP c✝ l (rN c✝ l) = 0
      --> tl : 0 ≤ ee c✝ - de c✝ + ∑ t ∈ range (u1 c✝), min (uc (u0 c✝ + t) * rexp (-ua (u0 c✝ + t) * rg c✝ l (rN c✝ l) ^ 2)) (uc (u0 c✝ + t) * 0)
      --> S : ∀ i < rN c✝ l, rg c✝ l i < rg c✝ l (i + 1) ∧ |rP c✝ l i| ≤ rm c✝ l i * rg c✝ l i ∧ |rP c✝ l i + ral c✝ l i * (rg c✝ l (i + 1) - rg c✝ l i)| ≤ rm c✝ l i * rg c✝ l (i + 1) ∧ ral c✝ l i + rm c✝ l i ^ 2 ≤ ↑(l * (l + 1)) + 2 * min (rg c✝ l i ^ 2 * rV c✝ l i) (rg c✝ l (i + 1) ^ 2 * rV c✝ l i) ∧ (rwh c✝ l i < rk c✝ l ∧ rnd c✝ l (rwh c✝ l i) = i + 1 ∨ rP c✝ l (i + 1) ≤ rP c✝ l i + ral c✝ l i * (rg c✝ l (i + 1) - rg c✝ l i))
      --> ra0 : ∀ j < rJ c✝ l, 0 < ra c✝ l j;  pa0 : ∀ j < pJ c✝ l, 0 < pa c✝ l j
      --> res : 2 * rcheck c✝ l ≤ de c✝
      --> neg : psd (rk c✝ l) fun a b => -∑ j ∈ range (rJ c✝ l), ru c✝ l b j * ∑ i ∈ range (rJ c✝ l), ru c✝ l a i * qT c✝ l i j - if a = b then 1 else 0
      --> hQ : IsForm Sm fun f g => th c✝ * RB (vr c✝ (ee c✝ - de c✝)) l f g
      --> z : ∀ a ∈ range (rk c✝ l), u (rg c✝ l (rnd c✝ l a)) = 0;  hi : i < rN c✝ l
      --> a : rg c✝ l i < rg c✝ l (i + 1);  b : |rP c✝ l i| ≤ rm c✝ l i * rg c✝ l i
      --> c : |rP c✝ l i + ral c✝ l i * (rg c✝ l (i + 1) - rg c✝ l i)| ≤ rm c✝ l i * rg c✝ l (i + 1)
      --> d : ral c✝ l i + rm c✝ l i ^ 2 ≤ ↑(l * (l + 1)) + 2 * min (rg c✝ l i ^ 2 * rV c✝ l i) (rg c✝ l (i + 1) ^ 2 * rV c✝ l i)
      --> e : rwh c✝ l i < rk c✝ l ∧ rnd c✝ l (rwh c✝ l i) = i + 1 ∨ rP c✝ l (i + 1) ≤ rP c✝ l i + ral c✝ l i * (rg c✝ l (i + 1) - rg c✝ l i)
      --> ⊢ rg c✝ l i < rg c✝ l (i + 1) ∧ |rP c✝ l i| ≤ rm c✝ l i * rg c✝ l i ∧ |rP c✝ l i + ral c✝ l i * (rg c✝ l (i + 1) - rg c✝ l i)| ≤ rm c✝ l i * rg c✝ l (i + 1) ∧ ral c✝ l i + rm c✝ l i ^ 2 ≤ ↑(l * (l + 1)) + 2 * min (rg c✝ l i ^ 2 * rV c✝ l i) (rg c✝ l (i + 1) ^ 2 * rV c✝ l i) ∧ (u (rg c✝ l (i + 1)) = 0 ∨ rP c✝ l (i + 1) ≤ rP c✝ l i + ral c✝ l i * (rg c✝ l (i + 1) - rg c✝ l i))
      exact ⟨a,b,c,d,by rcases e with e|e; /-> e : rwh c✝ l i < rk c✝ l ∧ rnd c✝ l (rwh c✝ l i) = i + 1  ⊢ u (rg c✝ l (i + 1)) = 0 ∨ rP c✝ l (i + 1) ≤ rP c✝ l i + ral c✝ l i * (rg c✝ l (i + 1) - rg c✝ l i) -/ exacts [.inl (by rw [← e.2]; exact z _ (mem_range.2 e.1)), .inr e]⟩
  let u (a : ℕ) := ∑ j ∈ range (rJ c l), ru c l a j • gr l (ra c l j)
  let h (a : ℕ) := ∑ j ∈ range (rJ c l), ru c l a j • Qg c l (ra c l j)
  let p (a : ℕ) := ∑ j ∈ range (pJ c l), pc c l a j • gr l (pa c l j)
  have g1 (j hj) := sm_gr l (ra0 j hj)
  --> g1 : ∀ j < rJ c l, Sm (gr l (ra c l j))
  have g2 (j hj) := sm_Qg c l (ra0 j hj)
  --> g2 : ∀ j < rJ c l, Sm (Qg c l (ra c l j))
  have g3 (j hj) := sm_gr l (pa0 j hj)
  --> g3 : ∀ j < pJ c l, Sm (gr l (pa c l j))
  have su (a) : Sm (u a) := sm_sum _ _ g1
  have sh (a) : Sm (h a) := sm_sum _ _ g2
  have sp (a) : Sm (p a) := sm_sum _ _ g3
  have s (a) {f} (hf : Sm f) : th c * RB (vr c (ee c-de c)) l (u a) f = RI (h a) f := by
    refine (fs_l hQ _ _ g1 hf).trans ?_
    --> ⊢ ∑ j ∈ range (rJ c l), ru c l a j * (th c * RB (vr c (ee c - de c)) l (gr l (ra c l j)) f) = RI (h a) f
    rw [fs_l RI_form _ _ g2 hf]; /-> ⊢ … = ∑ j ∈ range (rJ c l), ru c l a j * RI (Qg c l (ra c l j)) f -/ exact sum_congr rfl fun j hj => by rw [Qg_eq t0 l (ra0 j (mem_range.1 hj)) hf]
  have q {a b : ℝ} (ha : 0 < a) (hb : 0 < b) (n) : qQ c l a n b = RI (Qg c l a) (gr (l+2*n) b) := by
    rw [Qg, fs_l RI_form _ _ (fun s _ => sm_gr _ (qa_pos ha c s)) (sm_gr _ hb)]
    --> ⊢ qQ c l a n b = ∑ j ∈ range (u1 c + 2), qc c l a j * RI (gr (l + 2 * qn j) (qa c a j)) (gr (l + 2 * n) b)
    exact sum_congr rfl fun s _ => by rw [RI_gr _ _ _ (qa_pos ha c s) hb]
  have e : rcheck c l = ∑ a ∈ range (rk c l), (RI (h a) (h a) - 2 * RI (h a) (p a) + RI (p a) (p a)) := by
    refine sum_congr rfl fun a _ => ?_
    --> a : ℕ;  x✝ : a ∈ range (rk c l)  ⊢ (long)
    congr 1; congr 1
    --> ⊢ ∑ j ∈ range (rJ c l), ru c l a j * ∑ i ∈ range (rJ c l), ru c l a i * (fun i j => ∑ s ∈ range (u1 c + 2), qc c l (ra c l j) s * qQ c l (ra c l i) (qn s) (qa c (ra c l j) s)) i j = RI (h a) (h a)
    · refine fs_2 _ _ _ _ g2 g2 fun i hi j hj => ?_
      --> i : ℕ;  hi : i < rJ c l;  j : ℕ;  hj : j < rJ c l  ⊢ … = RI (Qg c l (ra c l i)) (Qg c l (ra c l j))
      rw [RI_comm, Qg, fs_l RI_form _ _ (fun s _ => sm_gr _ (qa_pos (ra0 j hj) c s)) (g2 i hi)]
      --> ⊢ … = ∑ j_1 ∈ range (u1 c + 2), qc c l (ra c l j) j_1 * RI (gr (l + 2 * qn j_1) (qa c (ra c l j) j_1)) (Qg c l (ra c l i))
      exact sum_congr rfl fun s _ => by rw [q (ra0 i hi) (qa_pos (ra0 j hj) c s), RI_comm]
    --> ⊢ 2 * ∑ j ∈ range (pJ c l), pc c l a j * ∑ i ∈ range (rJ c l), ru c l a i * qQ c l (ra c l i) 0 (pa c l j) = 2 * RI (h a) (p a)
    · congr 1; /-> ⊢ … = RI (h a) (p a) -/ exact fs_2 _ _ _ _ g2 g3 fun i hi j hj => q (ra0 i hi) (pa0 j hj) 0
    --> ⊢ ∑ j ∈ range (pJ c l), pc c l a j * ∑ i ∈ range (pJ c l), pc c l a i * mom (l + 0 + 0 + 1) (pa c l i + pa c l j) = RI (p a) (p a)
    · exact fs_2 _ _ _ _ g3 g3 fun i hi j hj => (RI_gr l 0 0 (pa0 i hi) (pa0 j hj)).symm
  have k := hQ.finite_rank_le (u := u) (d := fun _ => 1) ix (fun a _ => su a) (by simp)
    (psd_congr neg fun a _ b _ => by rw [s a (su b)]; congr 2; exact fs_2 _ _ _ _ g2 g1 fun i hi j hj => q (ra0 i hi) (ra0 j hj) 0) R hR
  --> k : 0 ≤ th c * RB (vr c (ee c - de c)) l R R + ∑ i ∈ range (rk c l), (th c * RB (vr c (ee c - de c)) l (u i) R) ^ 2 / 1
  simp only [s _ hR, div_one] at k
  --> k : 0 ≤ th c * RB (vr c (ee c - de c)) l R R + ∑ x ∈ range (rk c l), RI (h x) R ^ 2
  have k2 : ∑ a ∈ range (rk c l), RI (h a) R^2 ≤ 2 * ∑ a ∈ range (rk c l), RI (p a) R^2 + 2 * rcheck c l * RI R R := by
    simp only [e, mul_sum, sum_mul, ← sum_add_distrib]; /-> ⊢ … ≤ ∑ x ∈ range (rk c l), (2 * RI (p x) R ^ 2 + 2 * (RI (h x) (h x) - 2 * RI (h x) (p x) + RI (p x) (p x)) * RI R R) -/ exact sum_le_sum fun a _ => RI_split (sh a) (sp a) hR
  have k3 : th c * RB (vr c (ee c)) l R R = th c * RB (vr c (ee c-de c)) l R R + de c * RI R R := by
    simp only [RB, RI, ← integral_const_mul]
    --> ⊢ ∫ (a : ℝ) in Set.Ioi 0, th c * ((a ^ 2 * (deriv R a * deriv R a) + ↑l * (↑l + 1) * (R a * R a)) / 2 + a ^ 2 * vr c (ee c) a * (R a * R a)) = (∫ (a : ℝ) in Set.Ioi 0, th c * ((a ^ 2 * (deriv R a * deriv R a) + ↑l * (↑l + 1) * (R a * R a)) / 2 + a ^ 2 * vr c (ee c - de c) a * (R a * R a))) + ∫ (a : ℝ) in Set.Ioi 0, de c * (a ^ 2 * (R a * R a))
    rw [← integral_add ((RB_int (te_vr _ _) l hR hR).const_mul _) ((RI_int hR hR).const_mul _)]
    --> ⊢ … = ∫ (a : ℝ) in Set.Ioi 0, … + de c * (a ^ 2 * (R a * R a))
    congr 1; ext r; simp only [vr]; field_simp; /-> r : ℝ  ⊢ th c * (r ^ 2 * deriv R r ^ 2 + ↑l * (↑l + 1) * R r ^ 2) + r ^ 2 * R r ^ 2 * 2 * (ee c + ∑ x ∈ range (u1 c), uc (u0 c + x) * rexp (-(r ^ 2 * ua (u0 c + x)))) = th c * (r ^ 2 * deriv R r ^ 2 + ↑l * (↑l + 1) * R r ^ 2) + r ^ 2 * R r ^ 2 * 2 * (ee c - de c + ∑ x ∈ range (u1 c), uc (u0 c + x) * rexp (-(r ^ 2 * ua (u0 c + x)))) + r ^ 2 * R r ^ 2 * 2 * de c -/ ring
  rw [← RB_self, k3]; /-> ⊢ 0 ≤ th c * RB (vr c (ee c - de c)) l R R + de c * RI R R + … -/ linarith [mul_le_mul_of_nonneg_right res (RI_nn R)]

lemma centre {c : ℕ} (hc : c < 6) (f : TS) : 0 ≤ th c * KT f f + ee c * IP f f + ∑ t ∈ range (u1 c), uc (u0 c+t) * PO (u0 c+t) f f +
    2 * ∑ l ∈ range (rL c), ∑ k ∈ range (2*l+1), yw l k * ∑ a ∈ range (rk c l), IP (vec (BD 3) (cp c l k+a)) f^2 := by
  obtain ⟨t0, L6, kL, -⟩ := F.2.2.1 c hc
  --> t0 : 0 < th c;  L6 : rL c ≤ 6;  kL : rk c (rL c) = 0
  have ve (x : Space) : vr c (ee c) ‖x - NP c‖ = (ee c + ∑ t ∈ range (u1 c), uc (u0 c+t) * Op (u0 c+t) x)/th c := by
    unfold vr; congr 2; /-> ⊢ ∑ t ∈ range (u1 c), uc (u0 c + t) * rexp (-ua (u0 c + t) * ‖x - NP c‖ ^ 2) = … -/ exact sum_congr rfl fun t ht => by rw [Op, (F.2.1.2.2 c hc).2 t (mem_range.1 ht)]
  have hw : Weight fun x : Space => vr c (ee c) ‖x - NP c‖ := by simp only [ve]; /-> ⊢ Weight fun x => (ee c + ∑ t ∈ range (u1 c), uc (u0 c + t) * Op (u0 c + t) x) / th c -/ fun_prop
  have hf : Trial f.1 := f.2
  have q : th c * form₁ (fun x => vr c (ee c) ‖x - NP c‖) f f = th c * KT f f + ee c * IP f f + ∑ t ∈ range (u1 c), uc (u0 c+t) * PO (u0 c+t) f f := by
    rw [form₁_eq hw hf hf]
    --> ⊢ th c * (∑ k, (∫ (x : Space), pd (unit k) (↑f) x * pd (unit k) (↑f) x) / 2 + ∫ (x : Space), vr c (ee c) ‖x - NP c‖ * (↑f x * ↑f x)) = …
    simp only [KT, IP, PO, bil_apply, ip, form₁_eq (Weight.const 0) hf hf, ve, zero_mul, integral_zero, div_mul_eq_mul_div, add_mul, sum_mul, mul_assoc]
    --> ⊢ th c * (… + ∫ (x : Space), (ee c * (↑f x * ↑f x) + ∑ x_1 ∈ range (u1 c), uc (u0 c + x_1) * (Op (u0 c + x_1) x * (↑f x * ↑f x))) / th c) = (th c * (∑ k, (∫ (x : Space), pd (unit k) (↑f) x * pd (unit k) (↑f) x) / 2 + 0) + ee c * ∫ (x : Space), ↑f x * ↑f x) + ∑ t ∈ range (u1 c), uc (u0 c + t) * ∫ (x : Space), Op (u0 c + t) x * (↑f x * ↑f x)
    simp (disch := fun_prop) only [integral_div, integral_add, integral_finsetSum, integral_const_mul]
    --> ⊢ th c * (… + ((ee c * ∫ (a : Space), ↑f a * ↑f a) + ∑ x ∈ range (u1 c), uc (u0 c + x) * ∫ (a : Space), Op (u0 c + x) a * (↑f a * ↑f a)) / th c) = (… + ee c * ∫ (a : Space), ↑f a * ↑f a) + …
    rw [mul_add, mul_div_cancel₀ _ t0.ne']; /-> ⊢ th c * … + … = … -/ ring
  rw [← q]
  --> ⊢ 0 ≤ th c * form₁ (fun x => vr c (ee c) ‖x - NP c‖) ↑f ↑f + …
  obtain ⟨G, hG⟩ := hf.exists_approximates
  --> G : ℕ → Space → ℝ;  hG : Approximates G ↑f
  refine ge_of_tendsto' (((hG.tendsto_form₁ hG hw).const_mul (th c)).add ((tendsto_finsetSum (range (rL c)) fun l _ => tendsto_finsetSum (range (2*l+1)) fun k _ => (tendsto_finsetSum (range (rk c l)) fun a _ =>
    (hG.value.integral_mul (Trial.weight (vec (BD 3) (cp c l k+a)).2)).pow 2).const_mul (yw l k)).const_mul 2)) fun n => ?_
  --> n : ℕ
  --> ⊢ 0 ≤ th c * form₁ (fun x => vr c (ee c) ‖x - NP c‖) (G n) (G n) + 2 * ∑ c_1 ∈ range (rL c), ∑ c_2 ∈ range (2 * c_1 + 1), yw c_1 c_2 * ∑ c_3 ∈ range (rk c c_1), (∫ (x : Space), ↑(vec (BD 3) (cp c c_1 c_2 + c_3)) x * G n x) ^ 2
  have hg := hG.test n
  --> hg : Test (G n)
  generalize G n = g at hg
  --> g : Space → ℝ;  hg : Test g
  --> ⊢ 0 ≤ th c * form₁ (fun x => vr c (ee c) ‖x - NP c‖) g g + 2 * ∑ c_1 ∈ range (rL c), ∑ c_2 ∈ range (2 * c_1 + 1), yw c_1 c_2 * ∑ c_3 ∈ range (rk c c_1), (∫ (x : Space), … * g x) ^ 2
  have k := sum_radialEnergy_le (w := 1) (v := vr c (ee c)) (NP c) (rL c) hg (by simp) continuous_one.locallyIntegrable ((continuous_pow 2).mul (co_vr _ _)).locallyIntegrable measurable_one (co_vr _ _).measurable
    fun R hR => by simpa [kL, t0] using channel F hc (Nat.lt_succ_self _) ⟨hR.smooth, hR.trial⟩
  --> k : ∑ l ∈ range (rL c), ∑ m ∈ Icc (-↑l) ↑l, radialEnergy 1 (vr c (ee c)) l (partialWave (NP c) l m g) ≤ ∫ (x : Space), 1 ‖x - NP c‖ * (gradSq g x / 2) + vr c (ee c) ‖x - NP c‖ * g x ^ 2
  replace k : _ ≤ form₁ (fun x => vr c (ee c) ‖x - NP c‖) g g := k.trans_eq (by simp [form₁, gradSq, sum_div, sq])
  --> k : … ≤ form₁ (fun x => vr c (ee c) ‖x - NP c‖) g g
  refine le_trans ?_ (add_le_add (mul_le_mul_of_nonneg_left k t0.le) le_rfl)
  --> ⊢ 0 ≤ th c * ∑ l ∈ range (rL c), ∑ m ∈ Icc (-↑l) ↑l, radialEnergy 1 (vr c (ee c)) l (partialWave (NP c) l m g) + …
  rw [mul_sum, mul_sum, ← sum_add_distrib]; refine sum_nonneg fun l hl => ?_
  --> l : ℕ;  hl : l ∈ range (rL c)
  --> ⊢ 0 ≤ th c * … + 2 * ∑ c_1 ∈ range (2 * l + 1), yw l c_1 * ∑ c_2 ∈ range (rk c l), (∫ (x : Space), ↑(vec (BD 3) (cp c l c_1 + c_2)) x * g x) ^ 2
  rw [sum_lm, mul_sum, mul_sum, ← sum_add_distrib]; refine sum_nonneg fun k hk => ?_
  --> k : ℕ;  hk : k ∈ range (2 * l + 1)
  --> ⊢ 0 ≤ th c * radialEnergy 1 (vr c (ee c)) l (partialWave (NP c) l (↑k - ↑l) g) + 2 * (yw l k * ∑ c_1 ∈ range (rk c l), (∫ (x : Space), ↑(vec (BD 3) (cp c l k + c_1)) x * g x) ^ 2)
  rw [mem_range] at hl hk
  --> hl : l < rL c;  hk : k < 2 * l + 1
  have tp := test_partialWave hg (NP c) l (k-l)
  --> tp : Test (partialWave (NP c) l (↑k - ↑l) g)
  refine (channel F hc (l := l) (by omega) ⟨tp.smooth, tp.trial⟩).trans_eq ?_
  --> ⊢ … + 2 * ∑ a ∈ range (rk c l), RI (∑ j ∈ range (pJ c l), pc c l a j • gr l (pa c l j)) (partialWave (NP c) l (↑k - ↑l) g) ^ 2 = th c * radialEnergy 1 (vr c (ee c)) l (partialWave (NP c) l (↑k - ↑l) g) + …
  congr 2; rw [mul_sum]; refine sum_congr rfl fun a ha => ?_
  --> a : ℕ;  ha : a ∈ range (rk c l)
  --> ⊢ … = yw l k * (∫ (x : Space), ↑(vec (BD 3) (cp c l k + a)) x * g x) ^ 2
  obtain ⟨-, len, V⟩ := F.2.2.2.2.1 c hc l hl k hk a (mem_range.1 ha)
  --> len : vl (cp c l k + a) = pJ c l * yn (l * l + k)
  --> V : ∀ m < pJ c l * yn (l * l + k), vv0 (vo (cp c l k + a) + m) = pc c l a (m / yn (l * l + k)) * yc (l * l + k) (m % yn (l * l + k)) ∧ ∀ t < 3, fn (bv (vi (cp c l k + a) m) t) = 1 ∧ fc (bv (vi (cp c l k + a) m) t) 0 = 1 ∧ xl (ft (bv (vi (cp c l k + a) m) t) 0) = ye (l * l + k) (m % yn (l * l + k)) t ∧ xa0 (ft (bv (vi (cp c l k + a) m) t) 0) = pa c l (m / yn (l * l + k)) ∧ xi (ft (bv (vi (cp c l k + a) m) t) 0) = nX c t
  obtain ⟨w, w2, Y⟩ := ylm_eq (show l < 6 by omega) hk
  --> w : ℝ;  w2 : w ^ 2 = yw l k
  --> Y : ∀ (x : Space), solidHarmonic l (↑k - ↑l) x = w * ∑ j ∈ range (yn (l * l + k)), yc (l * l + k) j * ∏ t, x.ofLp t ^ ye (l * l + k) j ↑t
  have e (x : Space) : timesHarmonic (∑ j ∈ range (pJ c l), pc c l a j • gr l (pa c l j)) l (k-l) (x - NP c) = w * (vec (BD 3) (cp c l k+a)).1 x := by
    have : ∑ j ∈ range (pJ c l), pc c l a j • gr l (pa c l j) = fun r => r^l * ∑ j ∈ range (pJ c l), pc c l a j * exp (-pa c l j * r^2) := by
      ext r; /-> r : ℝ  ⊢ (∑ j ∈ range (pJ c l), pc c l a j • gr l (pa c l j)) r = … -/ simp [gr, mul_sum, mul_left_comm]
    rw [this, timesHarmonic_pow_mul (by simp; omega), Y, mul_left_comm, sum_mul_sum, ← sum_range_div_mod]; congr 1
    --> ⊢ ∑ p ∈ range (pJ c l * yn (l * l + k)), pc c l a (p / yn (l * l + k)) * rexp (-pa c l (p / yn (l * l + k)) * ‖x - NP c‖ ^ 2) * (yc (l * l + k) (p % yn (l * l + k)) * ∏ t, (x - NP c).ofLp t ^ ye (l * l + k) (p % yn (l * l + k)) ↑t) = ↑(vec (BD 3) (cp c l k + a)) x
    simp only [vec, len, Submodule.coe_sum, Finset.sum_apply, Submodule.coe_smul, Pi.smul_apply, smul_eq_mul, BD3]
    --> ⊢ ∑ x_1 ∈ range (pJ c l * yn (l * l + k)), pc c l a (x_1 / yn (l * l + k)) * rexp (-pa c l (x_1 / yn (l * l + k)) * ‖x - NP c‖ ^ 2) * (yc (l * l + k) (x_1 % yn (l * l + k)) * ∏ x_2, (x - NP c).ofLp x_2 ^ ye (l * l + k) (x_1 % yn (l * l + k)) ↑x_2) = ∑ x_1 ∈ range (pJ c l * yn (l * l + k)), vv0 (vo (cp c l k + a) + x_1) * F3 (bv (vi (cp c l k + a) x_1)) x
    refine sum_congr rfl fun m hm => ?_
    --> m : ℕ;  hm : m ∈ range (pJ c l * yn (l * l + k))
    --> ⊢ pc c l a (m / yn (l * l + k)) * rexp (-pa c l (m / yn (l * l + k)) * ‖x - NP c‖ ^ 2) * (yc (l * l + k) (m % yn (l * l + k)) * ∏ x_1, (x - NP c).ofLp x_1 ^ ye (l * l + k) (m % yn (l * l + k)) ↑x_1) = vv0 (vo (cp c l k + a) + m) * F3 (bv (vi (cp c l k + a) m)) x
    obtain ⟨v1, v2⟩ := V m (mem_range.1 hm)
    --> v1 : vv0 (vo (cp c l k + a) + m) = pc c l a (m / yn (l * l + k)) * yc (l * l + k) (m % yn (l * l + k))
    --> v2 : ∀ t < 3, fn (bv (vi (cp c l k + a) m) t) = 1 ∧ fc (bv (vi (cp c l k + a) m) t) 0 = 1 ∧ xl (ft (bv (vi (cp c l k + a) m) t) 0) = ye (l * l + k) (m % yn (l * l + k)) t ∧ xa0 (ft (bv (vi (cp c l k + a) m) t) 0) = pa c l (m / yn (l * l + k)) ∧ xi (ft (bv (vi (cp c l k + a) m) t) 0) = nX c t
    have p0 := (F.2.2.2.1 c hc l (by omega)).2.1 (m / yn (l*l+k)) (Nat.div_lt_of_lt_mul (by rw [mul_comm]; /-> ⊢ m < pJ c l * yn (l * l + k) -/ exact mem_range.1 hm))
    --> p0 : 0 < pa c l (m / yn (l * l + k))
    rw [v1, mul_mul_mul_comm, HermiteGaussian.exp_norm_sq, ← prod_mul_distrib]; congr 1
    --> ⊢ ∏ x_1, rexp (-pa c l (m / yn (l * l + k)) * (x - NP c).ofLp x_1 ^ 2) * … = F3 (bv (vi (cp c l k + a) m)) x
    refine prod_congr rfl fun t _ => ?_
    --> t : Fin 3;  x✝ : t ∈ univ
    --> ⊢ rexp (-pa c l (m / yn (l * l + k)) * (x - NP c).ofLp t ^ 2) * (x - NP c).ofLp t ^ ye (l * l + k) (m % yn (l * l + k)) ↑t = F1 (bv (vi (cp c l k + a) m) ↑t) (x.ofLp t)
    obtain ⟨a,b,c,d,e⟩ := v2 t t.2
    --> hc : c✝ < 6;  t0 : 0 < th c✝;  L6 : rL c✝ ≤ 6;  kL : rk c✝ (rL c✝) = 0
    --> ve : ∀ (x : Space), vr c✝ (ee c✝) ‖x - NP c✝‖ = (ee c✝ + ∑ t ∈ range (u1 c✝), uc (u0 c✝ + t) * Op (u0 c✝ + t) x) / th c✝
    --> hw : Weight fun x => vr c✝ (ee c✝) ‖x - NP c✝‖
    --> q : th c✝ * form₁ (fun x => vr c✝ (ee c✝) ‖x - NP c✝‖) ↑f ↑f = th c✝ * (KT f) f + ee c✝ * (IP f) f + ∑ t ∈ range (u1 c✝), uc (u0 c✝ + t) * ((PO (u0 c✝ + t)) f) f
    --> k✝ : ∑ l ∈ range (rL c✝), ∑ m ∈ Icc (-↑l) ↑l, radialEnergy 1 (vr c✝ (ee c✝)) l (partialWave (NP c✝) l m g) ≤ form₁ (fun x => vr c✝ (ee c✝) ‖x - NP c✝‖) g g
    --> hl : l < rL c✝;  tp : Test (partialWave (NP c✝) l (↑k - ↑l) g);  ha : a✝ ∈ range (rk c✝ l)
    --> len : vl (cp c✝ l k + a✝) = pJ c✝ l * yn (l * l + k)
    --> V : ∀ m < pJ c✝ l * yn (l * l + k), vv0 (vo (cp c✝ l k + a✝) + m) = pc c✝ l a✝ (m / yn (l * l + k)) * yc (l * l + k) (m % yn (l * l + k)) ∧ ∀ t < 3, fn (bv (vi (cp c✝ l k + a✝) m) t) = 1 ∧ fc (bv (vi (cp c✝ l k + a✝) m) t) 0 = 1 ∧ xl (ft (bv (vi (cp c✝ l k + a✝) m) t) 0) = … ∧ xa0 (ft (bv (vi (cp c✝ l k + a✝) m) t) 0) = pa c✝ l (m / yn (l * l + k)) ∧ xi (ft (bv (vi (cp c✝ l k + a✝) m) t) 0) = nX c✝ t
    --> this : ∑ j ∈ range (pJ c✝ l), pc c✝ l a✝ j • gr l (pa c✝ l j) = fun r => r ^ l * ∑ j ∈ range (pJ c✝ l), pc c✝ l a✝ j * rexp (-pa c✝ l j * r ^ 2)
    --> hm : m ∈ range (pJ c✝ l * yn (l * l + k))
    --> v1 : vv0 (vo (cp c✝ l k + a✝) + m) = pc c✝ l a✝ (m / yn (l * l + k)) * yc (l * l + k) (m % yn (l * l + k))
    --> v2 : ∀ t < 3, fn (bv (vi (cp c✝ l k + a✝) m) t) = 1 ∧ fc (bv (vi (cp c✝ l k + a✝) m) t) 0 = 1 ∧ xl (ft (bv (vi (cp c✝ l k + a✝) m) t) 0) = … ∧ xa0 (ft (bv (vi (cp c✝ l k + a✝) m) t) 0) = pa c✝ l (m / yn (l * l + k)) ∧ xi (ft (bv (vi (cp c✝ l k + a✝) m) t) 0) = nX c✝ t
    --> p0 : 0 < pa c✝ l (m / yn (l * l + k));  a : fn (bv (vi (cp c✝ l k + a✝) m) ↑t) = 1
    --> b : fc (bv (vi (cp c✝ l k + a✝) m) ↑t) 0 = 1
    --> c : xl (ft (bv (vi (cp c✝ l k + a✝) m) ↑t) 0) = ye (l * l + k) (m % yn (l * l + k)) ↑t
    --> d : xa0 (ft (bv (vi (cp c✝ l k + a✝) m) ↑t) 0) = pa c✝ l (m / yn (l * l + k))
    --> e : xi (ft (bv (vi (cp c✝ l k + a✝) m) ↑t) 0) = nX c✝ ↑t
    --> ⊢ rexp (-pa c✝ l (m / yn (l * l + k)) * (x - NP c✝).ofLp t ^ 2) * (x - NP c✝).ofLp t ^ … = F1 (bv (vi (cp c✝ l k + a✝) m) ↑t) (x.ofLp t)
    simp [F1, At, Gaussian.line, xa, xA, a, b, c, d, e, NP_k, nP, abs_of_pos p0]; /-> ⊢ rexp (-(pa c✝ l (m / yn (l * l + k)) * (x.ofLp t - (↑(nX c✝ ↑t) - 5000) / 1000) ^ 2)) * (x.ofLp t - (↑(nX c✝ ↑t) - 5000) / 1000) ^ … = (x.ofLp t - (↑(nX c✝ ↑t) - 5000) / 1000) ^ ye (l * l + k) (m % yn (l * l + k)) ↑t * rexp (-(pa c✝ l (m / yn (l * l + k)) * (x.ofLp t - (↑(nX c✝ ↑t) - 5000) / 1000) ^ 2)) -/ ring
  have td : Trial (vec (BD 3) (cp c l k+a)).1 := (vec _ _).2
  rw [RI, ← integral_timesHarmonic_mul _ (by simp only [e]; /-> ⊢ Integrable (fun x => w * ↑(vec (BD 3) (cp c l k + a)) x * g x) volume -/ exact ((td.const_mul w).rapid.mul_slow hg.trial.slow).integrable)]
  --> ⊢ (∫ (x : Space), timesHarmonic … l (↑k - ↑l) (x - NP c) * g x) ^ 2 = …
  simp only [e, mul_assoc, integral_const_mul, mul_pow, w2]

lemma prior (f : TS) : om * IP f f + tx * KT f f + 2 * RR f f ≤ QQ f f + 2 * ∑ c ∈ range 6, ∑ l ∈ range (rL c), ∑ k ∈ range (2*l+1), yw l k * ∑ a ∈ range (rk c l), IP (vec (BD 3) (cp c l k+a)) f^2 := by
  have k := sum_nonneg (s := range 6) fun c hc => centre F (mem_range.1 hc) f
  --> k : 0 ≤ ∑ i ∈ range 6, (th i * (KT f) f + ee i * (IP f) f + ∑ t ∈ range (u1 i), uc (u0 i + t) * ((PO (u0 i + t)) f) f + 2 * ∑ l ∈ range (rL i), ∑ k ∈ range (2 * l + 1), yw l k * ∑ a ∈ range (rk i l), (IP (vec (BD 3) (cp i l k + a))) f ^ 2)
  have u : ∀ n ≤ 6, ∑ c ∈ range n, ∑ t ∈ range (u1 c), uc (u0 c+t) * PO (u0 c+t) f f = ∑ t ∈ range (u0 n), uc t * PO t f f := by
    intro n; induction n with
    --> ⊢ 0 ≤ 6 → ∑ c ∈ range 0, … = ∑ t ∈ range (u0 0), uc t * ((PO t) f) f
    | zero => simp [F.2.1.1]
    --> n : ℕ
    --> ih : n ≤ 6 → ∑ c ∈ range n, ∑ t ∈ range (u1 c), uc (u0 c + t) * ((PO (u0 c + t)) f) f = ∑ t ∈ range (u0 n), uc t * ((PO t) f) f
    --> ⊢ n + 1 ≤ 6 → ∑ c ∈ range (n + 1), … = ∑ t ∈ range (u0 (n + 1)), uc t * ((PO t) f) f
    | succ n ih => intro h; /-> h : n + 1 ≤ 6 -/ rw [sum_range_succ, ih (by omega), (F.2.1.2.2 n h).1, sum_range_add]
  have u := u 6 le_rfl
  --> u : ∑ c ∈ range 6, … = ∑ t ∈ range (u0 6), uc t * ((PO t) f) f
  rw [F.2.1.2.1] at u
  --> u : ∑ c ∈ range 6, ∑ t ∈ range (u1 c), uc (u0 c + t) * ((PO (u0 c + t)) f) f = ∑ t ∈ range nU, uc t * ((PO t) f) f
  have r : 2 * RR f f ≤ (∑ t ∈ range nR, 8 * uc (nU+t)/ua (nU+t)) * KT f f := by
    rw [RR_ap, mul_sum, sum_mul]; refine sum_le_sum fun t ht => ?_
    --> t : ℕ;  ht : t ∈ range nR
    --> ⊢ 2 * (uc (nU + t) * ((PO (nU + t)) f) f) ≤ 8 * uc (nU + t) / ua (nU + t) * (KT f) f
    obtain ⟨a,b⟩ := F.2.2.2.2.2.1 t (mem_range.1 ht)
    --> a : 0 ≤ uc (nU + t);  b : 0 < ua (nU + t)
    rw [div_mul_eq_mul_div, le_div_iff₀ b]; /-> ⊢ 2 * (uc (nU + t) * ((PO (nU + t)) f) f) * ua (nU + t) ≤ 8 * uc (nU + t) * (KT f) f -/ linarith [mul_le_mul_of_nonneg_left (PO_le b f) a]
  obtain ⟨-,-,-,b,a⟩ := F.2.2.2.2.2.2.1
  --> b : om + ∑ c ∈ range 6, ee c ≤ ee 6
  --> a : tx + ∑ c ∈ range 6, th c + ∑ t ∈ range nR, 8 * uc (nU + t) / ua (nU + t) ≤ th 6
  replace a := mul_le_mul_of_nonneg_right a (KT_nn f)
  --> a : (tx + ∑ c ∈ range 6, th c + ∑ t ∈ range nR, 8 * uc (nU + t) / ua (nU + t)) * (KT f) f ≤ th 6 * (KT f) f
  replace b := mul_le_mul_of_nonneg_right b (IP_nn f)
  --> b : (om + ∑ c ∈ range 6, ee c) * (IP f) f ≤ ee 6 * (IP f) f
  simp only [QQ_ap, sum_add_distrib (s := range 6), ← sum_mul, ← mul_sum] at k ⊢
  --> k : 0 ≤ (∑ i ∈ range 6, th i) * (KT f) f + (∑ i ∈ range 6, ee i) * (IP f) f + ∑ x ∈ range 6, ∑ t ∈ range (u1 x), uc (u0 x + t) * ((PO (u0 x + t)) f) f + 2 * ∑ i ∈ range 6, …
  --> ⊢ … ≤ th 6 * (KT f) f + ee 6 * (IP f) f + ∑ t ∈ range nU, uc t * ((PO t) f) f + …
  linarith

theorem one_body (u : TS) : quad nM oh (fun a => IP (vec (BD 3) a) u) ≤ QQ u u - RR u u := by
  obtain ⟨x0, o0, hM, -⟩ := F.2.2.2.2.2.2.1
  --> x0 : 0 < tx;  o0 : 0 < om;  hM : nM ≤ nD
  set d := vec (BD 3) with hd
  --> ⊢ (quad nM oh fun a => (IP (d a)) u) ≤ (QQ u) u - (RR u) u
  set x := fun a => IP (d a) u with hx
  --> ⊢ quad nM oh x ≤ (QQ u) u - (RR u) u
  have P : 0 ≤ quad nD (fun a b => oF a b) x := quad_nonneg (oF_psd F) x
  simp only [oF] at P
  --> P : 0 ≤ quad nD (fun a b => wK a b - wZ a b + 2 / om * wX a b + ∑ k ∈ range nD, wF a k * oY b k - 2 * ∑ c ∈ range 6, ∑ l ∈ range (rL c), ∑ k ∈ range (2 * l + 1), yw l k * ∑ j ∈ range (rk c l), wE a (cp c l k + j) * wE b (cp c l k + j) - if a < nM ∧ b < nM then oh a b else 0) x
  have eh : quad nD (fun a b => if a < nM ∧ b < nM then oh a b else 0) x = quad nM oh x := by
    unfold quad; rw [sum_win nD 0 nM _ hM fun a _ h => by simp [show ¬a < nM by omega]]
    --> ⊢ ∑ m ∈ range nM, ∑ j ∈ range nD, x (0 + m) * … (0 + m) j * x j = ∑ i ∈ range nM, ∑ j ∈ range nM, x i * oh i j * x j
    refine sum_congr rfl fun a ha => ?_
    --> a : ℕ;  ha : a ∈ range nM
    --> ⊢ ∑ j ∈ range nD, x (0 + a) * … (0 + a) j * x j = ∑ j ∈ range nM, x a * oh a j * x j
    rw [sum_win nD 0 nM _ hM fun a _ h => by simp [show ¬a < nM by omega]]
    --> ⊢ ∑ m ∈ range nM, x (0 + a) * … (0 + a) (0 + m) * x (0 + m) = ∑ j ∈ range nM, x a * oh a j * x j
    exact sum_congr rfl fun b hb => by simp [mem_range.1 ha, mem_range.1 hb]
  have eS (i j) : tS i j = IP (BD 3 i) (BD 3 j) := m2_eq ..
  have eT (i j) : tT i j = IP (BD 3 i) (TF j) := by simp [tT, TF, m2_eq, mul_sum]
  have eTT (i j) : tTT i j = IP (TF i) (TF j) := by simp [tTT, TF, m2_eq, sum_range_succ]; ring
  have eTU (i j) : tTU i j = IP (TF i) (UF j) := by simp [tTU, TF, mU_eq F, mul_sum]
  have eH (i j) : tH i j = IP (BD 3 i) (HF j) := by simp [tH, HF, eS, eT, tU, mU_eq F]
  have eTH (i j) : tTH i j = IP (TF i) (HF j) := by simp [tTH, HF, eTT, eT, eTU, IP_comm (BD 3 j)]
  have eZ (i j) : tZ i j = om⁻¹ * IP (TF i) (TF j) + tx⁻¹ * KT (BD 3 i) (BD 3 j) := by
    rw [tZ, eTT, eT, IP_comm (BD 3 i), TF_ip j, KT_comm]; /-> ⊢ (IP (TF i)) (TF j) / om + (KT (BD 3 i)) (BD 3 j) / tx = … -/ ring
  have K0 (i j) : mK i j = QQ (BD 3 i) (BD 3 j) - om⁻¹ * IP (HF i) (HF j) - 2 * RR (BD 3 i) (BD 3 j) := by
    rw [mK, RR_ap, div_eq_inv_mul]; congr 2
    --> ⊢ tH i j = (QQ (BD 3 i)) (BD 3 j)
    · rw [eH, IP_comm, HF_ip, QQ_comm]
    --> ⊢ om⁻¹ * (th 6 * (tTH i j + tTU j i) + ee 6 * (tH i j + tU j i) + mUU (tri (b3 i 0) (b3 j 0)) (tri (b3 i 1) (b3 j 1)) (tri (b3 i 2) (b3 j 2))) = om⁻¹ * (IP (HF i)) (HF j)
    · congr 1; rw [eH, eTH, eTU, tU, mU_eq F, mUU_eq F]; simp [HF, IP_comm (UF i)]; ring
    --> ⊢ ∑ t ∈ range nR, uc (nU + t) * m3 3 i j (nU + t) = ∑ t ∈ range nR, uc (nU + t) * ((PO (nU + t)) (BD 3 i)) (BD 3 j)
    exact sum_congr rfl fun t ht => by rw [m3_eq F _ _ _ (by simpa using ht)]
  have K1 (i j) : tK i j = mK i j := tr_symm mK (fun a b => by rw [K0, K0, QQ_comm, IP_comm, RR_comm]) i j
  have K2 (a b) : wK a b = QQ (d (vT+a)) (d (vT+b)) - om⁻¹ * IP (vec HF (vT+a)) (vec HF (vT+b)) - 2 * RR (d (vT+a)) (d (vT+b)) := by
    simp only [wK, wK1, K1, K0, mul_sub, sum_sub_distrib, mul_left_comm (vv0 _) om⁻¹, mul_left_comm (vv0 _) 2, ← mul_sum, vec_l, vec_r, hd]
  have K3 (a b) : wZ a b = om⁻¹ * IP (vec TF (vZ+a)) (vec TF (vZ+b)) + tx⁻¹ * KT (d (vZ+a)) (d (vZ+b)) := by
    simp only [wZ, wZ1, eZ, mul_add, sum_add_distrib, mul_left_comm (vv0 _) om⁻¹, mul_left_comm (vv0 _) tx⁻¹, ← mul_sum, vec_l, vec_r, hd]
  have K4 (a b) : wX a b = IP (vec TF (vZ+a)) (vec HF (vT+b)) := by simp only [wX, wX1, eTH, vec_l, vec_r]
  have Q (B : TS →ₗ[ℝ] TS →ₗ[ℝ] ℝ) (f g : ℕ → TS) : quad nD (fun a b => B (f a) (g b)) x = B (∑ a ∈ range nD, x a • f a) (∑ a ∈ range nD, x a • g a) := by
    rw [map_sum B, LinearMap.sum_apply]; refine sum_congr rfl fun a _ => ?_
    --> a : ℕ;  x✝ : a ∈ range nD
    --> ⊢ ∑ j ∈ range nD, x a * (fun a b => (B (f a)) (g b)) a j * x j = (B (x a • f a)) (∑ a ∈ range nD, x a • g a)
    rw [map_sum]; /-> ⊢ … = ∑ x_1 ∈ range nD, (B (x a • f a)) (x x_1 • g x_1) -/ exact sum_congr rfl fun b _ => by simp; /-> b : ℕ;  x✝ : b ∈ range nD  ⊢ x a * (B (f a)) (g b) * x b = x b * (x a * (B (f a)) (g b)) -/ ring
  simp only [K2, K3, K4, quad_sub, quad_add, quad_mul 2, quad_mul om⁻¹, quad_mul tx⁻¹, quad_mul (2/om), quad_mul (yw _ _), quad_sum, quad_outer, eh, Q] at P
  set t := ∑ a ∈ range nD, x a • d (vT+a) with ht
  set h := ∑ a ∈ range nD, x a • vec HF (vT+a) with hh
  set z := ∑ a ∈ range nD, x a • d (vZ+a) with hz
  set g := ∑ a ∈ range nD, x a • vec TF (vZ+a) with hg
  obtain ⟨y, hy⟩ : ∃ y, y = ∑ k ∈ range nD, (∑ b ∈ range nD, oY b k * x b) • d k := ⟨_, rfl⟩
  have s (f) : IP h f = QQ t f := by simp [hh, ht, vHF, hd]
  have s' (f) : IP g f = KT z f := by simp [hg, hz, vTF, hd]
  have E (k) (hk : k < nD) : ∑ a ∈ range nD, wE a k * x a = IP (d k) (u-t) := by
    simp only [wE, wS, wS1, eS, vec_l, vec_r, ← hd]
    --> ⊢ ∑ x_1 ∈ range nD, ((if x_1 = k then 1 else 0) - (IP (d k)) (d (vT + x_1))) * x x_1 = (IP (d k)) (u - t)
    simp [sub_mul, hk, ht, mul_comm (x _)]; /-> ⊢ x k = (IP (d k)) u -/ rfl
  have G (k) (hk : k < nD) : ∑ a ∈ range nD, wF a k * x a = IP ((2:ℝ) • (u-t) + om⁻¹ • ((2:ℝ) • (h-g) - y)) (d k) := by
    have a : IP (h-g) (d k) = ∑ a ∈ range nD, (wH k a - wT k a) * x a := by
      rw [IP_comm]; simp only [wH, wH1, eH, wT, wT1, eT, vec_l, vec_r, ← hd]; /-> ⊢ (IP (d k)) (h - g) = ∑ x_1 ∈ range nD, ((IP (d k)) (vec HF (vT + x_1)) - (IP (d k)) (vec TF (vZ + x_1))) * x x_1 -/ simp [hh, hg, mul_comm (x _), sub_mul]
    have b : IP y (d k) = ∑ a ∈ range nD, (∑ l ∈ range nD, oY a l * wD l k) * x a := by
      simp only [wD, wD1, eS, vec_l, vec_r, ← hd, hy, map_sum, map_smul, LinearMap.sum_apply, LinearMap.smul_apply, smul_eq_mul, sum_mul]
      --> ⊢ ∑ x_1 ∈ range nD, ∑ i ∈ range nD, oY i x_1 * x i * (IP (d x_1)) (d k) = ∑ x_1 ∈ range nD, ∑ i ∈ range nD, oY x_1 i * (IP (d i)) (d k) * x x_1
      rw [sum_comm]; /-> ⊢ ∑ y ∈ range nD, ∑ x_1 ∈ range nD, oY y x_1 * x y * (IP (d x_1)) (d k) = … -/ exact sum_congr rfl fun _ _ => sum_congr rfl fun _ _ => by ring
    simp only [map_add, map_smul, map_sub IP _ y, LinearMap.add_apply, LinearMap.sub_apply, LinearMap.smul_apply, smul_eq_mul]
    --> ⊢ ∑ a ∈ range nD, wF a k * x a = 2 * (IP (u - t)) (d k) + om⁻¹ * (2 * (IP (h - g)) (d k) - (IP y) (d k))
    rw [IP_comm (u-t), ← E k hk, a, b, mul_sum, mul_sum, ← sum_sub_distrib, mul_sum, ← sum_add_distrib]
    --> ⊢ ∑ a ∈ range nD, wF a k * x a = ∑ x_1 ∈ range nD, (2 * (wE x_1 k * x x_1) + om⁻¹ * (2 * ((wH k x_1 - wT k x_1) * x x_1) - (∑ l ∈ range nD, oY x_1 l * wD l k) * x x_1))
    exact sum_congr rfl fun _ _ => by rw [wF]; /-> x✝ : x✝¹ ∈ range nD  ⊢ (2 * wE x✝¹ k + (2 * (wH k x✝¹ - wT k x✝¹) - ∑ l ∈ range nD, oY x✝¹ l * wD l k) / om) * x x✝¹ = 2 * (wE x✝¹ k * x x✝¹) + om⁻¹ * (2 * ((wH k x✝¹ - wT k x✝¹) * x x✝¹) - (∑ l ∈ range nD, oY x✝¹ l * wD l k) * x x✝¹) -/ ring
  have A : ∑ k ∈ range nD, (∑ a ∈ range nD, wF a k * x a) * ∑ b ∈ range nD, oY b k * x b = IP ((2:ℝ) • (u-t) + om⁻¹ • ((2:ℝ) • (h-g) - y)) y := by
    generalize (2:ℝ) • (u-t) + om⁻¹ • ((2:ℝ) • (h-g) - y) = z at G
    --> hz : z✝ = ∑ a ∈ range nD, x a • d (vZ + a)
    --> P : 0 ≤ … - (om⁻¹ * (IP g) g + tx⁻¹ * (KT z✝) z✝) + 2 / om * (IP g) h + … - … - quad nM oh x
    --> s' : ∀ (f : ↥TS), (IP g) f = (KT z✝) f;  G : ∀ k < nD, ∑ a ∈ range nD, wF a k * x a = (IP z) (d k)
    --> ⊢ ∑ k ∈ range nD, (∑ a ∈ range nD, wF a k * x a) * ∑ b ∈ range nD, oY b k * x b = (IP z) y
    rw [hy, map_sum]; /-> ⊢ … = ∑ x_1 ∈ range nD, (IP z) ((∑ b ∈ range nD, oY b x_1 * x b) • d x_1) -/ exact sum_congr rfl fun k hk => by rw [G k (mem_range.1 hk), map_smul, mul_comm]; /-> k : ℕ;  hk : k ∈ range nD  ⊢ (∑ b ∈ range nD, oY b k * x b) * (IP z) (d k) = (∑ b ∈ range nD, oY b k * x b) • (IP z) (d k) -/ rfl
  have B : ∑ c ∈ range 6, ∑ l ∈ range (rL c), ∑ k ∈ range (2*l+1), yw l k * ∑ j ∈ range (rk c l), (∑ a ∈ range nD, wE a (cp c l k+j) * x a) * (∑ a ∈ range nD, wE a (cp c l k+j) * x a) =
      ∑ c ∈ range 6, ∑ l ∈ range (rL c), ∑ k ∈ range (2*l+1), yw l k * ∑ j ∈ range (rk c l), IP (d (cp c l k+j)) (u-t)^2 := by
    refine sum_congr rfl fun c hc => sum_congr rfl fun l hl => sum_congr rfl fun k hk => congrArg _ (sum_congr rfl fun j hj => ?_)
    --> c : ℕ;  hc : c ∈ range 6;  l : ℕ;  hl : l ∈ range (rL c);  k : ℕ;  hk : k ∈ range (2 * l + 1);  j : ℕ
    --> hj : j ∈ range (rk c l)  ⊢ … = (IP (d (cp c l k + j))) (u - t) ^ 2
    rw [mem_range] at hc hl hk hj
    --> hc : c < 6;  hl : l < rL c;  hk : k < 2 * l + 1;  hj : j < rk c l
    rw [E _ (F.2.2.2.2.1 c hc l hl k hk j hj).1, sq]
  rw [A, B] at P
  --> P : 0 ≤ … + (IP (2 • (u - t) + om⁻¹ • (2 • (h - g) - y))) y - 2 * ∑ c ∈ range 6, ∑ l ∈ range (rL c), ∑ k ∈ range (2 * l + 1), yw l k * ∑ j ∈ range (rk c l), (IP (d (cp c l k + j))) (u - t) ^ 2 - quad nM oh x
  have p := prior F (u-t)
  --> p : om * (IP (u - t)) (u - t) + tx * (KT (u - t)) (u - t) + 2 * (RR (u - t)) (u - t) ≤ (QQ (u - t)) (u - t) + 2 * ∑ c ∈ range 6, ∑ l ∈ range (rL c), ∑ k ∈ range (2 * l + 1), yw l k * ∑ a ∈ range (rk c l), (IP (vec (BD 3) (cp c l k + a))) (u - t) ^ 2
  have r : 0 ≤ RR (u-t-t) (u-t-t) := by
    rw [RR_ap]; /-> ⊢ 0 ≤ ∑ t_1 ∈ range nR, uc (nU + t_1) * ((PO (nU + t_1)) (u - t - t)) (u - t - t) -/ exact sum_nonneg fun k hk => mul_nonneg (F.2.2.2.2.2.1 k (mem_range.1 hk)).1 (PO_nn _ _)
  have sq (B : TS →ₗ[ℝ] TS →ₗ[ℝ] ℝ) (c : ∀ f g, B f g = B g f) (n : ∀ f, 0 ≤ B f f) {e : ℝ} (he : 0 < e) (a b : TS) : 0 ≤ e⁻¹ * B a a + 2 * B a b + e * B b b := by
    refine (mul_nonneg (inv_nonneg.2 he.le) (n (a + e • b))).trans_eq ?_
    --> ⊢ e⁻¹ * (B (a + e • b)) (a + e • b) = e⁻¹ * (B a) a + 2 * (B a) b + e * (B b) b
    simp only [map_add, map_smul, LinearMap.add_apply, LinearMap.smul_apply, smul_eq_mul, c b a]; field_simp; /-> ⊢ (B a) a + e * (B a) b + e * ((B a) b + e * (B b) b) = (B a) a + e * (B a) b * 2 + e ^ 2 * (B b) b -/ ring
  have n := sq IP IP_comm IP_nn o0 (h-g-y) (u-t)
  --> n : 0 ≤ om⁻¹ * (IP (h - g - y)) (h - g - y) + 2 * (IP (h - g - y)) (u - t) + om * (IP (u - t)) (u - t)
  have n' := sq KT KT_comm KT_nn x0 z (u-t)
  --> n' : 0 ≤ tx⁻¹ * (KT z) z + 2 * (KT z) (u - t) + tx * (KT (u - t)) (u - t)
  rw [← hd] at p
  --> p : … ≤ (QQ (u - t)) (u - t) + 2 * ∑ c ∈ range 6, ∑ l ∈ range (rL c), ∑ k ∈ range (2 * l + 1), yw l k * ∑ a ∈ range (rk c l), (IP (d (cp c l k + a))) (u - t) ^ 2
  generalize ∑ c ∈ range 6, ∑ l ∈ range (rL c), ∑ k ∈ range (2*l+1), yw l k * ∑ j ∈ range (rk c l), IP (d (cp c l k+j)) (u-t)^2 = pen at p P
  --> pen : ℝ;  p : … ≤ (QQ (u - t)) (u - t) + 2 * pen;  P : 0 ≤ … - 2 * pen - quad nM oh x
  clear_value t h z g
  simp only [map_add, map_sub, map_smul, LinearMap.add_apply, LinearMap.sub_apply, LinearMap.smul_apply, smul_eq_mul, s u, s t, s' u, s' t, IP_comm _ y, IP_comm h g, QQ_comm u t, div_eq_mul_inv] at P p r n n'
  --> P : 0 ≤ … + 2 * om⁻¹ * (IP g) h + (2 * ((IP y) u - (IP y) t) + om⁻¹ * (2 * ((IP y) h - (IP y) g) - (IP y) y)) - 2 * pen - quad nM oh x
  --> p : om * ((IP u) u - (IP t) u - ((IP u) t - (IP t) t)) + tx * ((KT u) u - (KT t) u - ((KT u) t - (KT t) t)) + 2 * ((RR u) u - (RR t) u - ((RR u) t - (RR t) t)) ≤ (QQ u) u - (QQ t) u - ((QQ t) u - (QQ t) t) + 2 * pen
  --> r : 0 ≤ (RR u) u - (RR t) u - (RR t) u - ((RR u) t - (RR t) t - (RR t) t) - ((RR u) t - (RR t) t - (RR t) t)
  --> n : 0 ≤ om⁻¹ * ((IP h) h - (IP g) h - (IP y) h - ((IP g) h - (IP g) g - (IP y) g) - ((IP y) h - (IP y) g - (IP y) y)) + 2 * ((QQ t) u - (KT z) u - (IP y) u - ((QQ t) t - (KT z) t - (IP y) t)) + om * ((IP u) u - (IP t) u - ((IP u) t - (IP t) t))
  --> n' : 0 ≤ tx⁻¹ * (KT z) z + 2 * ((KT z) u - (KT z) t) + tx * ((KT u) u - (KT t) u - ((KT u) t - (KT t) t))
  linarith
end My
end
end

-- Module TwoL
def TwoL.Facts : Prop :=
  ((∀ «a» : ℕ, «a» < (Numerics.«LNp») → (∀ «b» : ℕ, «b» < («a» + (1 : ℕ)) → (((Numerics.«sl» (0 : ℕ) «a» «b») % (8 : ℕ)) = (Numerics.«xo» (Numerics.«Lpir» «a») (Numerics.«Lpir» «b»))))) ∧ (∀ «g» : ℕ, «g» < (4 : ℕ) → (∀ «m» : ℕ, «m» < (Numerics.«dn» (0 : ℕ) «g») → … (the rest restates the numerics in Lean)
section
noncomputable section
namespace My
open QM Numerics Finset Real
lemma LET_u {g : ℕ} (h : g < 4) (e : ℕ) : LET g e = LETf g e := by
  interval_cases g <;> simp only [LET, LETf, LET0, LET1, LET2, LET3, Nat.reduceEqDiff, OfNat.ofNat_ne_zero, OfNat.ofNat_ne_one, one_ne_zero, ↓reduceIte]
lemma LA_u {g : ℕ} (h : g < 4) (u q b : ℕ) : LA g u q b = LAf g u q b := by
  interval_cases g <;> simp only [LA, LAf, LA0, LA1, LA2, LA3, LET, Nat.reduceEqDiff, OfNat.ofNat_ne_zero, OfNat.ofNat_ne_one, one_ne_zero, ↓reduceIte]
lemma LTA_u {g : ℕ} (h : g < 4) (u v : ℕ) : LTA g u v = LTAf g u v := by
  interval_cases g <;> simp only [LTA, LTAf, LTA0, LTA1, LTA2, LTA3, Nat.reduceEqDiff, OfNat.ofNat_ne_zero, OfNat.ofNat_ne_one, one_ne_zero, ↓reduceIte]
lemma LB_u {g : ℕ} (h : g < 4) (v p b : ℕ) : LB g v p b = LBf g v p b := …  -- left out, as it's much like another proof
lemma LTB_u {g : ℕ} (h : g < 4) (w x : ℕ) : LTB g w x = LTBf g w x := by
  interval_cases g <;> simp only [LTB, LTBf, LTB0, LTB1, LTB2, LTB3, Nat.reduceEqDiff, OfNat.ofNat_ne_zero, OfNat.ofNat_ne_one, one_ne_zero, ↓reduceIte]
lemma LD_u {g : ℕ} (h : g < 4) (x p b : ℕ) : LD g x p b = LDf g x p b := …  -- left out, as it's much like another proof
lemma LTD_u {g : ℕ} (h : g < 4) (x v : ℕ) : LTD g x v = LTDf g x v := by
  interval_cases g <;> simp only [LTD, LTDf, LTD0, LTD1, LTD2, LTD3, Nat.reduceEqDiff, OfNat.ofNat_ne_zero, OfNat.ofNat_ne_one, one_ne_zero, ↓reduceIte]
lemma LHD_u {g : ℕ} (h : g < 4) (x d b : ℕ) : LHD g x d b = LHDf g x d b := …  -- left out, as it's much like another proof
lemma LF_u {g : ℕ} (h : g < 4) (x p b : ℕ) : LF g x p b = LFf g x p b := …  -- left out, as it's much like another proof
lemma LTF_u {g : ℕ} (h : g < 4) (x v : ℕ) : LTF g x v = LTFf g x v := by
  interval_cases g <;> simp only [LTF, LTFf, LTF0, LTF1, LTF2, LTF3, Nat.reduceEqDiff, OfNat.ofNat_ne_zero, OfNat.ofNat_ne_one, one_ne_zero, ↓reduceIte]
lemma LHF_u {g : ℕ} (h : g < 4) (x d b : ℕ) : LHF g x d b = LHFf g x d b := …  -- left out, as it's much like another proof
lemma LZA_u {g : ℕ} (h : g < 4) (s o a b : ℕ) : LZA g s o a b = LZAf g s o a b := by
  interval_cases g <;> simp only [LZA, LZAf, LZA0, LZA1, LZA2, LZA3, Nat.reduceEqDiff, OfNat.ofNat_ne_zero, OfNat.ofNat_ne_one, one_ne_zero, ↓reduceIte]
lemma LZB_u {g : ℕ} (h : g < 4) (s o q a : ℕ) : LZB g s o q a = LZBf g s o q a := by
  interval_cases g <;> simp only [LZB, LZBf, LZB0, LZB1, LZB2, LZB3, LZA, Nat.reduceEqDiff, OfNat.ofNat_ne_zero, OfNat.ofNat_ne_one, one_ne_zero, ↓reduceIte]
lemma Lz_u {g : ℕ} (h : g < 4) (s o P : ℕ) : Lz g s o P = Lzf g s o P := …  -- left out, as it's much like another proof
def LP (p : ℕ) := F3 (Lpv p)
def Lm := gsum Lnk Lmc fun k => |Lma k|
def Lφ (a : ℕ) (x : Space) : ℝ := ∑ p ∈ range LNp, LC a p * LP p x
def LG (a c b d : ℕ) : ℝ := rep Lm (Lφ a) (Lφ c) (Lφ b) (Lφ d)
def LG0 (a c b d : ℕ) : ℝ := rep Lm (LP a) (LP c) (LP b) (LP d)
lemma Lm_w : Weight Lm := (te_gsum _ _ fun _ => abs_nonneg _).weight
lemma Lm_s (x y : Space) : Lm (x-y) = Lm (y-x) := by simp only [Lm, gsum, norm_sub_rev x]
lemma Lwin (b : ℕ) (f : ℕ → ℝ) : ∑ p ∈ range LNp, LC b p * f p = ∑ m ∈ range (Ln b), LC b (Llo b+m) * f (Llo b+m) :=
  sum_win _ _ _ _ (min_le_right _ _) fun p _ h => by rw [LC, if_neg (fun k => h k.2.1), zero_mul]
lemma Lwin' (p : ℕ) (f : ℕ → ℝ) : ∑ a ∈ range LM, LC a p * f a = ∑ m ∈ range (Lon p), LC (Lol p+m) p * f (Lol p+m) :=
  sum_win _ _ _ _ (min_le_right _ _) fun a _ h => by rw [LC, if_neg (by omega), zero_mul]
lemma LC_z {a p : ℕ} (h : Lir a ≠ Lpir p) : LC a p = 0 := if_neg fun k => h k.1
variable [H : Base]
lemma LP_t (p : ℕ) : Trial (LP p) := Bas3.tr H.i fun _ _ => bas_ok _
lemma Lφ_t (a : ℕ) : Trial (Lφ a) := Trial.sum _ fun p _ => (LP_t p).const_mul _
section
variable {a b c : Space → ℝ} (ha : Trial a) (hb : Trial b) (hc : Trial c) (d : ℕ)
include ha hb hc
lemma Lx4 : rep Lm a b c (Lφ d) = ∑ p ∈ range LNp, LC d p * rep Lm a b c (LP p) := rep_sum Lm_w ha hb hc LP_t _ _
lemma Lx3 : rep Lm a b (Lφ d) c = ∑ p ∈ range LNp, LC d p * rep Lm a b (LP p) c := by
  simp only [← rep_r _ a b c]; /-> ⊢ rep Lm a b c (Lφ d) = ∑ x ∈ range LNp, LC d x * rep Lm a b c (LP x) -/ exact Lx4 ha hb hc d
lemma Lx2 : rep Lm a (Lφ d) b c = ∑ p ∈ range LNp, LC d p * rep Lm a (LP p) b c := by
  simp only [rep_s Lm_w Lm_s ha (Lφ_t _) hb hc, rep_s Lm_w Lm_s ha (LP_t _) hb hc]; /-> ⊢ rep Lm b c a (Lφ d) = ∑ x ∈ range LNp, LC d x * rep Lm b c a (LP x) -/ exact Lx4 hb hc ha d
lemma Lx1 : rep Lm (Lφ d) a b c = ∑ p ∈ range LNp, LC d p * rep Lm (LP p) a b c := by
  simp only [← rep_l _ a _ b c]; /-> ⊢ rep Lm a (Lφ d) b c = ∑ x ∈ range LNp, LC d x * rep Lm a (LP x) b c -/ exact Lx2 ha hb hc d
end
lemma LG_s (a b c d : ℕ) : LG a b c d = LG c d a b := rep_s Lm_w Lm_s (Lφ_t _) (Lφ_t _) (Lφ_t _) (Lφ_t _)
lemma LG0_s (a b c d : ℕ) : LG0 a b c d = LG0 c d a b := rep_s Lm_w Lm_s (LP_t _) (LP_t _) (LP_t _) (LP_t _)
lemma LG0_J (p r q s : ℕ) : LG0 p r q s = ∑ k ∈ range Lnk, Lmc k * (J1 |Lma k| (Lpv p 0) (Lpv r 0) (Lpv q 0) (Lpv s 0) * J1 |Lma k| (Lpv p 1) (Lpv r 1) (Lpv q 1) (Lpv s 1) * J1 |Lma k| (Lpv p 2) (Lpv r 2) (Lpv q 2) (Lpv s 2)) := by
  rw [LG0, Lm, rep_gsum (LP_t _) (LP_t _) (LP_t _) (LP_t _) _ _ fun _ => abs_nonneg _]; /-> ⊢ ∑ k ∈ range Lnk, Lmc k * ∫ (x : Space) (y : Space), LP p x * LP r x * (LP q y * LP s y) * rexp (-|Lma k| * ‖x - y‖ ^ 2) = … -/ simp only [LP, intJ]
lemma LE_eq (p r q s : ℕ) : LE p r q s = LG0 p r q s := by
  rw [LG0_J]; refine sum_congr rfl fun k _ => ?_
  --> k : ℕ;  x✝ : k ∈ range Lnk
  --> ⊢ LJ0 (tri (tri (Lp3 p 0) (Lp3 r 0)) (tri (Lp3 q 0) (Lp3 s 0))) k * LJ1 (tri (tri (Lp3 p 1) (Lp3 r 1)) (tri (Lp3 q 1) (Lp3 s 1))) k * LJ2 (tri (tri (Lp3 p 2) (Lp3 r 2)) (tri (Lp3 q 2) (Lp3 s 2))) k = Lmc k * (J1 |Lma k| (Lpv p 0) (Lpv r 0) (Lpv q 0) (Lpv s 0) * J1 |Lma k| (Lpv p 1) (Lpv r 1) (Lpv q 1) (Lpv s 1) * J1 |Lma k| (Lpv p 2) (Lpv r 2) (Lpv q 2) (Lpv s 2))
  simp only [LJ0, LJ1, LJ2, Jtab _ (abs_nonneg _), Lpv]; ring
lemma LET_eq {g : ℕ} (h : g < 4) (u v : ℕ) : LET g (tri u v) = LG0 (da 0 g u) (db 0 g u) (da 0 g v) (db 0 g v) := by
  rw [LET_u h, LETf, LE_eq]; /-> ⊢ LG0 (da 0 g (tr1 (tri u v))) (db 0 g (tr1 (tri u v))) (da 0 g (tr2 (tri u v))) (db 0 g (tr2 (tri u v))) = … -/ exact tr_symm (cellM 0 0 LG0 g) (fun _ _ => LG0_s ..) u v
def Lπ : V →ₗ[ℝ] V := lin fun a b => dense LNp fun p q => LC a p * LC b q
lemma Lπ_h (p q a b : ℕ) : BK LG0 (ev p q) (Lπ (ev a b)) = rep Lm (LP p) (Lφ a) (LP q) (Lφ b) := by
  rw [Lx2 (LP_t _) (LP_t _) (Lφ_t _)]
  --> ⊢ ((BK LG0) (ev p q)) (Lπ (ev a b)) = ∑ p_1 ∈ range LNp, LC a p_1 * rep Lm (LP p) (LP p_1) (LP q) (Lφ b)
  simp only [Lπ, lin_ev, dense, map_sum, map_smul, BK_ev, Lx4 (LP_t _) (LP_t _) (LP_t _), mul_sum, smul_eq_mul, mul_assoc, LG0]
lemma Lπ_B (v w : V) : BK LG v w = BK LG0 (Lπ v) (Lπ w) := by
  refine ext2 (B := (BK LG0).compl₁₂ Lπ Lπ) (fun a b c d => ?_) v w
  --> a b c d : ℕ  ⊢ ((BK LG) (ev a b)) (ev c d) = (((BK LG0).compl₁₂ Lπ Lπ) (ev a b)) (ev c d)
  rw [BK_ev, LinearMap.compl₁₂_apply, show Lπ (ev a b) = _ from lin_ev .., LG, Lx1 (Lφ_t _) (Lφ_t _) (Lφ_t _)]
  --> ⊢ ∑ p ∈ range LNp, LC a p * rep Lm (LP p) (Lφ c) (Lφ b) (Lφ d) = ((BK LG0) (dense LNp fun p q => LC a p * LC b q)) (Lπ (ev c d))
  simp only [dense, map_sum, map_smul, LinearMap.sum_apply, LinearMap.smul_apply, Lπ_h, Lx3 (LP_t _) (Lφ_t _) (Lφ_t _), mul_sum, smul_eq_mul, mul_assoc]

variable (F : TwoL.Facts)
include F
lemma Lps_ok {p q g : ℕ} (hp : p < LNp) (hq : q < LNp) (e : xo (Lpir p) (Lpir q) = g) : sl 0 (max p q) (min p q) % 8 = g ∧
    ∀ f : ℕ → ℕ → ℝ, (∀ a b, f a b = f b a) → f (da 0 g (Lps p q)) (db 0 g (Lps p q)) = f p q := by
  have : sl 0 (max p q) (min p q) % 8 = g := by
    rw [F.1.1 _ (by omega) _ (by omega), ← e]; /-> ⊢ xo (Lpir (max p q)) (Lpir (min p q)) = xo (Lpir p) (Lpir q) -/ rcases le_total p q with k|k <;> simp [k, xo_comm]
  refine ⟨this, fun f hf => ?_⟩
  --> f : ℕ → ℕ → ℝ;  hf : ∀ (a b : ℕ), f a b = f b a
  have k := sl_at this (e ▸ xo_lt _ _)
  --> k : da 0 g (sl 0 (max p q) (min p q) / 8) = max p q ∧ db 0 g (sl 0 (max p q) (min p q) / 8) = min p q
  rw [Lps, k.1, k.2]; exact mm_symm f hf p q
lemma Ldot (b : ℕ) (hb : b < LMM) (f k : ℕ → ℝ) (h : ∀ p < LNp, Lpir p = Lir b → f p = k p) : ∑ m ∈ range (Ln b), LC b (Llo b+m) * f (Llo b+m) = ∑ p ∈ range LNp, LC b p * k p := by
  rw [Lwin]; refine sum_congr rfl fun m hm => ?_
  --> m : ℕ;  hm : m ∈ range (Ln b)  ⊢ LC b (Llo b + m) * f (Llo b + m) = LC b (Llo b + m) * k (Llo b + m)
  rw [mem_range] at hm
  --> hm : m < Ln b
  rw [h _ (by unfold Ln at hm; omega) (F.2.2.2.2.2.1 b hb m hm)]
lemma LET_ps {p r q s g : ℕ} (hp : p < LNp) (hr : r < LNp) (hq : q < LNp) (hs : s < LNp) (e : xo (Lpir p) (Lpir r) = g) (e' : xo (Lpir q) (Lpir s) = g) :
    LET g (tri (Lps p r) (Lps q s)) = LG0 p r q s := by
  rw [LET_eq (e ▸ xo_lt _ _), (Lps_ok F hp hr e).2 (fun a b => LG0 a b _ _) fun _ _ => rep_l .., (Lps_ok F hq hs e').2 (LG0 _ _) fun _ _ => rep_r ..]
lemma LTB_eq {p q a b g : ℕ} (hp : p < LNp) (hq : q < LNp) (ha : a < LMM) (hb : b < LMM) (c : Lcl b ≤ 1) (e : xo (Lpir p) (Lpir q) = g) (e' : xo (Lir a) (Lir b) = g) (s : sl 3 a b % 8 = g) :
    LTB g (sl 2 p q/8) (sl 3 a b/8) = rep Lm (LP p) (Lφ a) (LP q) (Lφ b) := by
  have g4 : g < 4 := e ▸ xo_lt _ _
  have k := sl_at ((F.2.2.1 p hp q hq).trans e) g4
  --> k : da 2 g (sl 2 p q / 8) = p ∧ db 2 g (sl 2 p q / 8) = q
  have k' := sl_at s g4
  --> k' : da 3 g (sl 3 a b / 8) = a ∧ db 3 g (sl 3 a b / 8) = b
  have t := (F.2.2.2.1 q hq b hb).resolve_left (by omega)
  --> t : sl 1 q b % 8 = xo (Lpir q) (Lir b)
  have t' := sl_at t (xo_lt _ _)
  --> t' : da 1 (xo (Lpir q) (Lir b)) (sl 1 q b / 8) = q ∧ db 1 (xo (Lpir q) (Lir b)) (sl 1 q b / 8) = b
  rw [LTB_u g4, LTBf, k.1, k.2, k'.1, k'.2, t, LB_u (xo_lt _ _), Lx2 (LP_t _) (LP_t _) (Lφ_t _)]
  --> ⊢ LBf (xo (Lpir q) (Lir b)) (sl 1 q b / 8) p a = ∑ p_1 ∈ range LNp, LC a p_1 * rep Lm (LP p) (LP p_1) (LP q) (Lφ b)
  refine Ldot F a ha (fun r => LTA _ (Lps p r) _) _ fun r hr er => ?_
  --> r : ℕ;  hr : r < LNp;  er : Lpir r = Lir a
  --> ⊢ LTA (xo (Lpir q) (Lir b)) (Lps p r) (sl 1 q b / 8) = rep Lm (LP p) (LP r) (LP q) (Lφ b)
  rw [LTA_u (xo_lt _ _), LTAf, t'.1, t'.2, LA_u (xo_lt _ _), Lx4 (LP_t _) (LP_t _) (LP_t _)]
  --> ⊢ LAf (xo (Lpir q) (Lir b)) (Lps p r) q b = ∑ p_1 ∈ range LNp, LC b p_1 * rep Lm (LP p) (LP r) (LP q) (LP p_1)
  exact Ldot F b hb (fun s => LET _ (tri _ (Lps q s))) _ fun s hs es => LET_ps F hp hr hq hs (by rw [er]; exact xo_sw (e.trans e'.symm)) (by rw [es])
lemma Lsl3 {a b : ℕ} (ha : a < LMM) (hb : b < LMM) (s : InS (Lcl a) (Lcl b)) (o : ¬(Lcl a < Lcl b ∨ Lcl a = Lcl b ∧ a < b)) : sl 3 a b % 8 = xo (Lir a) (Lir b) := by
  have := F.2.2.2.2.1 a ha b hb; unfold InS at s; /-> s : Lcl a = 0 ∨ Lcl b = 0 ∨ Lcl a + Lcl b ≤ 2;  this : Lcl a < Lcl b ∨ Lcl a = Lcl b ∧ a < b ∨ 0 < Lcl b ∧ 1 < Lcl a ∨ sl 3 a b % 8 = xo (Lir a) (Lir b) -/ omega
lemma Lfin_eq {a b c d : ℕ} (ha : a < LMM) (hb : b < LMM) (hc : c < LMM) (hd : d < LMM) (s : InS (Lcl a) (Lcl b)) (s' : InS (Lcl c) (Lcl d)) (e : xo (Lir c) (Lir d) = xo (Lir a) (Lir b)) :
    Lfin a b c d = LG a c b d := by
  have k {a b c d : ℕ} (ha : a < LMM) (hb : b < LMM) (hc : c < LMM) (hd : d < LMM) (s : InS (Lcl a) (Lcl b)) (s' : InS (Lcl c) (Lcl d)) (e : xo (Lir c) (Lir d) = xo (Lir a) (Lir b))
      (o : ¬(Lcl a < Lcl b ∨ Lcl a = Lcl b ∧ a < b)) : Lfin0 a b c d = LG a c b d := by
    have t := Lsl3 F ha hb s o
    --> t : sl 3 a b % 8 = xo (Lir a) (Lir b)
    have g4 := xo_lt (Lir a) (Lir b)
    --> g4 : xo (Lir a) (Lir b) < 4
    unfold InS at s s'
    --> s : Lcl a = 0 ∨ Lcl b = 0 ∨ Lcl a + Lcl b ≤ 2;  s' : Lcl c = 0 ∨ Lcl d = 0 ∨ Lcl c + Lcl d ≤ 2
    rw [Lfin0, t, LG]; split_ifs with h
    --> h : Lcl c < Lcl d  ⊢ LHF (xo (Lir a) (Lir b)) (sl 3 a b / 8) c d = rep Lm (Lφ a) (Lφ c) (Lφ b) (Lφ d)
    · rw [LHF_u g4, rep_l, rep_r, Lx3 (Lφ_t _) (Lφ_t _) (Lφ_t _)]
      --> ⊢ LHFf (xo (Lir a) (Lir b)) (sl 3 a b / 8) c d = ∑ p ∈ range LNp, LC d p * rep Lm (Lφ c) (Lφ a) (LP p) (Lφ b)
      refine Ldot F d hd (fun q => LTF _ _ (sl 1 q c/8)) _ fun q hq eq => ?_
      --> q : ℕ;  hq : q < LNp;  eq : Lpir q = Lir d
      --> ⊢ LTF (xo (Lir a) (Lir b)) (sl 3 a b / 8) (sl 1 q c / 8) = rep Lm (Lφ c) (Lφ a) (LP q) (Lφ b)
      have k := sl_at (((F.2.2.2.1 q hq c hc).resolve_left (by omega)).trans (by rw [eq, xo_comm, e])) g4
      --> k : da 1 (xo (Lir a) (Lir b)) (sl 1 q c / 8) = q ∧ db 1 (xo (Lir a) (Lir b)) (sl 1 q c / 8) = c
      rw [LTF_u g4, LTFf, k.1, k.2, LF_u g4, Lx1 (Lφ_t _) (LP_t _) (Lφ_t _)]
      --> ⊢ LFf (xo (Lir a) (Lir b)) (sl 3 a b / 8) q c = ∑ p ∈ range LNp, LC c p * rep Lm (LP p) (Lφ a) (LP q) (Lφ b)
      exact Ldot F c hc (fun p => LTB _ (sl 2 p q/8) _) _ fun p hp ep => LTB_eq F hp hq ha hb (by omega) (by rw [ep, eq, e]) rfl t
    --> h : ¬Lcl c < Lcl d
    --> ⊢ LHD (xo (Lir a) (Lir b)) (sl 3 a b / 8) d c = rep Lm (Lφ a) (Lφ c) (Lφ b) (Lφ d)
    · rw [LHD_u g4, rep_l, rep_r, Lx1 (Lφ_t _) (Lφ_t _) (Lφ_t _)]
      --> ⊢ LHDf (xo (Lir a) (Lir b)) (sl 3 a b / 8) d c = ∑ p ∈ range LNp, LC c p * rep Lm (LP p) (Lφ a) (Lφ d) (Lφ b)
      refine Ldot F c hc (fun q => LTD _ _ (sl 1 q d/8)) _ fun q hq eq => ?_
      --> q : ℕ;  hq : q < LNp;  eq : Lpir q = Lir c
      --> ⊢ LTD (xo (Lir a) (Lir b)) (sl 3 a b / 8) (sl 1 q d / 8) = rep Lm (LP q) (Lφ a) (Lφ d) (Lφ b)
      have k := sl_at (((F.2.2.2.1 q hq d hd).resolve_left (by omega)).trans (by rw [eq, e])) g4
      --> k : da 1 (xo (Lir a) (Lir b)) (sl 1 q d / 8) = q ∧ db 1 (xo (Lir a) (Lir b)) (sl 1 q d / 8) = d
      rw [LTD_u g4, LTDf, k.1, k.2, LD_u g4, Lx3 (LP_t _) (Lφ_t _) (Lφ_t _)]
      --> ⊢ LDf (xo (Lir a) (Lir b)) (sl 3 a b / 8) q d = ∑ p ∈ range LNp, LC d p * rep Lm (LP q) (Lφ a) (LP p) (Lφ b)
      exact Ldot F d hd (fun p => LTB _ (sl 2 q p/8) _) _ fun p hp ep => LTB_eq F hq hp ha hb (by omega) (by rw [ep, eq, e]) rfl t
  rw [Lfin]; split_ifs with h
  --> h : Lcl a < Lcl b ∨ Lcl a = Lcl b ∧ a < b  ⊢ Lfin0 b a d c = LG a c b d
  · rw [LG_s]; /-> ⊢ Lfin0 b a d c = LG b d a c -/ exact k hb ha hd hc s.symm s'.symm (by rw [xo_comm, e, xo_comm]) (by omega)
  --> h : ¬(Lcl a < Lcl b ∨ Lcl a = Lcl b ∧ a < b)  ⊢ Lfin0 a b c d = LG a c b d
  · exact k ha hb hc hd s s' e h
lemma LR_eq {g P Q : ℕ} (hg : g < 4) (s : ℕ) (hP : P < dn 0 g) (hQ : Q < dn 0 g) : LR g s P Q = BK LG0 (EV 0 g s P) (EV 0 g s Q)/2 := by
  have C : Comp 0 LNp Lpir := F.1
  have k {p r q s : ℕ} (hp : p < LNp) (hr : r < LNp) (hq : q < LNp) (hs : s < LNp) (e : xo (Lpir p) (Lpir q) = xo (Lpir r) (Lpir s)) : LEE p r q s = LG0 p r q s := by
    rw [LEE, (Lps_ok F hp hr rfl).1]; /-> ⊢ LET (xo (Lpir p) (Lpir r)) (tri (Lps p r) (Lps q s)) = LG0 p r q s -/ exact LET_ps F hp hr hq hs rfl (xo_sw e).symm
  have a := C.2 g hg P hP; have b := C.2 g hg Q hQ
  --> a : db 0 g P ≤ da 0 g P ∧ da 0 g P < LNp ∧ sl 0 (da 0 g P) (db 0 g P) = 8 * P + g
  --> b : db 0 g Q ≤ da 0 g Q ∧ da 0 g Q < LNp ∧ sl 0 (da 0 g Q) (db 0 g Q) = 8 * Q + g
  have e := (C.ir hg hP).trans (C.ir hg hQ).symm
  --> e : xo (Lpir (da 0 g P)) (Lpir (db 0 g P)) = xo (Lpir (da 0 g Q)) (Lpir (db 0 g Q))
  rw [BK_EV LG0_s, LR, k (by omega) (by omega) (by omega) (by omega) e, k (by omega) (by omega) (by omega) (by omega) (e.trans (xo_comm _ _))]; /-> ⊢ pm s (LG0 (da 0 g P) (da 0 g Q) (db 0 g P) (db 0 g Q)) (LG0 (da 0 g P) (db 0 g Q) (db 0 g P) (da 0 g Q)) = 2 * pm s (LG0 (da 0 g P) (da 0 g Q) (db 0 g P) (db 0 g Q)) (LG0 (da 0 g P) (db 0 g Q) (db 0 g P) (da 0 g Q)) / 2 -/ ring
lemma Lz_eq {g : ℕ} (hg : g < 4) (s o : ℕ) (h : ∀ a b, xo (Lir a) (Lir b) ≠ g → LZ g s o a b = 0) (y : ∀ a b, LZ g s o b a = sg s * LZ g s o a b) :
    Lπ (dense LM (LZ g s o)) = ∑ P ∈ range (dn 0 g), Lz g s o P • EV 0 g s P := by
  have C : Comp 0 LNp Lpir := F.1
  trans dense LNp fun p q => ∑ a ∈ range LM, LC a p * ∑ b ∈ range LM, LC b q * LZ g s o a b
  --> ⊢ Lπ (dense LM (LZ g s o)) = dense LNp fun p q => ∑ a ∈ range LM, LC a p * ∑ b ∈ range LM, LC b q * LZ g s o a b
  · simp only [dense, map_sum, map_smul, Lπ, lin_ev, smul_sum, mul_sum, sum_smul, sum_comm (s := range LM) (t := range LNp)]
    --> ⊢ ∑ x ∈ range LNp, ∑ y ∈ range LNp, ∑ x_1 ∈ range LM, ∑ x_2 ∈ range LM, LZ g s o x_1 x_2 • (LC x_1 x * LC x_2 y) • ev x y = ∑ x ∈ range LNp, ∑ x_1 ∈ range LNp, ∑ x_2 ∈ range LM, ∑ i ∈ range LM, (LC x_2 x * (LC i x_1 * LZ g s o x_2 i)) • ev x x_1
    repeat refine sum_congr rfl fun _ _ => ?_
    --> x✝⁶ : x✝⁷ ∈ range LNp;  x✝⁴ : x✝⁵ ∈ range LNp;  x✝² : x✝³ ∈ range LM;  x✝ : x✝¹ ∈ range LM
    --> ⊢ LZ g s o x✝³ x✝¹ • (LC x✝³ x✝⁷ * LC x✝¹ x✝⁵) • ev x✝⁷ x✝⁵ = (LC x✝³ x✝⁷ * (LC x✝¹ x✝⁵ * LZ g s o x✝³ x✝¹)) • ev x✝⁷ x✝⁵
    module
  --> ⊢ (dense LNp fun p q => ∑ a ∈ range LM, LC a p * ∑ b ∈ range LM, LC b q * LZ g s o a b) = …
  rw [C.dense hg s]
  --> ⊢ ∑ m ∈ range (dn 0 g), (wt 0 g m * ∑ a ∈ range LM, LC a (da 0 g m) * ∑ b ∈ range LM, LC b (db 0 g m) * LZ g s o a b) • EV 0 g s m = …
  · refine sum_congr rfl fun P _ => ?_
    --> P : ℕ;  x✝ : P ∈ range (dn 0 g)
    --> ⊢ (wt 0 g P * ∑ a ∈ range LM, LC a (da 0 g P) * ∑ b ∈ range LM, LC b (db 0 g P) * LZ g s o a b) • EV 0 g s P = Lz g s o P • EV 0 g s P
    simp only [Lz_u hg, Lzf, LZB_u hg, LZBf, LZA_u hg, LZAf, Lwin']
  --> ⊢ ∀ (a b : ℕ), xo (Lpir a) (Lpir b) ≠ g → ∑ a_2 ∈ range LM, LC a_2 a * ∑ b_1 ∈ range LM, LC b_1 b * LZ g s o a_2 b_1 = 0
  · intro p q e; simp only [mul_sum]; refine sum_eq_zero fun a _ => sum_eq_zero fun b _ => ?_
    --> p q : ℕ;  e : xo (Lpir p) (Lpir q) ≠ g;  a : ℕ;  x✝¹ : a ∈ range LM;  b : ℕ;  x✝ : b ∈ range LM
    --> ⊢ LC a p * (LC b q * LZ g s o a b) = 0
    by_cases x : Lir a = Lpir p; swap; /-> x : ¬Lir a = Lpir p -/ simp [LC_z x]
    --> x : Lir a = Lpir p
    by_cases z : Lir b = Lpir q; swap; /-> z : ¬Lir b = Lpir q -/ simp [LC_z z]
    --> z : Lir b = Lpir q
    simp [h a b (by rwa [x, z])]
  --> ⊢ ∀ (a b : ℕ), ∑ a_1 ∈ range LM, LC a_1 b * ∑ b ∈ range LM, LC b a * LZ g s o a_1 b = sg s * ∑ a_1 ∈ range LM, LC a_1 a * ∑ b_1 ∈ range LM, LC b_1 b * LZ g s o a_1 b_1
  · intro p q; simp only [mul_sum]; rw [sum_comm]
    --> p q : ℕ
    --> ⊢ ∑ y ∈ range LM, ∑ x ∈ range LM, LC x q * (LC y p * LZ g s o x y) = ∑ x ∈ range LM, ∑ i ∈ range LM, sg s * (LC x p * (LC i q * LZ g s o x i))
    exact sum_congr rfl fun a _ => sum_congr rfl fun b _ => by rw [y a b]; /-> a : ℕ;  x✝¹ : a ∈ range LM;  b : ℕ;  x✝ : b ∈ range LM  ⊢ LC b q * (LC a p * (sg s * LZ g s o a b)) = sg s * (LC a p * (LC b q * LZ g s o a b)) -/ ring
end My
end
end

-- Module Sos
def Sos.Facts : Prop :=
  ((∀ «a» : ℕ, «a» < (Numerics.«LM») → (∀ «b» : ℕ, «b» < («a» + (1 : ℕ)) → (((Numerics.«sl» (4 : ℕ) «a» «b») % (8 : ℕ)) = (Numerics.«xo» (Numerics.«Lir» «a») (Numerics.«Lir» «b»))))) ∧ (∀ «g» : ℕ, «g» < (4 : ℕ) → (∀ «m» : ℕ, «m» < (Numerics.«dn» (4 : ℕ) «g») → … (the rest restates the numerics in Lean)
section
noncomputable section
namespace My
open QM Numerics Finset Real
lemma err_u {g : ℕ} (h : g < 4) (s : ℕ) : err g s = errf g s := by
  interval_cases g <;> simp only [err, errf, err0, err1, err2, err3, Lz, Nat.reduceEqDiff, OfNat.ofNat_ne_zero, OfNat.ofNat_ne_one, one_ne_zero, ↓reduceIte]
lemma wa_u {g : ℕ} (h : g < 4) (P : ℕ) : wa g P = waf g P := by
  interval_cases g <;> simp only [wa, waf, wa0, wa1, wa2, wa3, Nat.reduceEqDiff, OfNat.ofNat_ne_zero, OfNat.ofNat_ne_one, one_ne_zero, ↓reduceIte]
lemma wb_u {g : ℕ} (h : g < 4) (P : ℕ) : wb g P = wbf g P := by
  interval_cases g <;> simp only [wb, wbf, wb0, wb1, wb2, wb3, Nat.reduceEqDiff, OfNat.ofNat_ne_zero, OfNat.ofNat_ne_one, one_ne_zero, ↓reduceIte]
lemma cr_u {g : ℕ} (h : g < 4) (x s o : ℕ) : cr g x s o = crf g x s o := by
  interval_cases g <;> simp only [cr, crf, cr0, cr1, cr2, cr3, wb, LTB, Lz, wa, Nat.reduceEqDiff, OfNat.ofNat_ne_zero, OfNat.ofNat_ne_one, one_ne_zero, ↓reduceIte]
lemma GT_u {g : ℕ} (h : g < 4) (s e : ℕ) : GT g s e = GTf g s e := …  -- left out, as it's much like another proof
lemma WT_u {g : ℕ} (h : g < 4) (s e : ℕ) : WT g s e = WTf g s e := …  -- left out, as it's much like another proof
lemma gt_u {g : ℕ} (h : g < 4) (s e : ℕ) : gt g s e = gtf g s e := by
  interval_cases g <;> simp only [gt, gtf, gt0, gt1, gt2, gt3, GT, Nat.reduceEqDiff, OfNat.ofNat_ne_zero, OfNat.ofNat_ne_one, one_ne_zero, ↓reduceIte]
lemma ww_u {g : ℕ} (h : g < 4) (s e : ℕ) : ww g s e = wwf g s e := by
  interval_cases g <;> simp only [ww, wwf, ww0, ww1, ww2, ww3, WT, Nat.reduceEqDiff, OfNat.ofNat_ne_zero, OfNat.ofNat_ne_one, one_ne_zero, ↓reduceIte]
lemma gq_u {g : ℕ} (h : g < 4) (s i j : ℕ) : gq g s i j = gqf g s i j := …  -- left out, as it's much like another proof
lemma wq_u {g : ℕ} (h : g < 4) (s i j : ℕ) : wq g s i j = wqf g s i j := …  -- left out, as it's much like another proof
lemma hq_u {g : ℕ} (h : g < 4) (s j i : ℕ) : hq g s j i = hqf g s j i := by
  interval_cases g <;> simp only [hq, hqf, hq0, hq1, hq2, hq3, gq, wq, Nat.reduceEqDiff, OfNat.ofNat_ne_zero, OfNat.ofNat_ne_one, one_ne_zero, ↓reduceIte]
lemma sgq_u {g : ℕ} (h : g < 4) (s i : ℕ) : sgq g s i = sgqf g s i := …  -- left out, as it's much like another proof
lemma swq_u {g : ℕ} (h : g < 4) (s i : ℕ) : swq g s i = swqf g s i := by
  interval_cases g <;> simp only [swq, swqf, swq0, swq1, swq2, swq3, wq, Nat.reduceEqDiff, OfNat.ofNat_ne_zero, OfNat.ofNat_ne_one, one_ne_zero, ↓reduceIte]
lemma sgn_u {g : ℕ} (h : g < 4) (s i : ℕ) : sgn g s i = sgnf g s i := by
  interval_cases g <;> simp only [sgn, sgnf, sgn0, sgn1, sgn2, sgn3, gq, Nat.reduceEqDiff, OfNat.ofNat_ne_zero, OfNat.ofNat_ne_one, one_ne_zero, ↓reduceIte]
lemma hc_u {g : ℕ} (h : g < 4) (s j i : ℕ) : hc g s j i = hcf g s j i := by
  interval_cases g <;> simp only [hc, hcf, hc0, hc1, hc2, hc3, Nat.reduceEqDiff, OfNat.ofNat_ne_zero, OfNat.ofNat_ne_one, one_ne_zero, ↓reduceIte]
lemma shc_u {g : ℕ} (h : g < 4) (s j : ℕ) : shc g s j = shcf g s j := by
  interval_cases g <;> simp only [shc, shcf, shc0, shc1, shc2, shc3, hc, Nat.reduceEqDiff, OfNat.ofNat_ne_zero, OfNat.ofNat_ne_one, one_ne_zero, ↓reduceIte]
lemma gwg_u {g : ℕ} (h : g < 4) (s i j : ℕ) : gwg g s i j = gwgf g s i j := by
  interval_cases g <;> simp only [gwg, gwgf, gwg0, gwg1, gwg2, gwg3, gq, hc, Nat.reduceEqDiff, OfNat.ofNat_ne_zero, OfNat.ofNat_ne_one, one_ne_zero, ↓reduceIte]
lemma gT_u {g : ℕ} (h : g < 4) (s e : ℕ) : gT g s e = gTf g s e := …  -- left out, as it's much like another proof
end My
end
end

-- Module Cert
section
noncomputable section
namespace My
open QM Numerics Finset Real
open SpinOrbitals (δ)

def zv (u g i k : ℕ) : ℝ := if i < zn u g then (if k < zr u g then (zL (zo u g + i * zr u g + k) : ℝ) - 32896 else if k = zr u g + i then zg u g i else 0) else 0
lemma sum_off (n : ℕ) (a b : ℕ → ℝ) (o p : ℝ) : ∑ k ∈ range n, (a k - o) * (b k - p) = ∑ k ∈ range n, a k * b k - p * ∑ k ∈ range n, a k - o * ∑ k ∈ range n, b k + n * (o*p) := by
  induction n with
  --> ⊢ ∑ k ∈ range 0, (a k - o) * (b k - p) = ∑ k ∈ range 0, a k * b k - p * ∑ k ∈ range 0, a k - o * ∑ k ∈ range 0, b k + ↑0 * (o * p)
  | zero => simp
  --> ih : ∑ k ∈ range n, (a k - o) * (b k - p) = ∑ k ∈ range n, a k * b k - p * ∑ k ∈ range n, a k - o * ∑ k ∈ range n, b k + ↑n * (o * p)
  --> ⊢ ∑ k ∈ range (n + 1), (a k - o) * (b k - p) = ∑ k ∈ range (n + 1), a k * b k - p * ∑ k ∈ range (n + 1), a k - o * ∑ k ∈ range (n + 1), b k + ↑(n + 1) * (o * p)
  | succ n ih => simp only [sum_range_succ, ih]; push_cast; /-> ⊢ ∑ k ∈ range n, a k * b k - p * ∑ k ∈ range n, a k - o * ∑ k ∈ range n, b k + ↑n * (o * p) + (a n - o) * (b n - p) = ∑ k ∈ range n, a k * b k + a n * b n - p * (∑ k ∈ range n, a k + a n) - o * (∑ k ∈ range n, b k + b n) + (↑n + 1) * (o * p) -/ ring
lemma zT_eq (u g i j : ℕ) : zT u g (tri i j) = ∑ k ∈ range (zr u g + zn u g), zv u g i k * zv u g j k := by
  have a (e) : zT u g e = zd u g (tr1 e) (tr2 e) := by unfold zT; /-> ⊢ (if u = 0 then zT0 g e else if u = 1 then zT1 g e else if u = 2 then zT2 g e else if u = 3 then zT3 g e else if u = 4 then zT4 g e else if u = 5 then zT5 g e else zd u g (tr1 e) (tr2 e)) = zd u g (tr1 e) (tr2 e) -/ split_ifs <;> subst_vars <;> rfl
  have b (i j) : zd u g i j = ∑ k ∈ range (zr u g + zn u g), zv u g i k * zv u g j k := by
    by_cases x : i < zn u g; swap; /-> x : ¬i < zn u g -/ simp [zd, zv, x]
    --> x : i < zn u g
    by_cases y : j < zn u g; swap; /-> y : ¬j < zn u g -/ simp [zd, zv, y]
    --> y : j < zn u g
    simp only [zd, zv, zS, x, y, and_self, if_true]
    rw [sum_range_add]; congr 1
    · symm; rw [sum_congr rfl fun k hk => by rw [if_pos (mem_range.1 hk), if_pos (mem_range.1 hk)], sum_off]; push_cast; ring
    --> ⊢ (if i = j then zg u g i * zg u g j else 0) = ∑ x ∈ range (zn u g), (if zr u g + x < zr u g then ↑(zL (zo u g + i * zr u g + (zr u g + x))) - 32896 else if zr u g + x = zr u g + i then zg u g i else 0) * if zr u g + x < zr u g then ↑(zL (zo u g + j * zr u g + (zr u g + x))) - 32896 else if zr u g + x = zr u g + j then zg u g j else 0
    · simp [y, eq_comm (a := j)]
  rw [a, tr_symm (zd u g) (fun i j => by simp only [b, mul_comm]), b]
lemma zZ_pk (u : ℕ) : PosKernel fun x y : ℕ × ℕ => zZ u x.1 x.2 y.1 y.2 := by
  refine pk_congr (PosKernel.sum (s := range 4) fun g _ => PosKernel.sum (s := range (zr u g + zn u g)) fun k _ => posKernel_rank_one fun x : ℕ × ℕ => if zm u x.1 x.2 = g then zs u x.1 x.2 * zv u g (zp u x.1 x.2) k else 0) fun x y => ?_
  --> x y : ℕ × ℕ
  --> ⊢ (∑ a ∈ range 4, ∑ a_1 ∈ range (zr u a + zn u a), (if zm u x.1 x.2 = a then zs u x.1 x.2 * zv u a (zp u x.1 x.2) a_1 else 0) * if zm u y.1 y.2 = a then zs u y.1 y.2 * zv u a (zp u y.1 y.2) a_1 else 0) = zZ u x.1 x.2 y.1 y.2
  rw [zZ]; split_ifs with h
  --> h : zm u x.1 x.2 < 4 ∧ zm u x.1 x.2 = zm u y.1 y.2
  --> ⊢ … = zs u x.1 x.2 * zs u y.1 y.2 * zT u (zm u x.1 x.2) (tri (zp u x.1 x.2) (zp u y.1 y.2))
  · rw [sum_eq_single_of_mem _ (mem_range.2 h.1) fun g _ e => by simp [e.symm]]
    --> ⊢ (∑ a ∈ range (zr u (zm u x.1 x.2) + zn u (zm u x.1 x.2)), (if zm u x.1 x.2 = zm u x.1 x.2 then zs u x.1 x.2 * zv u (zm u x.1 x.2) (zp u x.1 x.2) a else 0) * if zm u y.1 y.2 = zm u x.1 x.2 then zs u y.1 y.2 * zv u (zm u x.1 x.2) (zp u y.1 y.2) a else 0) = …
    simp only [← h.2, if_true, zT_eq, mul_sum]; /-> ⊢ ∑ x_1 ∈ …, zs u x.1 x.2 * zv u (zm u x.1 x.2) (zp u x.1 x.2) x_1 * (zs u y.1 y.2 * zv u (zm u x.1 x.2) (zp u y.1 y.2) x_1) = ∑ i ∈ range (zr u (zm u x.1 x.2) + zn u (zm u x.1 x.2)), zs u x.1 x.2 * zs u y.1 y.2 * (zv u (zm u x.1 x.2) (zp u x.1 x.2) i * zv u (zm u x.1 x.2) (zp u y.1 y.2) i) -/ exact sum_congr rfl fun _ _ => by ring
  --> h : ¬(zm u x.1 x.2 < 4 ∧ zm u x.1 x.2 = zm u y.1 y.2)
  --> ⊢ (∑ a ∈ range 4, ∑ a_1 ∈ range (zr u a + zn u a), (if zm u x.1 x.2 = a then zs u x.1 x.2 * zv u a (zp u x.1 x.2) a_1 else 0) * if zm u y.1 y.2 = a then zs u y.1 y.2 * zv u a (zp u y.1 y.2) a_1 else 0) = 0
  · refine sum_eq_zero fun g hg => sum_eq_zero fun k _ => ?_
    --> g : ℕ;  hg : g ∈ range 4;  k : ℕ;  x✝ : k ∈ range (zr u g + zn u g)
    --> ⊢ ((if zm u x.1 x.2 = g then zs u x.1 x.2 * zv u g (zp u x.1 x.2) k else 0) * if zm u y.1 y.2 = g then zs u y.1 y.2 * zv u g (zp u y.1 y.2) k else 0) = 0
    rw [mem_range] at hg; /-> hg : g < 4 -/ split_ifs <;> first | omega | simp
lemma pk_tr {X : Type*} {K L : X → X → ℝ} (a : PosKernel K) (b : PosKernel L) (I : Finset X) : 0 ≤ ∑ x ∈ I, ∑ y ∈ I, K x y * L x y := by
  simpa using (a.mul b).sum_nonneg I (fun _ => 1) id
def S4 (f : ℕ → ℕ → ℕ → ℕ → ℝ) : ℝ := ∑ p ∈ range LM, ∑ q ∈ range LM, ∑ r ∈ range LM, ∑ s ∈ range LM, f p q r s
lemma S4_a (f) : S4 f = S4 fun p q r s => f q p r s := sum_comm
lemma S4_b (f) : S4 f = S4 fun p q r s => f p r q s := sum_congr rfl fun _ _ => sum_comm
lemma S4_c (f) : S4 f = S4 fun p q r s => f p q s r := sum_congr rfl fun _ _ => sum_congr rfl fun _ _ => sum_comm
lemma S4_add (f g : ℕ → ℕ → ℕ → ℕ → ℝ) : S4 (fun p q r s => f p q r s + g p q r s) = S4 f + S4 g := by simp only [S4, sum_add_distrib]
lemma S4_sub (f g : ℕ → ℕ → ℕ → ℕ → ℝ) : S4 (fun p q r s => f p q r s - g p q r s) = S4 f - S4 g := by simp only [S4, sum_sub_distrib]
lemma S4_mul (c : ℝ) (f : ℕ → ℕ → ℕ → ℕ → ℝ) : S4 (fun p q r s => c * f p q r s) = c * S4 f := by simp only [S4, mul_sum]
def S3 (f : ℕ → ℕ → ℕ → ℝ) : ℝ := ∑ p ∈ range LM, ∑ r ∈ range LM, ∑ q ∈ range LM, f p r q
lemma S4_d (f g : ℕ → ℕ → ℕ → ℕ → ℝ) : S4 (fun p q r s => f p q r s * (δ r s * g p q r s)) = S3 fun p q r => f p q r r * g p q r r :=
  sum_congr rfl fun _ _ => sum_congr rfl fun _ _ => sum_congr rfl fun r hr => by simp [δ, mem_range.1 hr]
lemma S3_d (f : ℕ → ℕ → ℕ → ℝ) : S3 (fun p q r => f p q r * δ p q) = ∑ p ∈ range LM, ∑ r ∈ range LM, f p p r :=
  sum_congr rfl fun r hr => by simp [δ, mem_range.1 hr]

theorem sos (F : Sos.Facts) {γ D} (R : RDM γ D) : -sosC ≤ ∑ p ∈ range LM, ∑ q ∈ range LM, Lh p q * γ p q + S4 (fun p q r s => WW p q r s * D p q r s)/2 := by
  have ks : PosKernel fun x y : ℕ × ℕ => Zs x.1 x.2 y.1 y.2 := (zZ_pk 0).add (zZ_pk 2)
  have a : 0 ≤ S4 (fun p q r s => Zs p q r s * (δ q s * γ p r + D p s q r)) + 2 * ∑ p ∈ range LM, ∑ q ∈ range LM, Zs p q LM LM * γ p q + Zs LM LM LM LM := by
    have := pk_tr (ks.comp fun x : Option (ℕ × ℕ) => x.getD (LM,LM)) (((posKernel_rank_one fun x : Option (ℕ × ℕ) => x.elim 0 fun _ => 1).mul (R.gs.comp fun x : Option (ℕ × ℕ) => x.getD 0)).add (posKernel_rank_one fun x : Option (ℕ × ℕ) => x.elim 1 fun x => γ x.1 x.2)) (insertNone (range LM ×ˢ range LM))
    have e (p q) : Zs LM LM p q = Zs p q LM LM := ks.symm (LM,LM) (p,q)
    simp only [sum_insertNone, Option.getD, Option.elim, mul_zero, zero_mul, one_mul, mul_one, zero_add, sub_add_cancel, sum_add_distrib, sum_product, e] at this
    --> this : 0 ≤ Zs LM LM LM LM + ∑ x ∈ range LM, ∑ x_1 ∈ range LM, Zs x x_1 LM LM * γ x x_1 + (∑ x ∈ range LM, ∑ x_1 ∈ range LM, Zs x x_1 LM LM * γ x x_1 + ∑ x ∈ range LM, ∑ x_1 ∈ range LM, ∑ x_2 ∈ range LM, ∑ x_3 ∈ range LM, Zs x x_1 x_2 x_3 * (δ x_1 x_3 * γ x x_2 + D x x_3 x_1 x_2))
    unfold S4; /-> ⊢ 0 ≤ ∑ p ∈ range LM, ∑ q ∈ range LM, ∑ r ∈ range LM, ∑ s ∈ range LM, (fun p q r s => …) p q r s + … + Zs LM LM LM LM -/ linarith
  have b : 0 ≤ S4 (fun p q r s => Zt p q r s * (3 * δ q s * γ p r - 2 * D p s r q - D p s q r)) := by
    simpa only [sum_product, S4, Zt] using pk_tr ((zZ_pk 1).add (zZ_pk 3)) R.gt (range LM ×ˢ range LM)
  have c : 0 ≤ S4 (fun p q r s => Zq p q r s * (4 * δ p r * δ q s - 2 * δ p s * δ q r - 2 * δ p r * γ q s - 2 * δ q s * γ p r + δ p s * γ q r + δ q r * γ p s + D p q r s)) := by
    simpa only [sum_product, S4, Zq] using pk_tr ((zZ_pk 4).add (zZ_pk 5)) R.Q (range LM ×ˢ range LM)
  have d1 (Z : ℕ → ℕ → ℕ → ℕ → ℝ) (γ : ℕ → ℕ → ℝ) : S4 (fun p q r s => Z p q r s * (δ q s * γ p r)) = S3 fun p r q => Z p q r q * γ p r := by rw [S4_b, S4_d]
  have d2 (γ : ℕ → ℕ → ℝ) : S4 (fun p q r s => Zq p q r s * (δ p r * γ q s)) = S3 fun p r q => Zq q p q r * γ p r := by rw [S4_a, S4_c, d1]
  have d3 (γ : ℕ → ℕ → ℝ) : S4 (fun p q r s => Zq p q r s * (δ p s * γ q r)) = S3 fun p r q => Zq q p r q * γ p r := by rw [S4_a, d1]
  have d4 (γ : ℕ → ℕ → ℝ) : S4 (fun p q r s => Zq p q r s * (δ q r * γ p s)) = S3 fun p r q => Zq p q q r * γ p r := by rw [S4_c, d1]
  have e1 (Z : ℕ → ℕ → ℕ → ℕ → ℝ) : S4 (fun p q r s => Z p q r s * D p s q r) = S4 fun p q r s => Z p r s q * D p q r s := by rw [S4_c, S4_b]
  have e2 (Z : ℕ → ℕ → ℕ → ℕ → ℝ) : S4 (fun p q r s => Z p q r s * D p s r q) = S4 fun p q r s => Z p s r q * D p q r s := by rw [S4_b, e1]
  have w1 (Z : ℕ → ℕ → ℕ → ℕ → ℝ) : S4 (fun p q r s => Z q p s r * D p q r s) = S4 fun p q r s => Z p q r s * D p q r s := by
    rw [S4_a, S4_c]; congr 1; ext p q r s; /-> p q r s : ℕ  ⊢ Z p q r s * D q p s r = Z p q r s * D p q r s -/ rw [R.s2]
  have w2 (Z : ℕ → ℕ → ℕ → ℕ → ℝ) : S4 (fun p q r s => Z r s p q * D p q r s) = S4 fun p q r s => Z p q r s * D p q r s := by
    rw [S4_b, S4_a, S4_c, S4_b]; congr 1; ext p q r s; /-> p q r s : ℕ  ⊢ Z p q r s * D r s p q = Z p q r s * D p q r s -/ rw [R.s1]
  have w : S4 (fun p q r s => WW p q r s * D p q r s)/2 = S4 fun p q r s => W0 p q r s * D p q r s := by
    simp only [WW, div_eq_inv_mul, mul_assoc, S4_mul 2⁻¹, add_mul, S4_add]
    --> ⊢ 2⁻¹ * (2⁻¹ * ((((S4 …) + S4 fun p q r s => W0 q p s r * D p q r s) + S4 fun p q r s => W0 r s p q * D p q r s) + S4 fun p q r s => W0 s r q p * D p q r s)) = S4 fun p q r s => W0 p q r s * D p q r s
    rw [w1 W0, w1 fun p q r s => W0 r s p q, w2 W0]; /-> ⊢ 2⁻¹ * (2⁻¹ * (((… + …) + S4 fun p q r s => W0 p q r s * D p q r s) + S4 fun p q r s => W0 p q r s * D p q r s)) = S4 fun p q r s => W0 p q r s * D p q r s -/ ring
  rw [w]
  --> ⊢ -sosC ≤ ∑ p ∈ range LM, ∑ q ∈ range LM, Lh p q * γ p q + S4 fun p q r s => W0 p q r s * D p q r s
  simp only [W0, mul_add, mul_sub, add_mul, sub_mul, mul_assoc, mul_left_comm _ (2:ℝ), mul_left_comm _ (3:ℝ), mul_left_comm _ (4:ℝ), S4_add, S4_sub, S4_mul 2, S4_mul 3, S4_mul 4] at a b c ⊢
  --> a : 0 ≤ ((S4 fun p q r s => Zs p q r s * (δ q s * γ p r)) + S4 fun p q r s => Zs p q r s * D p s q r) + … + Zs LM LM LM LM
  --> b : 0 ≤ ((3 * S4 fun p q r s => Zt p q r s * (δ q s * γ p r)) - 2 * S4 fun p q r s => Zt p q r s * D p s r q) - S4 fun p q r s => Zt p q r s * D p s q r
  --> c : 0 ≤ ((((((4 * S4 fun p q r s => Zq p q r s * (δ p r * δ q s)) - 2 * S4 fun p q r s => Zq p q r s * (δ p s * δ q r)) - 2 * S4 fun p q r s => Zq p q r s * (δ p r * γ q s)) - 2 * S4 fun p q r s => Zq p q r s * (δ q s * γ p r)) + S4 fun p q r s => Zq p q r s * (δ p s * γ q r)) + S4 fun p q r s => Zq p q r s * (δ q r * γ p s)) + S4 fun p q r s => Zq p q r s * D p q r s
  --> ⊢ -sosC ≤ … + ((((S4 fun p q r s => Zs p r s q * D p q r s) - 2 * S4 fun p q r s => Zt p s r q * D p q r s) - S4 fun p q r s => Zt p r s q * D p q r s) + S4 fun p q r s => Zq p q r s * D p q r s)
  rw [d1, e1] at a; rw [d1, e1, e2] at b; rw [d1, d2, d2, d3, d3, d4, S3_d, S3_d] at c
  --> a : 0 ≤ ((S3 fun p r q => Zs p q r q * γ p r) + S4 fun p q r s => Zs p r s q * D p q r s) + … + Zs LM LM LM LM
  --> b : 0 ≤ ((3 * S3 fun p r q => Zt p q r q * γ p r) - 2 * S4 fun p q r s => Zt p s r q * D p q r s) - S4 fun p q r s => Zt p r s q * D p q r s
  --> c : 0 ≤ ((((4 * ∑ p ∈ range LM, ∑ r ∈ range LM, Zq r p r p - 2 * ∑ p ∈ range LM, ∑ r ∈ range LM, Zq r p p r - 2 * S3 fun p r q => Zq q p q r * γ p r) - 2 * S3 fun p r q => Zq p q r q * γ p r) + S3 fun p r q => Zq q p r q * γ p r) + S3 fun p r q => Zq p q q r * γ p r) + …
  rw [sum_comm (f := fun p r => Zq r p r p), sum_comm (f := fun p r => Zq r p p r)] at c
  --> c : 0 ≤ ((((4 * ∑ y ∈ range LM, ∑ x ∈ range LM, Zq y x y x - 2 * ∑ y ∈ range LM, ∑ x ∈ range LM, Zq y x x y - …) - …) + S3 fun p r q => Zq q p r q * γ p r) + S3 fun p r q => Zq p q q r * γ p r) + …
  obtain ⟨n0, P1, P2⟩ := F.2.2.2.1
  --> n0 : 0 ≤ nu;  P1 : psd LM fun p q => Mq (tri p q)
  --> P2 : psd LM fun p q => Lh p q - Y1 p q + Mq (tri p q) + if p = q then nu else 0
  have ps {K : ℕ → ℕ → ℝ} (h : PosKernel K) : psd LM K := fun x => h.sum_nonneg _ x id
  have t1 := psd_trace P1 (ps R.q) fun _ _ _ _ => R.q.symm _ _
  --> t1 : 0 ≤ ∑ i ∈ range LM, ∑ j ∈ range LM, Mq (tri i j) * (2 * δ i j - γ i j)
  have t2 := psd_trace P2 (ps R.p) fun _ _ _ _ => R.p.symm _ _
  --> t2 : 0 ≤ ∑ i ∈ range LM, ∑ j ∈ range LM, (Lh i j - Y1 i j + Mq (tri i j) + if i = j then nu else 0) * γ i j
  have t3 := mul_le_mul_of_nonneg_left (R.tr LM) n0
  --> t3 : nu * ∑ p ∈ range LM, γ p p ≤ nu * 24
  have dg (f : ℕ → ℕ → ℝ) : ∑ p ∈ range LM, ∑ q ∈ range LM, (if p = q then f p q else 0) = ∑ p ∈ range LM, f p p := sum_congr rfl fun p hp => by simp [mem_range.1 hp]
  simp only [mul_sub, sum_sub_distrib, δ, mul_ite, mul_zero, dg, ← sum_mul] at t1
  --> t1 : 0 ≤ (∑ i ∈ range LM, Mq (tri i i)) * (2 * 1) - ∑ x ∈ range LM, ∑ x_1 ∈ range LM, Mq (tri x x_1) * γ x x_1
  simp only [Y1, add_mul, sub_mul, sum_mul, sum_add_distrib, sum_sub_distrib, ite_mul, zero_mul, dg, mul_assoc] at t2
  simp only [← mul_sum] at t2
  simp only [sosC, sum_sub_distrib, ← mul_sum]; simp only [S3] at a b c
  --> a : 0 ≤ (∑ x ∈ range LM, ∑ x_1 ∈ range LM, ∑ x_2 ∈ range LM, Zs x x_2 x_1 x_2 * γ x x_1 + …) + … + Zs LM LM LM LM
  --> b : 0 ≤ (3 * ∑ x ∈ range LM, ∑ x_1 ∈ range LM, ∑ x_2 ∈ range LM, Zt x x_2 x_1 x_2 * γ x x_1 - …) - …
  --> c : 0 ≤ … - 2 * ∑ x ∈ range LM, ∑ x_1 ∈ range LM, ∑ x_2 ∈ range LM, Zq x_2 x x_2 x_1 * γ x x_1 - 2 * ∑ x ∈ range LM, ∑ x_1 ∈ range LM, ∑ x_2 ∈ range LM, Zq x x_2 x_1 x_2 * γ x x_1 + ∑ x ∈ range LM, ∑ x_1 ∈ range LM, ∑ x_2 ∈ range LM, Zq x_2 x x_1 x_2 * γ x x_1 + ∑ x ∈ range LM, ∑ x_1 ∈ range LM, ∑ x_2 ∈ range LM, Zq x x_2 x_2 x_1 * γ x x_1 + …
  --> ⊢ -(4 * ∑ i ∈ range LM, ∑ i_1 ∈ range LM, Zq i i_1 i i_1 - 2 * ∑ i ∈ range LM, ∑ i_1 ∈ range LM, Zq i i_1 i_1 i + Zs LM LM LM LM + 24 * nu + 2 * ∑ p ∈ range LM, Mq (tri p p)) ≤ …
  linarith

lemma WW_a (p q r s) : WW p q r s = WW q p s r := by unfold WW; /-> ⊢ (W0 p q r s + W0 q p s r + W0 r s p q + W0 s r q p) / 2 = (W0 q p s r + W0 p q r s + W0 s r q p + W0 r s p q) / 2 -/ ring
lemma WW_b (p q r s) : WW p q r s = WW r s p q := by unfold WW; /-> ⊢ (W0 p q r s + W0 q p s r + W0 r s p q + W0 s r q p) / 2 = (W0 r s p q + W0 s r q p + W0 p q r s + W0 q p s r) / 2 -/ ring
lemma WW_x {p q r s : ℕ} (h : xo (Lir p) (Lir q) ≠ xo (Lir r) (Lir s)) : WW p q r s = 0 := by
  have z {p q r s : ℕ} (h : xo (Lir p) (Lir q) ≠ xo (Lir r) (Lir s)) (u) : zZ u p q r s = 0 := if_neg (by unfold zm; split_ifs <;> omega)
  have k {p q r s : ℕ} (h : xo (Lir p) (Lir q) ≠ xo (Lir r) (Lir s)) : W0 p q r s = 0 := by
    simp [W0, Zs, Zt, Zq, z h, @z p r s q fun e => h (xo_sw (e.trans (xo_comm _ _))), @z p s r q fun e => h ((xo_sw (e.trans (xo_comm _ _))).trans (xo_comm _ _))]
  have h' := h; rw [xo_comm, xo_comm (Lir r)] at h'
  --> h' : xo (Lir q) (Lir p) ≠ xo (Lir s) (Lir r)
  simp [WW, k h, k h.symm, k h', k h'.symm]
lemma WW_c {p q r s : ℕ} (h : 0 < Lcl p ∧ 0 < Lcl q ∧ 2 < Lcl p + Lcl q) (k : 0 < Lcl r + Lcl s) : WW p q r s = 0 := by
  have a (u p q r s) (h : if u/2 = 1 then (0 < Lcl p ∧ 0 < Lcl q) ∨ (0 < Lcl r ∧ 0 < Lcl s) else 1 < Lcl p ∨ 1 < Lcl q ∨ 1 < Lcl r ∨ 1 < Lcl s) : zZ u p q r s = 0 :=
    if_neg (by unfold zm; split_ifs at h ⊢ <;> omega)
  simp (disch := (simp only [Nat.reduceDiv, Nat.reduceEqDiff, if_true, if_false]; omega)) only [WW, W0, Zs, Zt, Zq, a]; /-> ⊢ (0 + 0 - 2 * (0 + 0) - (0 + 0) + (0 + 0) + (0 + 0 - 2 * (0 + 0) - (0 + 0) + (0 + 0)) + (0 + 0 - 2 * (0 + 0) - (0 + 0) + (0 + 0)) + (0 + 0 - 2 * (0 + 0) - (0 + 0) + (0 + 0))) / 2 = 0 -/ simp
lemma Wt_s (g s i j) : Wt g s i j = Wt g s j i := by
  simp only [Wt, pm_eq]; rw [WW_b, WW_b (da 4 g i) _ (db 4 g j), WW_a (db 4 g j)]; /-> ⊢ wt 4 g i * (wt 4 g j / 2 * (WW (da 4 g j) (db 4 g j) (da 4 g i) (db 4 g i) + sg s * WW (da 4 g j) (db 4 g j) (db 4 g i) (da 4 g i))) = wt 4 g j * (wt 4 g i / 2 * (WW (da 4 g j) (db 4 g j) (da 4 g i) (db 4 g i) + sg s * WW (da 4 g j) (db 4 g j) (db 4 g i) (da 4 g i))) -/ ring
lemma LZ_0 (g s o a b) (h : xo (Lir a) (Lir b) ≠ g) : LZ g s o a b = 0 := if_neg fun k => h k.1
lemma LZ_s (g s o a b) : LZ g s o b a = sg s * LZ g s o a b := by
  simp only [LZ, xo_comm (Lir b), pm_eq, WW_a b a]
  --> ⊢ (if xo (Lir a) (Lir b) = g ∧ 0 < Lcl b ∧ 0 < Lcl a ∧ 2 < Lcl b + Lcl a then wt 4 g o / 2 * (WW a b (db 4 g o) (da 4 g o) + sg s * WW a b (da 4 g o) (db 4 g o)) else 0) = sg s * if xo (Lir a) (Lir b) = g ∧ 0 < Lcl a ∧ 0 < Lcl b ∧ 2 < Lcl a + Lcl b then wt 4 g o / 2 * (WW a b (da 4 g o) (db 4 g o) + sg s * WW a b (db 4 g o) (da 4 g o)) else 0
  split_ifs <;> first | omega | (rcases sg_c s with e|e <;> rw [e] <;> ring)

lemma solve_pd {n : ℕ} {G : ℕ → ℕ → ℝ} (h : psd n fun i j => G i j - if i = j then 1 else 0) (x : ℕ → ℝ) : ∃ c : ℕ → ℝ, ∀ i < n, ∑ a ∈ range n, c a * G a i = x i := by
  let L := Matrix.vecMulLinear (Matrix.of fun i j : Fin n => G i j)
  let e (v : Fin n → ℝ) (i : ℕ) : ℝ := if h : i < n then v ⟨i,h⟩ else 0
  have k (v) (i : Fin n) : ∑ a ∈ range n, e v a * G a i = L v i := by simp [Finset.sum_range, e, L, Matrix.vecMul, dotProduct]
  have : Function.Injective L := (injective_iff_map_eq_zero L).2 fun v z => by
    --> v : Fin n → ℝ;  z : L v = 0  ⊢ v = 0
    have := quad_le h (e v)
    --> this : quad n (fun i j => if i = j then 1 else 0) (e v) ≤ quad n G (e v)
    rw [quad_diagonal, quad, sum_comm] at this
    --> this : ∑ i ∈ range n, 1 * e v i ^ 2 ≤ ∑ y ∈ range n, ∑ x ∈ range n, e v x * G x y * e v y
    simp only [← sum_mul] at this
    --> this : ∑ i ∈ range n, 1 * e v i ^ 2 ≤ ∑ x ∈ range n, (∑ i ∈ range n, e v i * G i x) * e v x
    rw [Finset.sum_range, Finset.sum_range (fun i => _ * e v i)] at this
    --> this : ∑ i, 1 * e v ↑i ^ 2 ≤ ∑ i, (∑ i_1 ∈ range n, e v i_1 * G i_1 ↑i) * e v ↑i
    simp only [k, z, Pi.zero_apply, zero_mul, one_mul, sum_const_zero] at this
    --> this : ∑ x, e v ↑x ^ 2 ≤ 0
    ext i; /-> i : Fin n  ⊢ v i = 0 i -/ simpa [e] using (sum_eq_zero_iff_of_nonneg fun _ _ => sq_nonneg _).1 (le_antisymm this (by positivity)) i
  obtain ⟨v, hv⟩ := LinearMap.surjective_of_injective this fun i => x i
  --> v : Fin n → ℝ;  hv : L v = fun i => x ↑i
  exact ⟨e v, fun i hi => by rw [k v ⟨i,hi⟩, hv]⟩

lemma inv_ok (F : Sos.Facts) {g s : ℕ} (hg : g < 4) (hs : s < 2) (x : ℕ → ℝ) : ∃ c : ℕ → ℝ,
    quad (nn g) (Wp g s) x ≤ 2 * ∑ i ∈ range (nn g), c i * x i - quad (nn g) (fun i j => GT g s (tri i j)) c := by
  obtain ⟨K0, -, A, P1, P2, P3, P4⟩ := F.2.2.1 g hg s hs
  --> K0 : 0 < qK g s;  A : ∀ i < nn g, 0 < qs g s i ∧ ∀ j < nn g, hB g s i j ≤ hA g s i j
  --> P1 : psd (nn g) fun i j => Gs g s i j - qs g s i * GT g s (tri i j) * qs g s j
  --> P2 : psd (nn g) fun i j => Ws g s i j - qK g s * WT g s (tri i j) / (qs g s i * qs g s j)
  --> P3 : psd (nn g) fun i j => Gs g s i j - if i = j then 1 else 0
  --> P4 : psd (nn g) fun i j => qK g s * Gs g s i j - gT g s (tri i j)
  obtain ⟨c, hc'⟩ := solve_pd P3 fun i => qs g s i * x i
  --> c : ℕ → ℝ;  hc' : ∀ i < nn g, ∑ a ∈ range (nn g), c a * Gs g s a i = qs g s i * x i
  refine ⟨fun i => c i * qs g s i, ?_⟩
  --> ⊢ quad (nn g) (Wp g s) x ≤ 2 * ∑ i ∈ range (nn g), (fun i => c i * qs g s i) i * x i - quad (nn g) (fun i j => GT g s (tri i j)) fun i => c i * qs g s i
  have ws (i j) : Ws g s i j = Ws g s j i := by simp only [Ws, wq_u hg, wqf, tri_comm]
  have k (i j) (hj : j < nn g) : gwg g s i j = ∑ a ∈ range (nn g), ∑ b ∈ range (nn g), Gs g s i a * Ws g s a b * Gs g s j b := by
    trans ∑ a ∈ range (nn g), Gs g s i a * ((hc g s j a : ℝ) - 9007199254740992)
    --> ⊢ gwg g s i j = ∑ a ∈ range (nn g), Gs g s i a * (↑(hc g s j a) - 9007199254740992)
    · have : ∑ a ∈ range (nn g), gq g s i a * hc g s j a = (∑ a ∈ range (nn g), gq g s i a * (hc g s j a/134217728)) * 134217728 + ∑ a ∈ range (nn g), gq g s i a * (hc g s j a%134217728) := by
        simp only [sum_mul, ← sum_add_distrib, mul_assoc, ← mul_add, Nat.div_add_mod']
      have := congrArg (Nat.cast (R := ℝ)) this
      --> this : ↑(∑ a ∈ range (nn g), gq g s i a * hc g s j a) = ↑(… + …)
      simp only [gwg_u hg, gwgf, Gs, sum_off, sgn_u hg, sgnf, shc_u hg, shcf, sum_sub_distrib, sum_const, card_range, nsmul_eq_mul]
      push_cast at this ⊢; /-> this : ∑ x ∈ range (nn g), ↑(gq g s i x) * ↑(hc g s j x) = (∑ x ∈ range (nn g), ↑(gq g s i x) * ↑(hc g s j x / 134217728)) * 134217728 + ∑ x ∈ range (nn g), ↑(gq g s i x) * ↑(hc g s j x % 134217728)  ⊢ (long) -/ linarith
    --> ⊢ ∑ a ∈ range (nn g), Gs g s i a * (↑(hc g s j a) - 9007199254740992) = …
    refine sum_congr rfl fun a ha => ?_
    --> a : ℕ;  ha : a ∈ range (nn g)
    --> ⊢ Gs g s i a * (↑(hc g s j a) - 9007199254740992) = ∑ b ∈ range (nn g), Gs g s i a * Ws g s a b * Gs g s j b
    simp only [mul_assoc, ← mul_sum]; congr 1
    --> ⊢ ↑(hc g s j a) - 9007199254740992 = ∑ i ∈ range (nn g), Ws g s a i * Gs g s j i
    rw [hc_u hg, hcf, Nat.cast_sub ((A j hj).2 a (mem_range.1 ha))]
    --> ⊢ ↑(hA g s j a) - ↑(hB g s j a) - 9007199254740992 = ∑ i ∈ range (nn g), Ws g s a i * Gs g s j i
    simp only [hA, hB, hq_u hg, hqf, swq_u hg, swqf, sgn_u hg, sgnf, Ws, Gs, sum_off]; push_cast; /-> ⊢ ∑ x ∈ range (nn g), ↑(wq g s a x) * ↑(gq g s j x) + ↑(nn g) * 70368744177664 + 9007199254740992 - 8388608 * (∑ x ∈ range (nn g), ↑(wq g s a x) + ∑ x ∈ range (nn g), ↑(gq g s j x)) - 9007199254740992 = ∑ k ∈ range (nn g), ↑(wq g s a k) * ↑(gq g s j k) - 8388608 * ∑ k ∈ range (nn g), ↑(wq g s a k) - 8388608 * ∑ k ∈ range (nn g), ↑(gq g s j k) + ↑(nn g) * (8388608 * 8388608) -/ ring
  have e1 : quad (nn g) (fun i j => gT g s (tri i j)) c = quad (nn g) (Ws g s) fun i => ∑ a ∈ range (nn g), c a * Gs g s a i := by
    rw [quad_conj]; refine quad_congr (fun i hi j hj => ?_) c
    --> i : ℕ;  hi : i < nn g;  j : ℕ;  hj : j < nn g
    --> ⊢ gT g s (tri i j) = ∑ i_1 ∈ range (nn g), ∑ j_1 ∈ range (nn g), Gs g s i i_1 * Ws g s i_1 j_1 * Gs g s j j_1
    rw [gT_u hg, gTf]; rcases tr_tri i j with ⟨a,b⟩|⟨a,b⟩ <;> rw [a, b, k _ _ ‹_›]
    --> a : tr1 (tri i j) = j;  b : tr2 (tri i j) = i
    --> ⊢ ∑ a ∈ range (nn g), ∑ b ∈ range (nn g), Gs g s j a * Ws g s a b * Gs g s i b = …
    rw [sum_comm]; /-> ⊢ ∑ y ∈ range (nn g), ∑ x ∈ range (nn g), Gs g s j x * Ws g s x y * Gs g s i y = … -/ exact sum_congr rfl fun _ _ => sum_congr rfl fun _ _ => by rw [ws]; /-> x✝² : x✝³ ∈ range (nn g);  x✝ : x✝¹ ∈ range (nn g)  ⊢ Gs g s j x✝¹ * Ws g s x✝³ x✝¹ * Gs g s i x✝³ = Gs g s i x✝³ * Ws g s x✝³ x✝¹ * Gs g s j x✝¹ -/ ring
  have e2 : quad (nn g) (fun i j => qK g s * WT g s (tri i j)/(qs g s i * qs g s j)) (fun i => ∑ a ∈ range (nn g), c a * Gs g s a i) = qK g s * quad (nn g) (Wp g s) x := by
    rw [← quad_mul]; refine sum_congr rfl fun i hi => sum_congr rfl fun j hj => ?_
    --> i : ℕ;  hi : i ∈ range (nn g);  j : ℕ;  hj : j ∈ range (nn g)
    --> ⊢ (fun i => …) i * (fun i j => qK g s * WT g s (tri i j) / (qs g s i * qs g s j)) i j * (fun i => ∑ a ∈ range (nn g), c a * Gs g s a i) j = x i * (fun i j => qK g s * Wp g s i j) i j * x j
    rw [mem_range] at hi hj; have := (A i hi).1; have := (A j hj).1
    --> hi : i < nn g;  hj : j < nn g;  this✝ : 0 < qs g s i;  this : 0 < qs g s j
    simp only [hc' i hi, hc' j hj, WT_u hg, WTf]
    --> ⊢ qs g s i * x i * (qK g s * Wp g s (tr1 (tri i j)) (tr2 (tri i j)) / (qs g s i * qs g s j)) * (qs g s j * x j) = x i * (qK g s * Wp g s i j) * x j
    rw [tr_symm (Wp g s) fun a b => by simp only [Wp, Wt_s g s a, and_comm]; ring]; /-> ⊢ qs g s i * x i * (qK g s * Wp g s i j / (qs g s i * qs g s j)) * (qs g s j * x j) = x i * (qK g s * Wp g s i j) * x j -/ field_simp
  have e3 : quad (nn g) (Gs g s) c = ∑ i ∈ range (nn g), c i * qs g s i * x i := by
    rw [quad, sum_comm]; /-> ⊢ ∑ y ∈ range (nn g), ∑ x ∈ range (nn g), c x * Gs g s x y * c y = ∑ i ∈ range (nn g), c i * qs g s i * x i -/ exact sum_congr rfl fun i hi => by rw [← sum_mul, hc' i (mem_range.1 hi)]; /-> i : ℕ;  hi : i ∈ range (nn g)  ⊢ qs g s i * x i * c i = c i * qs g s i * x i -/ ring
  have e4 : quad (nn g) (fun i j => qs g s i * GT g s (tri i j) * qs g s j) c = quad (nn g) (fun i j => GT g s (tri i j)) fun i => c i * qs g s i :=
    sum_congr rfl fun _ _ => sum_congr rfl fun _ _ => by ring
  have a := quad_le P1 c
  --> a : quad (nn g) (fun i j => qs g s i * GT g s (tri i j) * qs g s j) c ≤ quad (nn g) (Gs g s) c
  have b := quad_le P2 fun i => ∑ a ∈ range (nn g), c a * Gs g s a i
  --> b : (quad (nn g) (fun i j => qK g s * WT g s (tri i j) / (qs g s i * qs g s j)) fun i => ∑ a ∈ range (nn g), c a * Gs g s a i) ≤ quad (nn g) (Ws g s) fun i => ∑ a ∈ range (nn g), c a * Gs g s a i
  have d := quad_le P4 c
  --> d : quad (nn g) (fun i j => gT g s (tri i j)) c ≤ quad (nn g) (fun i j => qK g s * Gs g s i j) c
  rw [e1, quad_mul] at d; rw [e2] at b; rw [e4] at a
  --> a : (quad (nn g) (fun i j => GT g s (tri i j)) fun i => c i * qs g s i) ≤ quad (nn g) (Gs g s) c
  --> b : qK g s * quad (nn g) (Wp g s) x ≤ quad (nn g) (Ws g s) fun i => ∑ a ∈ range (nn g), c a * Gs g s a i
  --> d : (quad (nn g) (Ws g s) fun i => ∑ a ∈ range (nn g), c a * Gs g s a i) ≤ qK g s * quad (nn g) (Gs g s) c
  have := le_of_mul_le_mul_left (b.trans d) K0
  --> this : quad (nn g) (Wp g s) x ≤ quad (nn g) (Gs g s) c
  linarith

def Sub (g s : ℕ) : Submodule ℝ V := .span ℝ (EV 4 g s '' Set.Iio (dn 4 g))
variable [H : Base] (T : TwoL.Facts) (F : Sos.Facts)
include T
lemma LG_x {a b c d : ℕ} (h : xo (Lir a) (Lir b) ≠ xo (Lir c) (Lir d)) : LG a c b d = 0 := by
  have z (a) (f : ℕ → ℝ) (h : ∀ p < LNp, Lir a = Lpir p → f p = 0) : ∑ p ∈ range LNp, LC a p * f p = 0 := sum_eq_zero fun p hp => by
    --> h✝ : xo (Lir a✝) (Lir b) ≠ xo (Lir c) (Lir d);  f : ℕ → ℝ;  h : ∀ p < LNp, Lir a = Lpir p → f p = 0
    --> p : ℕ;  hp : p ∈ range LNp  ⊢ LC a p * f p = 0
    by_cases e : Lir a = Lpir p
    --> e : Lir a = Lpir p
    · rw [h p (mem_range.1 hp) e, mul_zero]
    --> e : ¬Lir a = Lpir p
    · rw [LC_z e, zero_mul]
  rw [LG, Lx1 (Lφ_t _) (Lφ_t _) (Lφ_t _)]; refine z _ _ fun p hp ep => ?_
  --> p : ℕ;  hp : p < LNp;  ep : Lir a = Lpir p  ⊢ rep Lm (LP p) (Lφ c) (Lφ b) (Lφ d) = 0
  rw [Lx2 (LP_t _) (Lφ_t _) (Lφ_t _)]; refine z _ _ fun r hr er => ?_
  --> r : ℕ;  hr : r < LNp;  er : Lir c = Lpir r  ⊢ rep Lm (LP p) (LP r) (Lφ b) (Lφ d) = 0
  rw [Lx3 (LP_t _) (LP_t _) (Lφ_t _)]; refine z _ _ fun q hq eq => ?_
  --> q : ℕ;  hq : q < LNp;  eq : Lir b = Lpir q  ⊢ rep Lm (LP p) (LP r) (LP q) (Lφ d) = 0
  rw [Lx4 (LP_t _) (LP_t _) (LP_t _)]; refine z _ _ fun s hs es => ?_
  --> s : ℕ;  hs : s < LNp;  es : Lir d = Lpir s  ⊢ rep Lm (LP p) (LP r) (LP q) (LP s) = 0
  refine (LG0_J ..).trans (sum_eq_zero fun k _ => ?_)
  --> k : ℕ;  x✝ : k ∈ range Lnk
  --> ⊢ Lmc k * (J1 |Lma k| (Lpv p 0) (Lpv r 0) (Lpv q 0) (Lpv s 0) * J1 |Lma k| (Lpv p 1) (Lpv r 1) (Lpv q 1) (Lpv s 1) * J1 |Lma k| (Lpv p 2) (Lpv r 2) (Lpv q 2) (Lpv s 2)) = 0
  have j (t) (h : fp (Lpv p t) < 2 ∧ fp (Lpv r t) < 2 ∧ fp (Lpv q t) < 2 ∧ fp (Lpv s t) < 2 ∧ (fp (Lpv p t) + fp (Lpv r t) + fp (Lpv q t) + fp (Lpv s t))%2 = 1) : J1 |Lma k| (Lpv p t) (Lpv r t) (Lpv q t) (Lpv s t) = 0 :=
    (fJ_eq H.i (bas_ok _) (bas_ok _) (bas_ok _) (bas_ok _) (abs_nonneg _)).symm.trans (if_pos h)
  have := T.2.1 p hp; have := T.2.1 q hq; have := T.2.1 r hr; have := T.2.1 s hs
  --> this✝² : Lpir p < 4 ∧ fp (Lpv p 0) = Lpir p % 2 ∧ fp (Lpv p 1) = Lpir p / 2
  --> this✝¹ : Lpir q < 4 ∧ fp (Lpv q 0) = Lpir q % 2 ∧ fp (Lpv q 1) = Lpir q / 2
  --> this✝ : Lpir r < 4 ∧ fp (Lpv r 0) = Lpir r % 2 ∧ fp (Lpv r 1) = Lpir r / 2
  --> this : Lpir s < 4 ∧ fp (Lpv s 0) = Lpir s % 2 ∧ fp (Lpv s 1) = Lpir s / 2
  rw [ep, eq, er, es, Ne, xo_iff, not_and_or] at h
  --> h : ¬(Lpir p + Lpir q + Lpir r + Lpir s) % 2 = 0 ∨ ¬(Lpir p / 2 + Lpir q / 2 + Lpir r / 2 + Lpir s / 2) % 2 = 0
  rcases h with h|h
  --> h : ¬(Lpir p + Lpir q + Lpir r + Lpir s) % 2 = 0
  · simp [j 0 (by omega)]
  --> h : ¬(Lpir p / 2 + Lpir q / 2 + Lpir r / 2 + Lpir s / 2) % 2 = 0
  · simp [j 1 (by omega)]
lemma Sub_orth (C : Comp 4 LM Lir) {x y : ℕ × ℕ} (hx : x ∈ range 4 ×ˢ range 2) (hy : y ∈ range 4 ×ˢ range 2) (n : y ≠ x) {v w : V} (hv : v ∈ Sub x.1 x.2) (hw : w ∈ Sub y.1 y.2) : BK LG v w = 0 := by
  obtain ⟨g,s⟩ := x; obtain ⟨h,t⟩ := y
  --> g s : ℕ;  hx : (g, s) ∈ range 4 ×ˢ range 2;  hv : v ∈ Sub (g, s).1 (g, s).2;  h t : ℕ
  --> hy : (h, t) ∈ range 4 ×ˢ range 2;  hw : w ∈ Sub (h, t).1 (h, t).2;  n : (h, t) ≠ (g, s)
  simp only [mem_product, mem_range] at hx hy
  --> hx : g < 4 ∧ s < 2;  hy : h < 4 ∧ t < 2
  refine (Submodule.span_le (p := LinearMap.ker (BK LG v))).2 ?_ hw
  --> ⊢ EV 4 (h, t).1 (h, t).2 '' Set.Iio (dn 4 (h, t).1) ⊆ ↑((BK LG) v).ker
  rintro _ ⟨j, hj, rfl⟩
  --> j : ℕ;  hj : j ∈ Set.Iio (dn 4 (h, t).1)  ⊢ EV 4 (h, t).1 (h, t).2 j ∈ ↑((BK LG) v).ker
  refine (Submodule.span_le (p := LinearMap.ker ((BK LG).flip (EV 4 h t j)))).2 ?_ hv
  --> ⊢ EV 4 (g, s).1 (g, s).2 '' Set.Iio (dn 4 (g, s).1) ⊆ ↑((BK LG).flip (EV 4 h t j)).ker
  rintro _ ⟨i, hi, rfl⟩
  --> i : ℕ;  hi : i ∈ Set.Iio (dn 4 (g, s).1)
  --> ⊢ EV 4 (g, s).1 (g, s).2 i ∈ ↑((BK LG).flip (EV 4 h t j)).ker
  show BK LG (EV 4 g s i) (EV 4 h t j) = 0
  simp only [EV, map_add, map_smul, LinearMap.add_apply, LinearMap.smul_apply, BK_ev, smul_eq_mul, LG_s (db 4 g i) _ (da 4 g i)]
  --> ⊢ LG (da 4 g i) (da 4 h j) (db 4 g i) (db 4 h j) + sg s * LG (da 4 g i) (db 4 h j) (db 4 g i) (da 4 h j) + sg t * (LG (da 4 g i) (db 4 h j) (db 4 g i) (da 4 h j) + sg s * LG (da 4 g i) (da 4 h j) (db 4 g i) (db 4 h j)) = 0
  by_cases e : g = h
  --> e : g = h
  · obtain ⟨rfl,rfl⟩|⟨rfl,rfl⟩ : s = 0 ∧ t = 1 ∨ s = 1 ∧ t = 0 := by simp [e] at n; /-> n : ¬t = s -/ omega
    --> ⊢ … + sg 0 * … + sg 1 * (… + sg 0 * …) = 0
    all_goals simp [sg]
    --> ⊢ … + … + (-… + -LG (da 4 g i) (db 4 h j) (db 4 g i) (da 4 h j)) = 0
    all_goals ring
  --> e : ¬g = h
  · rw [← C.ir hx.1 hi, ← C.ir hy.1 hj] at e
    --> e : ¬xo (Lir (da 4 g i)) (Lir (db 4 g i)) = xo (Lir (da 4 h j)) (Lir (db 4 h j))
    rw [LG_x T e, LG_x T (by rwa [xo_comm (Lir (db 4 h j))])]; /-> ⊢ 0 + sg s * 0 + sg t * (0 + sg s * 0) = 0 -/ simp
include F
lemma block {g s : ℕ} (hg : g < 4) (hs : s < 2) (ℓ : V →ₗ[ℝ] ℝ) : ∃ v ∈ Sub g s, quad (dn 4 g) (Wt g s) (fun m => ℓ (EV 4 g s m)) ≤ 2 * ℓ v - BK LG v v := by
  have C : Comp 4 LM Lir := F.1
  have C0 : Comp 0 LNp Lpir := T.1
  have MM := F.2.1.1
  --> MM : LM = LMM
  obtain ⟨n1, n2, cl⟩ := F.2.1.2 g hg
  --> n1 : Lno g ≤ ns g;  n2 : ns g ≤ dn 4 g
  --> cl : ∀ m < dn 4 g, (m < Lno g ∨ 0 < Lcl (da 4 g m) + Lcl (db 4 g m)) ∧ (m < ns g ∧ (Lcl (da 4 g m) = 0 ∨ Lcl (db 4 g m) = 0 ∨ Lcl (da 4 g m) + Lcl (db 4 g m) ≤ 2) ∨ ns g ≤ m ∧ 0 < Lcl (da 4 g m) ∧ 0 < Lcl (db 4 g m) ∧ 2 < Lcl (da 4 g m) + Lcl (db 4 g m))
  obtain ⟨nx, hn⟩ := Nat.exists_eq_add_of_le n2
  --> nx : ℕ;  hn : dn 4 g = ns g + nx
  have sy : ∀ v w, BK LG v w = BK LG w v := BK_comm Lm Lφ
  have sy0 : ∀ v w, BK LG0 v w = BK LG0 w v := BK_comm Lm LP
  obtain ⟨z, hz⟩ : ∃ z : ℕ → V, ∀ o, z o = dense LM (LZ g s o) := ⟨_, fun _ => rfl⟩
  have z0 (o) := hz o ▸ Lz_eq T hg s o (LZ_0 g s o) (LZ_s g s o)
  --> z0 : ∀ (o : ℕ), Lπ (z o) = ∑ P ∈ range (dn 0 g), Lz g s o P • EV 0 g s P
  have z1 (o) : z o = ∑ i ∈ range nx, Wt g s (ns g+i) o • EV 4 g s (ns g+i) := by
    rw [hz, C.dense hg s _ (LZ_0 g s o) (LZ_s g s o), sum_win _ (ns g) nx _ (by omega) fun m hm h => by rw [LZ, if_neg (by have := cl m hm; omega)]; /-> m : ℕ;  hm : m < dn 4 g;  h : ¬(ns g ≤ m ∧ m < ns g + nx)  ⊢ (wt 4 g m * 0) • EV 4 g s m = 0 -/ simp]
    --> ⊢ ∑ m ∈ range nx, (wt 4 g (ns g + m) * LZ g s o (da 4 g (ns g + m)) (db 4 g (ns g + m))) • EV 4 g s (ns g + m) = …
    refine sum_congr rfl fun i hi => ?_
    --> i : ℕ;  hi : i ∈ range nx
    --> ⊢ (wt 4 g (ns g + i) * LZ g s o (da 4 g (ns g + i)) (db 4 g (ns g + i))) • EV 4 g s (ns g + i) = …
    have hm : ns g+i < dn 4 g := by simp at hi; /-> hi : i < nx -/ omega
    rw [LZ, if_pos ⟨C.ir hg hm, by have := cl _ hm; omega⟩, Wt]
  let v (i : ℕ) : V := if i < ns g then EV 4 g s i else z (i - ns g)
  obtain ⟨c, hc'⟩ := inv_ok F hg hs fun i => ℓ (v i)
  --> c : ℕ → ℝ
  --> hc' : (quad (nn g) (Wp g s) fun i => ℓ (v i)) ≤ 2 * ∑ i ∈ range (nn g), c i * ℓ (v i) - quad (nn g) (fun i j => GT g s (tri i j)) c
  refine ⟨∑ i ∈ range (nn g), c i • v i, sum_mem fun i _ => Submodule.smul_mem _ _ ?_, ?_⟩
  --> i : ℕ;  x✝ : i ∈ range (nn g)  ⊢ v i ∈ Sub g s
  · simp only [v, z1]; split_ifs with h
    --> h : i < ns g  ⊢ EV 4 g s i ∈ Sub g s
    · exact Submodule.subset_span ⟨i, h.trans_le n2, rfl⟩
    --> h : ¬i < ns g  ⊢ ∑ i_1 ∈ range nx, Wt g s (ns g + i_1) (i - ns g) • EV 4 g s (ns g + i_1) ∈ Sub g s
    · exact sum_mem fun i hi => Submodule.smul_mem _ _ (Submodule.subset_span ⟨_, by simp at hi ⊢; omega, rfl⟩)
  --> ⊢ … ≤ 2 * ℓ (∑ i ∈ range (nn g), c i • v i) - ((BK LG) (∑ i ∈ range (nn g), c i • v i)) (∑ i ∈ range (nn g), c i • v i)
  have A : quad (dn 4 g) (Wt g s) (fun m => ℓ (EV 4 g s m)) = quad (nn g) (Wp g s) fun i => ℓ (v i) := by
    have w0 (i j) (hi : i ∈ range nx) (h : Lno g ≤ j) (hj : j < dn 4 g) : Wt g s (ns g+i) j = 0 := by
      have := cl (ns g+i) (by simp at hi; omega); have := cl j hj
      --> this✝ : (ns g + i < Lno g ∨ 0 < Lcl (da 4 g (ns g + i)) + Lcl (db 4 g (ns g + i))) ∧ (ns g + i < ns g ∧ (Lcl (da 4 g (ns g + i)) = 0 ∨ Lcl (db 4 g (ns g + i)) = 0 ∨ Lcl (da 4 g (ns g + i)) + Lcl (db 4 g (ns g + i)) ≤ 2) ∨ ns g ≤ ns g + i ∧ 0 < Lcl (da 4 g (ns g + i)) ∧ 0 < Lcl (db 4 g (ns g + i)) ∧ 2 < Lcl (da 4 g (ns g + i)) + Lcl (db 4 g (ns g + i)))
      --> this : (j < Lno g ∨ 0 < Lcl (da 4 g j) + Lcl (db 4 g j)) ∧ (j < ns g ∧ (Lcl (da 4 g j) = 0 ∨ Lcl (db 4 g j) = 0 ∨ Lcl (da 4 g j) + Lcl (db 4 g j) ≤ 2) ∨ ns g ≤ j ∧ 0 < Lcl (da 4 g j) ∧ 0 < Lcl (db 4 g j) ∧ 2 < Lcl (da 4 g j) + Lcl (db 4 g j))
      rw [Wt, WW_c (by omega) (by omega), WW_c (by omega) (by omega)]; /-> ⊢ wt 4 g (ns g + i) * (wt 4 g j / 2 * pm s 0 0) = 0 -/ simp [pm_eq]
    have sp (n m) (W : ℕ → ℕ → ℝ) (x : ℕ → ℝ) (y : ∀ i j, W i j = W j i) (h : ∀ i ∈ range m, ∀ j ∈ range m, W (n+i) (n+j) = 0) :
        quad (n+m) W x = quad n W x + 2 * ∑ j ∈ range n, ∑ i ∈ range m, x (n+i) * W (n+i) j * x j := by
      simp only [quad, sum_range_add, sum_add_distrib]
      --> ⊢ ∑ x_1 ∈ range n, ∑ j ∈ range n, x x_1 * W x_1 j * x j + ∑ x_1 ∈ range m, ∑ j ∈ range n, x (n + x_1) * W (n + x_1) j * x j + (∑ x_1 ∈ range n, ∑ x_2 ∈ range m, x x_1 * W x_1 (n + x_2) * x (n + x_2) + ∑ x_1 ∈ range m, ∑ x_2 ∈ range m, x (n + x_1) * W (n + x_1) (n + x_2) * x (n + x_2)) = ∑ x_1 ∈ range n, ∑ j ∈ range n, x x_1 * W x_1 j * x j + …
      rw [sum_eq_zero (f := fun i => ∑ j ∈ range m, x (n+i) * W (n+i) (n+j) * x (n+j)) fun i hi => sum_eq_zero fun j hj => by simp [h i hi j hj], sum_comm (s := range m), add_zero, add_assoc, two_mul]
      --> ⊢ … + (∑ y ∈ range n, ∑ x_1 ∈ range m, x (n + x_1) * W (n + x_1) y * x y + …) = … + (… + ∑ j ∈ range n, ∑ i ∈ range m, x (n + i) * W (n + i) j * x j)
      congr 2; /-> ⊢ ∑ x_1 ∈ range n, ∑ x_2 ∈ range m, x x_1 * W x_1 (n + x_2) * x (n + x_2) = ∑ j ∈ range n, ∑ i ∈ range m, x (n + i) * W (n + i) j * x j -/ exact sum_congr rfl fun _ _ => sum_congr rfl fun _ _ => by rw [y]; /-> x✝² : x✝³ ∈ range n;  x✝ : x✝¹ ∈ range m  ⊢ x x✝³ * W (n + x✝¹) x✝³ * x (n + x✝¹) = x (n + x✝¹) * W (n + x✝¹) x✝³ * x x✝³ -/ ring
    rw [hn, nn, sp _ _ _ _ (Wt_s g s) fun i hi j hj => w0 _ _ hi (by omega) (by simp at hj; /-> i : ℕ;  hi : i ∈ range nx;  j : ℕ;  hj : j < nx  ⊢ ns g + j < dn 4 g -/ omega),
      sp _ _ _ _ (fun a b => by simp only [Wp, Wt_s g s a, and_comm]; ring) fun i hi j hj => by simp at hi hj; rw [Wp, if_neg (by omega), if_neg (by omega), if_neg (by omega)]; /-> i j : ℕ;  hi : i < Lno g;  hj : j < Lno g  ⊢ 0 + 0 + 0 = 0 -/ simp]
    --> ⊢ (quad (ns g) (Wt g s) fun m => ℓ (EV 4 g s m)) + 2 * ∑ j ∈ range (ns g), ∑ i ∈ range nx, ℓ (EV 4 g s (ns g + i)) * Wt g s (ns g + i) j * ℓ (EV 4 g s j) = (quad (ns g) (Wp g s) fun i => ℓ (v i)) + 2 * ∑ j ∈ range (ns g), ∑ i ∈ range (Lno g), ℓ (v (ns g + i)) * Wp g s (ns g + i) j * ℓ (v j)
    congr 1
    --> ⊢ (quad (ns g) (Wt g s) fun m => ℓ (EV 4 g s m)) = quad (ns g) (Wp g s) fun i => ℓ (v i)
    · refine sum_congr rfl fun i hi => sum_congr rfl fun j hj => ?_
      --> i : ℕ;  hi : i ∈ range (ns g);  j : ℕ;  hj : j ∈ range (ns g)
      --> ⊢ (fun m => ℓ (EV 4 g s m)) i * Wt g s i j * (fun m => ℓ (EV 4 g s m)) j = (fun i => ℓ (v i)) i * Wp g s i j * (fun i => ℓ (v i)) j
      rw [mem_range] at hi hj
      --> hi : i < ns g;  hj : j < ns g
      rw [Wp, if_pos ⟨hi,hj⟩, if_neg (by omega), if_neg (by omega)]; /-> ⊢ … = (fun i => ℓ (v i)) i * (Wt g s i j + 0 + 0) * (fun i => ℓ (v i)) j -/ simp [v, hi, hj]
    --> ⊢ 2 * ∑ j ∈ range (ns g), ∑ i ∈ range nx, ℓ (EV 4 g s (ns g + i)) * Wt g s (ns g + i) j * ℓ (EV 4 g s j) = 2 * ∑ j ∈ range (ns g), ∑ i ∈ range (Lno g), ℓ (v (ns g + i)) * Wp g s (ns g + i) j * ℓ (v j)
    congr 1; refine sum_congr rfl fun j hj => ?_
    --> j : ℕ;  hj : j ∈ range (ns g)
    --> ⊢ ∑ i ∈ range nx, ℓ (EV 4 g s (ns g + i)) * Wt g s (ns g + i) j * ℓ (EV 4 g s j) = ∑ i ∈ range (Lno g), ℓ (v (ns g + i)) * Wp g s (ns g + i) j * ℓ (v j)
    rw [mem_range] at hj
    --> hj : j < ns g
    have : ∀ i, Wp g s (ns g+i) j = if i = j then 1 else 0 := fun i => by simp [Wp]; /-> i : ℕ  ⊢ ¬j = ns g + (ns g + i) -/ omega
    simp only [this, mul_ite, ite_mul, mul_zero, zero_mul, sum_ite_eq', mem_range]
    --> ⊢ … = if j < Lno g then ℓ (v (ns g + j)) * 1 * ℓ (v j) else 0
    split_ifs with h
    --> h : j < Lno g  ⊢ … = ℓ (v (ns g + j)) * 1 * ℓ (v j)
    · simp [v, hj, z1, sum_mul]; /-> ⊢ … = ∑ i ∈ range nx, Wt g s (ns g + i) j * ℓ (EV 4 g s (ns g + i)) * ℓ (EV 4 g s j) -/ exact sum_congr rfl fun _ _ => by ring
    --> h : ¬j < Lno g  ⊢ ∑ i ∈ range nx, ℓ (EV 4 g s (ns g + i)) * Wt g s (ns g + i) j * ℓ (EV 4 g s j) = 0
    · exact sum_eq_zero fun i hi => by simp [w0 i j hi (by omega) (by omega)]
  have ok {i} (h : i < ns g) : da 4 g i < LMM ∧ db 4 g i < LMM ∧ InS (Lcl (da 4 g i)) (Lcl (db 4 g i)) ∧ xo (Lir (da 4 g i)) (Lir (db 4 g i)) = g := by
    have := C.2 g hg i (by omega); have := cl i (by omega)
    --> this✝ : db 4 g i ≤ da 4 g i ∧ da 4 g i < LM ∧ sl 4 (da 4 g i) (db 4 g i) = 8 * i + g
    --> this : (i < Lno g ∨ 0 < Lcl (da 4 g i) + Lcl (db 4 g i)) ∧ (i < ns g ∧ (Lcl (da 4 g i) = 0 ∨ Lcl (db 4 g i) = 0 ∨ Lcl (da 4 g i) + Lcl (db 4 g i) ≤ 2) ∨ ns g ≤ i ∧ 0 < Lcl (da 4 g i) ∧ 0 < Lcl (db 4 g i) ∧ 2 < Lcl (da 4 g i) + Lcl (db 4 g i))
    exact ⟨by omega, by omega, by unfold InS; omega, C.ir hg (by omega)⟩
  have X (o) {i} (h : i < ns g) : cross g s o (da 4 g i) (db 4 g i) = BK LG (z o) (EV 4 g s i) := by
    have k {a b} (ha : a < LMM) (hb : b < LMM) (S : InS (Lcl a) (Lcl b)) (e : xo (Lir a) (Lir b) = g) (c : ¬(Lcl a < Lcl b ∨ Lcl a = Lcl b ∧ a < b)) :
        cr g (sl 3 a b/8) s o = BK LG (z o) (ev a b + sg s • ev b a) := by
      rw [cr_u hg, crf, Lπ_B, z0, map_sum (BK LG0), LinearMap.sum_apply, mul_sum]
      --> ⊢ ∑ i ∈ range (dn 0 g), 2 * (Lz g s o i * pm s (LTB g (wa g i) (sl 3 a b / 8)) (LTB g (wb g i) (sl 3 a b / 8))) = ∑ d ∈ range (dn 0 g), ((BK LG0) (Lz g s o d • EV 0 g s d)) (Lπ (ev a b + sg s • ev b a))
      refine sum_congr rfl fun P hP => ?_
      --> P : ℕ;  hP : P ∈ range (dn 0 g)
      --> ⊢ 2 * (Lz g s o P * pm s (LTB g (wa g P) (sl 3 a b / 8)) (LTB g (wb g P) (sl 3 a b / 8))) = ((BK LG0) (Lz g s o P • EV 0 g s P)) (Lπ (ev a b + sg s • ev b a))
      rw [mem_range] at hP
      --> hP : P < dn 0 g
      have := C0.2 g hg P hP; have ep := C0.ir hg hP; have t := (Lsl3 T ha hb S c).trans e
      --> this : db 0 g P ≤ da 0 g P ∧ da 0 g P < LNp ∧ sl 0 (da 0 g P) (db 0 g P) = 8 * P + g
      --> ep : xo (Lpir (da 0 g P)) (Lpir (db 0 g P)) = g;  t : sl 3 a b % 8 = g
      unfold InS at S
      --> S : Lcl a = 0 ∨ Lcl b = 0 ∨ Lcl a + Lcl b ≤ 2
      rw [wa_u hg, wb_u hg, waf, wbf, LTB_eq T (by omega) (by omega) ha hb (by omega) ep e t, LTB_eq T (by omega) (by omega) ha hb (by omega) ((xo_comm _ _).trans ep) e t]
      --> ⊢ 2 * (Lz g s o P * pm s (rep Lm (LP (da 0 g P)) (Lφ a) (LP (db 0 g P)) (Lφ b)) (rep Lm (LP (db 0 g P)) (Lφ a) (LP (da 0 g P)) (Lφ b))) = …
      simp only [EV, map_add, map_smul, LinearMap.add_apply, LinearMap.smul_apply, Lπ_h, smul_eq_mul, pm_eq, rep_s Lm_w Lm_s (LP_t _) (Lφ_t b) (LP_t _) (Lφ_t a)]
      --> ⊢ 2 * (Lz g s o P * (rep Lm (LP (da 0 g P)) (Lφ a) (LP (db 0 g P)) (Lφ b) + sg s * rep Lm (LP (db 0 g P)) (Lφ a) (LP (da 0 g P)) (Lφ b))) = Lz g s o P * (rep Lm (LP (da 0 g P)) (Lφ a) (LP (db 0 g P)) (Lφ b) + sg s * rep Lm (LP (db 0 g P)) (Lφ a) (LP (da 0 g P)) (Lφ b)) + sg s * (Lz g s o P * (rep Lm (LP (db 0 g P)) (Lφ a) (LP (da 0 g P)) (Lφ b) + sg s * rep Lm (LP (da 0 g P)) (Lφ a) (LP (db 0 g P)) (Lφ b)))
      rcases sg_c s with e|e <;> rw [e] <;> ring
    obtain ⟨a,b,S,e⟩ := ok h
    --> a : da 4 g i < LMM;  b : db 4 g i < LMM;  S : InS (Lcl (da 4 g i)) (Lcl (db 4 g i))
    --> e : xo (Lir (da 4 g i)) (Lir (db 4 g i)) = g
    rw [cross]; split_ifs with c
    --> hc' : … ≤ 2 * ∑ i ∈ range (nn g), c✝ i * ℓ (v i) - quad (nn g) (fun i j => GT g s (tri i j)) c✝
    --> c : Lcl (da 4 g i) < Lcl (db 4 g i) ∨ Lcl (da 4 g i) = Lcl (db 4 g i) ∧ da 4 g i < db 4 g i
    --> ⊢ pm s 0 (cr g (sl 3 (db 4 g i) (da 4 g i) / 8) s o) = ((BK LG) (z o)) (EV 4 g s i)
    · rw [k b a S.symm ((xo_comm _ _).trans e) (by omega)]; simp only [EV, map_add, map_smul, smul_eq_mul, pm_eq]
      --> ⊢ 0 + sg s * (((BK LG) (z o)) (ev (db 4 g i) (da 4 g i)) + sg s * ((BK LG) (z o)) (ev (da 4 g i) (db 4 g i))) = ((BK LG) (z o)) (ev (da 4 g i) (db 4 g i)) + sg s * ((BK LG) (z o)) (ev (db 4 g i) (da 4 g i))
      rcases sg_c s with e|e <;> rw [e] <;> ring
    --> hc' : … ≤ 2 * ∑ i ∈ range (nn g), c✝ i * ℓ (v i) - quad (nn g) (fun i j => GT g s (tri i j)) c✝
    --> c : ¬(Lcl (da 4 g i) < Lcl (db 4 g i) ∨ Lcl (da 4 g i) = Lcl (db 4 g i) ∧ da 4 g i < db 4 g i)
    --> ⊢ cr g (sl 3 (da 4 g i) (db 4 g i) / 8) s o = ((BK LG) (z o)) (EV 4 g s i)
    · exact k a b S e c
  have er : err g s = ∑ o ∈ range (Lno g), ∑ n ∈ range (Lno g), |BK LG (z o) (z n) - dOO g s (tri o n)| := by
    rw [err_u hg]; refine sum_congr rfl fun o _ => sum_congr rfl fun n _ => ?_
    --> o : ℕ;  x✝¹ : o ∈ range (Lno g);  n : ℕ;  x✝ : n ∈ range (Lno g)
    --> ⊢ |∑ P ∈ range (dn 0 g), (Lz g s o P * (fun P o => 2 * ∑ Q ∈ range P, (fun e => LR g s (tr1 e) (tr2 e)) (tri P Q) * Lz g s o Q + (fun e => LR g s (tr1 e) (tr2 e)) (tri P P) * Lz g s o P) P n + Lz g s n P * (fun P o => 2 * ∑ Q ∈ range P, (fun e => LR g s (tr1 e) (tr2 e)) (tri P Q) * Lz g s o Q + (fun e => LR g s (tr1 e) (tr2 e)) (tri P P) * Lz g s o P) P o) - dOO g s (tri o n)| = …
    rw [Lπ_B, z0, z0, ← B_tri _ sy0 _ _ _ _ (fun P Q => LR g s (tr1 (tri P Q)) (tr2 (tri P Q)))]
    --> ⊢ ∀ P < dn 0 g, ∀ Q < dn 0 g, LR g s (tr1 (tri P Q)) (tr2 (tri P Q)) = ((BK LG0) (EV 0 g s P)) (EV 0 g s Q) / 2
    intro P hP Q hQ
    --> P : ℕ;  hP : P < dn 0 g;  Q : ℕ;  hQ : Q < dn 0 g
    rcases tr_tri P Q with ⟨a,b⟩|⟨a,b⟩ <;> rw [a, b, LR_eq T hg s ‹_› ‹_›]; /-> a : tr1 (tri P Q) = Q;  b : tr2 (tri P Q) = P  ⊢ ((BK LG0) (EV 0 g s Q)) (EV 0 g s P) / 2 = ((BK LG0) (EV 0 g s P)) (EV 0 g s Q) / 2 -/ rw [sy0]
  let Δ (i j : ℕ) : ℝ := if i < ns g ∨ j < ns g then 0 else (if i = j then errB g s else 0) - (BK LG (z (i-ns g)) (z (j-ns g)) - dOO g s (tri (i-ns g) (j-ns g)))
  have G (i j) : Gp g s i j = BK LG (v i) (v j) + Δ i j := by
    by_cases a : i < ns g <;> by_cases b : j < ns g <;> simp only [Gp, v, Δ, a, b, if_true, if_false, or_true, or_false, add_zero]
    --> a : i < ns g;  b : j < ns g
    --> ⊢ 2 * pm s (Lfin (da 4 g i) (db 4 g i) (da 4 g j) (db 4 g j)) (Lfin (da 4 g i) (db 4 g i) (db 4 g j) (da 4 g j)) = ((BK LG) (EV 4 g s i)) (EV 4 g s j)
    · obtain ⟨a1,a2,a3,a4⟩ := ok a; obtain ⟨b1,b2,b3,b4⟩ := ok b
      --> a1 : da 4 g i < LMM;  a2 : db 4 g i < LMM;  a3 : InS (Lcl (da 4 g i)) (Lcl (db 4 g i))
      --> a4 : xo (Lir (da 4 g i)) (Lir (db 4 g i)) = g;  b1 : da 4 g j < LMM;  b2 : db 4 g j < LMM
      --> b3 : InS (Lcl (da 4 g j)) (Lcl (db 4 g j));  b4 : xo (Lir (da 4 g j)) (Lir (db 4 g j)) = g
      rw [BK_EV LG_s, Lfin_eq T a1 a2 b1 b2 a3 b3 (b4.trans a4.symm), Lfin_eq T a1 a2 b2 b1 a3 b3.symm (by rw [xo_comm, b4, a4])]
    --> a : i < ns g;  b : ¬j < ns g
    --> ⊢ cross g s (j - ns g) (da 4 g i) (db 4 g i) = ((BK LG) (EV 4 g s i)) (z (j - ns g))
    · rw [X _ a, sy]
    --> a : ¬i < ns g;  b : j < ns g
    --> ⊢ cross g s (i - ns g) (da 4 g j) (db 4 g j) = ((BK LG) (z (i - ns g))) (EV 4 g s j)
    · exact X _ b
    --> a : ¬i < ns g;  b : ¬j < ns g
    --> ⊢ (dOO g s (tri (i - ns g) (j - ns g)) + if i = j then errB g s else 0) = ((BK LG) (z (i - ns g))) (z (j - ns g)) + ((if i = j then errB g s else 0) - (((BK LG) (z (i - ns g))) (z (j - ns g)) - dOO g s (tri (i - ns g) (j - ns g))))
    · ring
  have G' (i j) : GT g s (tri i j) = BK LG (v i) (v j) + Δ i j := by
    rw [GT_u hg, GTf, tr_symm (Gp g s), G]
    --> ⊢ ∀ (a b : ℕ), Gp g s a b = Gp g s b a
    intro a b; /-> a b : ℕ -/ simp only [G, Δ, sy (v a), sy (z (a-_)), tri_comm (a-_), or_comm, eq_comm (a := a)]
  have D : 0 ≤ quad (nn g) Δ c := by
    have : quad (nn g) Δ c = quad (Lno g) (fun i j => (if i = j then errB g s else 0) - (BK LG (z i) (z j) - dOO g s (tri i j))) fun i => c (ns g+i) := by
      unfold quad nn
      --> ⊢ ∑ i ∈ range (ns g + Lno g), ∑ j ∈ range (ns g + Lno g), c i * Δ i j * c j = ∑ i ∈ range (Lno g), ∑ j ∈ range (Lno g), (fun i => c (ns g + i)) i * … i j * (fun i => c (ns g + i)) j
      rw [sum_win _ (ns g) (Lno g) _ (by omega) fun i _ _ => by simp [Δ, show i < ns g by omega]]
      --> ⊢ ∑ m ∈ range (Lno g), ∑ j ∈ range (ns g + Lno g), c (ns g + m) * Δ (ns g + m) j * c j = …
      refine sum_congr rfl fun i _ => ?_
      --> i : ℕ;  x✝ : i ∈ range (Lno g)  ⊢ ∑ j ∈ range (ns g + Lno g), c (ns g + i) * Δ (ns g + i) j * c j = …
      rw [sum_win _ (ns g) (Lno g) _ (by omega) fun i _ _ => by simp [Δ, show i < ns g by omega]]; /-> ⊢ ∑ m ∈ range (Lno g), c (ns g + i) * Δ (ns g + i) (ns g + m) * c (ns g + m) = … -/ simp [Δ]
    rw [this, quad_sub, quad_diagonal, ← mul_sum, sub_nonneg]
    --> ⊢ (quad (Lno g) (fun i j => ((BK LG) (z i)) (z j) - dOO g s (tri i j)) fun i => c (ns g + i)) ≤ errB g s * ∑ i ∈ range (Lno g), c (ns g + i) ^ 2
    refine le_trans ?_ (mul_le_mul_of_nonneg_right (F.2.2.1 g hg s hs).2.1 (by positivity))
    --> ⊢ … ≤ err g s * …
    rw [er, sum_mul]
    --> ⊢ … ≤ ∑ i ∈ range (Lno g), (∑ n ∈ range (Lno g), |((BK LG) (z i)) (z n) - dOO g s (tri i n)|) * …
    refine sum_le_sum fun i hi => ?_
    --> i : ℕ;  hi : i ∈ range (Lno g)
    --> ⊢ ∑ j ∈ range (Lno g), (fun i => c (ns g + i)) i * … i j * (fun i => c (ns g + i)) j ≤ …
    rw [sum_mul]; refine sum_le_sum fun j hj => ?_
    --> j : ℕ;  hj : j ∈ range (Lno g)  ⊢ … ≤ |((BK LG) (z i)) (z j) - dOO g s (tri i j)| * …
    have a := single_le_sum (fun i _ => sq_nonneg (c (ns g+i))) hi
    --> a : c (ns g + i) ^ 2 ≤ ∑ x ∈ range (Lno g), c (ns g + x) ^ 2
    have b := single_le_sum (fun i _ => sq_nonneg (c (ns g+i))) hj
    --> b : c (ns g + j) ^ 2 ≤ ∑ x ∈ range (Lno g), c (ns g + x) ^ 2
    rw [mul_right_comm, mul_comm]; refine (le_abs_self _).trans ?_
    --> ⊢ |… * ((fun i => c (ns g + i)) i * (fun i => c (ns g + i)) j)| ≤ …
    rw [abs_mul]; gcongr; rw [abs_le]; /-> ⊢ -… ≤ (fun i => c (ns g + i)) i * (fun i => c (ns g + i)) j ∧ (fun i => c (ns g + i)) i * (fun i => c (ns g + i)) j ≤ ∑ i ∈ range (Lno g), c (ns g + i) ^ 2 -/ constructor <;> nlinarith [sq_nonneg (c (ns g+i)+c (ns g+j)), sq_nonneg (c (ns g+i)-c (ns g+j))]
  simp only [G', quad_add] at hc'
  --> hc' : … ≤ … - (quad (nn g) (fun i j => ((BK LG) (v i)) (v j)) c + quad (nn g) Δ c)
  rw [A, B_sum, map_sum]; simp only [map_smul, smul_eq_mul]
  --> ⊢ (quad (nn g) (Wp g s) fun i => ℓ (v i)) ≤ 2 * ∑ x ∈ range (nn g), c x * ℓ (v x) - ∑ i ∈ range (nn g), ∑ j ∈ range (nn g), c i * ((BK LG) (v i)) (v j) * c j
  simp only [quad] at hc' D ⊢; linarith

theorem dom : Dom LM LG WW := fun X => by
  --> ⊢ ∃ ι I c p q, ∑ p ∈ range LM, ∑ q ∈ range LM, ∑ r ∈ range LM, ∑ s ∈ range LM, WW p q r s * (X p q * X r s) ≤ 2 * ∑ i ∈ I, c i * X (p i) (q i) - ∑ i ∈ I, ∑ j ∈ I, c i * LG (p i) (p j) (q i) (q j) * c j
  have C : Comp 4 LM Lir := F.1
  have := fun (x : ℕ × ℕ) (h : x ∈ range 4 ×ˢ range 2) => block T F (mem_range.1 (mem_product.1 h).1) (mem_range.1 (mem_product.1 h).2) (lin X)
  --> this : ∀ x ∈ range 4 ×ˢ range 2, ∃ v ∈ Sub x.1 x.2, (quad (dn 4 x.1) (Wt x.1 x.2) fun m => (lin X) (EV 4 x.1 x.2 m)) ≤ 2 * (lin X) v - ((BK LG) v) v
  choose! v v1 v2 using this
  --> v : ℕ × ℕ → V;  v1 : ∀ x ∈ range 4 ×ˢ range 2, v x ∈ Sub x.1 x.2
  --> v2 : ∀ x ∈ range 4 ×ˢ range 2, (quad (dn 4 x.1) (Wt x.1 x.2) fun m => (lin X) (EV 4 x.1 x.2 m)) ≤ 2 * (lin X) (v x) - ((BK LG) (v x)) (v x)
  obtain ⟨w, hw⟩ : ∃ w, w = ∑ x ∈ range 4 ×ˢ range 2, v x := ⟨_, rfl⟩
  refine ⟨ℕ × ℕ, w.support, w, Prod.fst, Prod.snd, le_of_eq_of_le ?_ ((sum_le_sum v2).trans_eq ?_)⟩
  --> ⊢ … = ∑ i ∈ range 4 ×ˢ range 2, quad (dn 4 i.1) (Wt i.1 i.2) fun m => (lin X) (EV 4 i.1 i.2 m)
  · trans ∑ g ∈ range 4, ∑ p ∈ range LM, ∑ q ∈ range LM, if xo (Lir p) (Lir q) = g then ∑ r ∈ range LM, ∑ s ∈ range LM, WW p q r s * (X p q * X r s) else 0
    --> ⊢ … = ∑ g ∈ range 4, ∑ p ∈ range LM, ∑ q ∈ range LM, if xo (Lir p) (Lir q) = g then ∑ r ∈ range LM, ∑ s ∈ range LM, WW p q r s * (X p q * X r s) else 0
    · simp only [sum_comm (s := range 4), sum_ite_eq, mem_range, xo_lt, if_true]
    --> ⊢ (∑ g ∈ range 4, ∑ p ∈ range LM, ∑ q ∈ range LM, if xo (Lir p) (Lir q) = g then … else 0) = …
    rw [sum_product]; refine sum_congr rfl fun g hg => ?_
    --> g : ℕ;  hg : g ∈ range 4
    --> ⊢ (∑ p ∈ range LM, …) = ∑ y ∈ range 2, quad (dn 4 (g, y).1) (Wt (g, y).1 (g, y).2) fun m => (lin X) (EV 4 (g, y).1 (g, y).2 m)
    rw [mem_range] at hg
    --> hg : g < 4
    rw [C.sum hg _ fun a b h => if_neg h]
    --> ⊢ ∑ m ∈ range (dn 4 g), wt 4 g m • ((if xo (Lir (da 4 g m)) (Lir (db 4 g m)) = g then ∑ r ∈ range LM, ∑ s ∈ range LM, WW (da 4 g m) (db 4 g m) r s * (X (da 4 g m) (db 4 g m) * X r s) else 0) + if xo (Lir (db 4 g m)) (Lir (da 4 g m)) = g then ∑ r ∈ range LM, ∑ s ∈ range LM, WW (db 4 g m) (da 4 g m) r s * (X (db 4 g m) (da 4 g m) * X r s) else 0) = …
    simp only [quad, sum_comm (s := range 2)]; refine sum_congr rfl fun m hm => ?_
    --> m : ℕ;  hm : m ∈ range (dn 4 g)
    --> ⊢ … = ∑ y ∈ range (dn 4 g), ∑ x ∈ range 2, (lin X) (EV 4 g x m) * Wt g x m y * (lin X) (EV 4 g x y)
    have e := C.ir hg (mem_range.1 hm); have e' := (xo_comm _ _).trans e
    --> e : xo (Lir (da 4 g m)) (Lir (db 4 g m)) = g;  e' : xo (Lir (db 4 g m)) (Lir (da 4 g m)) = g
    rw [if_pos e, if_pos e', C.sum hg _ fun a b h => by rw [WW_x (by omega), zero_mul], C.sum hg _ fun a b h => by rw [WW_x (by omega), zero_mul], ← sum_add_distrib, smul_sum]
    refine sum_congr rfl fun n _ => ?_
    --> n : ℕ;  x✝ : n ∈ range (dn 4 g)  ⊢ (long)
    simp [sum_range_succ, Wt, pm, EV, sg, lin_ev, WW_a (db 4 g m)]; ring
  --> ⊢ ∑ i ∈ range 4 ×ˢ range 2, (2 * (lin X) (v i) - ((BK LG) (v i)) (v i)) = 2 * ∑ i ∈ w.support, w i * X i.1 i.2 - ∑ i ∈ w.support, ∑ j ∈ w.support, w i * LG i.1 j.1 i.2 j.2 * w j
  trans 2 * lin X w - BK LG w w
  --> ⊢ ∑ i ∈ range 4 ×ˢ range 2, (2 * (lin X) (v i) - ((BK LG) (v i)) (v i)) = 2 * (lin X) w - ((BK LG) w) w
  · rw [sum_sub_distrib, ← mul_sum, hw, map_sum, map_sum (BK LG), LinearMap.sum_apply]; congr 1
    --> ⊢ ∑ x ∈ range 4 ×ˢ range 2, ((BK LG) (v x)) (v x) = ∑ d ∈ range 4 ×ˢ range 2, ((BK LG) (v d)) (∑ x ∈ range 4 ×ˢ range 2, v x)
    exact sum_congr rfl fun x hx => by rw [map_sum, sum_eq_single_of_mem x hx fun y hy n => Sub_orth T C hx hy n (v1 x hx) (v1 y hy)]
  --> ⊢ 2 * (lin X) w - ((BK LG) w) w = …
  simp only [BK, lin, Finsupp.linearCombination_apply, Finsupp.sum, LinearMap.sum_apply, LinearMap.smul_apply, smul_eq_mul]; congr 1
  --> ⊢ ∑ x ∈ w.support, w x * ∑ x_1 ∈ w.support, w x_1 * LG x.1 x_1.1 x.2 x_1.2 = …
  exact sum_congr rfl fun _ _ => by rw [mul_sum]; /-> x✝¹ : ℕ × ℕ;  x✝ : x✝¹ ∈ w.support  ⊢ ∑ i ∈ w.support, w x✝¹ * (w i * LG x✝¹.1 i.1 x✝¹.2 i.2) = ∑ j ∈ w.support, w x✝¹ * LG x✝¹.1 j.1 x✝¹.2 j.2 * w j -/ exact sum_congr rfl fun _ _ => by ring
end My
end
end

-- Module Low
def Low.Facts : Prop :=
  ((∀ «t» : ℕ, «t» < (Numerics.«kn») → (((0 : ℝ) < (Numerics.«ks» «t»)) ∧ ((0 : ℝ) ≤ (Numerics.«kw» «t»)))) ∧ ((∀ «j» : ℕ, «j» < (3 : ℕ) → ((0 : ℝ) ≤ (Numerics.«kv» «j»))) ∧ (((Numerics.«th» (6 : ℕ)) + ((8 : ℝ) * (∑ «c» ∈ Finset.range (6 : ℕ), (Numerics.«pe» «c»)))) ≤ (1 : … (the rest restates the numerics in Lean)
section
noncomputable section
namespace My
open QM Numerics Finset Real
def Kk (x : Space) : ℝ := ∑ t ∈ range kn, kco t (ks t+ks t) * exp (-(1/(ks t+ks t)) * ‖x‖^2)
def Vk (t c : ℕ) (x : Space) : ℝ := ∑ j ∈ range 3, kq c j * kco t (ks t+(ks t+kv j)) * exp (-(1/(ks t+(ks t+kv j))) * ‖x - NP c‖^2)
def Lv (x : Space) : ℝ := ∑ c ∈ range 6, (-nZ c/‖x - NP c‖ + ∑ t ∈ range kn, Vk t c x)
def Lw (x : Space) : ℝ := 1/‖x‖ - Kk x + c0
variable [H : Base] (O : One.Facts) (T : TwoL.Facts) (S : Sos.Facts) (F : Low.Facts)
include F
lemma a1 {t} (h : t < kn) : 0 ≤ 1/(ks t+ks t) := by have := (F.1.1 t h).1; /-> this : 0 < ks t -/ positivity
lemma a2 {t j} (h : t < kn) (k : j < 3) : 0 ≤ 1/(ks t+(ks t+kv j)) := by have := (F.1.1 t h).1; have := F.1.2.1 j k; /-> this✝ : 0 < ks t;  this : 0 ≤ kv j -/ positivity
lemma Lv_w : Weight Lv := Weight.sum _ fun c _ => Weight.add (by fun_prop) (Weight.sum _ fun t ht => Weight.sum _ fun j hj =>
  ((Tempered.id.sub (.const _)).gaussian (a2 F (mem_range.1 ht) (mem_range.1 hj))).weight.const_mul _)
lemma Lw_w : Weight Lw := (Weight.sub (by fun_prop) (Weight.sum _ fun t ht => (te_g (a1 F (mem_range.1 ht))).weight.const_mul _)).add (.const _)
lemma mw_ok (x : Space) (hx : x ≠ 0) : 0 < Lm x ∧ 1 ≤ Lm x * Lw x := by
  obtain ⟨n0, g0, g1, P, A, B⟩ := F.2.2.1
  --> n0 : 0 < mN;  g0 : mg 0 = 0;  g1 : mg mN = 0;  P : ∀ i < mN, 0 < mA i ∧ 0 ≤ mb i ∧ 0 ≤ mg i
  --> A : ∀ i < mN, mA i ≤ PM i (mg i) (mg (i + 1)) 0 + ∑ k ∈ range 5, min 0 (PM i (mg i) (mg (i + 1)) (k + 1))
  --> B : ∀ i < mN, -c0 ≤ PW i (mg i) (mg (i + 1)) 0 + ∑ k ∈ range 5, min 0 (PW i (mg i) (mg (i + 1)) (k + 1))
  have r0 := norm_pos_iff.2 hx
  --> r0 : 0 < ‖x‖
  obtain ⟨i, hi, l, u⟩ : ∃ i < mN, mg i ≤ ‖x‖ ∧ (mg (i+1) = 0 ∨ ‖x‖ ≤ mg (i+1)) := by
    by_contra! h
    --> h : ∀ i < mN, mg i ≤ ‖x‖ → mg (i + 1) ≠ 0 ∧ mg (i + 1) < ‖x‖  ⊢ False
    have k (i) : i < mN → mg i ≤ ‖x‖ := by
      induction i with
      --> ⊢ 0 < mN → mg 0 ≤ ‖x‖
      | zero => simp [g0]
      --> ih : i < mN → mg i ≤ ‖x‖  ⊢ i + 1 < mN → mg (i + 1) ≤ ‖x‖
      | succ i ih => exact fun _ => (h i (by omega) (ih (by omega))).2.le
    exact (h (mN-1) (by omega) (k _ (by omega))).1 (by rwa [Nat.sub_add_cancel n0])
  obtain ⟨a0, b0, m0⟩ := P i hi
  --> a0 : 0 < mA i;  b0 : 0 ≤ mb i;  m0 : 0 ≤ mg i
  have a := Minorant.le (g := fun j => mg (i+j)) (m := 1) (B := mA i) (n := 5) (.sum (J := Lnk) fun t _ => minorant_g (Lmc t) (add_nonneg (abs_nonneg (Lma t)) b0))
    (fun j hj => by obtain rfl := Nat.lt_one_iff.1 hj; exact A i hi) one_pos m0 r0 l u
  --> a : mA i ≤ ∑ j ∈ range Lnk, Lmc j * rexp (-(|Lma j| + mb i) * ‖x‖ ^ 2)
  have b := Minorant.le (g := fun j => mg (i+j)) (m := 1) (B := -c0) (n := 5) (((minorant_poles 0 1 (by simp)).add (.sum (J := kn) fun t ht => minorant_g (-kco t (ks t+ks t)) (a1 F ht))).add (minorant_g (-1/mA i) b0))
    (fun j hj => by obtain rfl := Nat.lt_one_iff.1 hj; exact B i hi) one_pos m0 r0 l u
  --> b : -c0 ≤ 0 / ‖x‖ ^ 2 + 1 / ‖x‖ + ∑ j ∈ range kn, -kco j (ks j + ks j) * rexp (-(1 / (ks j + ks j)) * ‖x‖ ^ 2) + -1 / mA i * rexp (-mb i * ‖x‖ ^ 2)
  replace a : mA i ≤ Lm x * exp (-mb i * ‖x‖^2) := by simpa only [Lm, gsum, sum_mul, neg_add, add_mul, exp_add, mul_assoc] using a
  replace b : exp (-mb i * ‖x‖^2)/mA i ≤ Lw x := by
    simp only [neg_mul (kco _ _), sum_neg_distrib] at b; simp only [Lw, Kk]; rw [div_mul_eq_mul_div, neg_one_mul, neg_div, zero_div] at b; /-> b : -c0 ≤ 0 + 1 / ‖x‖ + -∑ x_1 ∈ range kn, kco x_1 (ks x_1 + ks x_1) * rexp (-(1 / (ks x_1 + ks x_1)) * ‖x‖ ^ 2) + -(rexp (-mb i * ‖x‖ ^ 2) / mA i)  ⊢ rexp (-mb i * ‖x‖ ^ 2) / mA i ≤ 1 / ‖x‖ - ∑ t ∈ range kn, kco t (ks t + ks t) * rexp (-(1 / (ks t + ks t)) * ‖x‖ ^ 2) + c0 -/ linarith
  have p : 0 < Lm x := pos_of_mul_pos_left (a0.trans_le a) (exp_nonneg _)
  exact ⟨p, le_trans (by rwa [← mul_div_assoc, one_le_div a0]) (mul_le_mul_of_nonneg_left b p.le)⟩
lemma ons (x : Config 24) : enn - kC - 276*c0 + ∑ i, Lv (x i) + ∑ i, ∑ j ∈ Iio i, Lw (x i - x j) ≤ (molecule 24 12 nuclei).potential x := by
  have k : ∀ t ∈ range kn, ∑ i, ∑ c ∈ range 6, Vk t c (x i) - (12 * kco t (ks t+ks t) + kw t * kself t/2) ≤ ∑ i, ∑ j ∈ Iio i, kco t (ks t+ks t) * exp (-(1/(ks t+ks t)) * ‖x i - x j‖^2) := fun t ht => by
    --> t : ℕ;  ht : t ∈ range kn
    --> ⊢ ∑ i, ∑ c ∈ range 6, Vk t c (x i) - (12 * kco t (ks t + ks t) + kw t * kself t / 2) ≤ ∑ i, ∑ j < i, kco t (ks t + ks t) * rexp (-(1 / (ks t + ks t)) * ‖x i - x j‖ ^ 2)
    obtain ⟨s0, w0⟩ := F.1.1 t (mem_range.1 ht)
    --> s0 : 0 < ks t;  w0 : 0 ≤ kw t
    have := mul_le_mul_of_nonneg_left ((posKernel_cloud_overlap (X := Space × Option (Fin 3)) Prod.fst (s := fun x => x.2.elim (ks t) fun j => ks t + kv j)
      (by rintro ⟨_,_|j⟩; exact s0; exact add_pos_of_pos_of_nonneg s0 (F.1.2.1 j j.2))).onsager (fun i => (x i, none)) (range 6 ×ˢ (univ : Finset (Fin 3))) (fun a => kq a.1 a.2) fun a => (NP a.1, some a.2)) w0
    simp only [Option.elim, sum_product, nd2_eq, sub_self, norm_zero, sum_sub_distrib] at this
    refine le_of_eq_of_le ?_ (this.trans_eq ?_)
    --> ⊢ … = kw t * (∑ x_1, ∑ x_2 ∈ range 6, ∑ x_3, kq x_2 ↑x_3 * (rexp (-‖x x_1 - NP x_2‖ ^ 2 / (ks t + (ks t + kv ↑x_3))) / √(ks t + (ks t + kv ↑x_3)) ^ 3) - ∑ x, rexp (-0 ^ 2 / (ks t + ks t)) / √(ks t + ks t) ^ 3 / 2 - (∑ x ∈ range 6, ∑ x_1, ∑ x_2 ∈ range 6, ∑ x_3, kq x ↑x_1 * (rexp (-nd2 x x_2 / (ks t + kv ↑x_1 + (ks t + kv ↑x_3))) / √(ks t + kv ↑x_1 + (ks t + kv ↑x_3)) ^ 3) * kq x_2 ↑x_3) / 2)
    · rw [mul_sub, mul_sub, ← sub_sub]; congr 1; congr 1
      --> ⊢ ∑ i, ∑ c ∈ range 6, Vk t c (x i) = kw t * …
      · simp only [Vk, mul_sum, Finset.sum_range (n := 3)]; iterate 3 refine sum_congr rfl fun _ _ => ?_
        --> x✝⁵ : Fin 24;  x✝⁴ : x✝⁵ ∈ univ;  x✝² : x✝³ ∈ range 6;  x✝¹ : Fin 3;  x✝ : x✝¹ ∈ univ
        --> ⊢ kq x✝³ ↑x✝¹ * kco t (ks t + (ks t + kv ↑x✝¹)) * rexp (-(1 / (ks t + (ks t + kv ↑x✝¹))) * ‖x x✝⁵ - NP x✝³‖ ^ 2) = kw t * (kq x✝³ ↑x✝¹ * (rexp (-‖x x✝⁵ - NP x✝³‖ ^ 2 / (ks t + (ks t + kv ↑x✝¹))) / √(ks t + (ks t + kv ↑x✝¹)) ^ 3))
        simp only [kco, neg_mul, one_div_mul_eq_div, neg_div]; /-> ⊢ kq x✝³ ↑x✝¹ * (kw t / √(ks t + (ks t + kv ↑x✝¹)) ^ 3) * rexp (-(‖x x✝⁵ - NP x✝³‖ ^ 2 / (ks t + (ks t + kv ↑x✝¹)))) = kw t * (kq x✝³ ↑x✝¹ * (rexp (-(‖x x✝⁵ - NP x✝³‖ ^ 2 / (ks t + (ks t + kv ↑x✝¹)))) / √(ks t + (ks t + kv ↑x✝¹)) ^ 3)) -/ ring
      --> ⊢ 12 * kco t (ks t + ks t) = kw t * ∑ x, rexp (-0 ^ 2 / (ks t + ks t)) / √(ks t + ks t) ^ 3 / 2
      · simp [kco]; /-> ⊢ 12 * (kw t / √(ks t + ks t) ^ 3) = kw t * (24 * ((√(ks t + ks t) ^ 3)⁻¹ / 2)) -/ ring
      --> ⊢ kw t * kself t / 2 = kw t * (… / 2)
      · simp only [kself, Finset.sum_range (n := 3), mul_div_assoc]
    --> ⊢ kw t * ∑ i, ∑ j < i, rexp (-‖x i - x j‖ ^ 2 / (ks t + ks t)) / √(ks t + ks t) ^ 3 = …
    · simp only [mul_sum]; iterate 2 refine sum_congr rfl fun _ _ => ?_
      --> x✝³ : Fin 24;  x✝² : x✝³ ∈ univ;  x✝¹ : Fin 24;  x✝ : x✝¹ ∈ Iio x✝³
      --> ⊢ kw t * (rexp (-‖x x✝³ - x x✝¹‖ ^ 2 / (ks t + ks t)) / √(ks t + ks t) ^ 3) = kco t (ks t + ks t) * rexp (-(1 / (ks t + ks t)) * ‖x x✝³ - x x✝¹‖ ^ 2)
      simp only [kco, neg_mul, one_div_mul_eq_div, neg_div]; /-> ⊢ kw t * (rexp (-(‖x x✝³ - x x✝¹‖ ^ 2 / (ks t + ks t))) / √(ks t + ks t) ^ 3) = kw t / √(ks t + ks t) ^ 3 * rexp (-(‖x x✝³ - x x✝¹‖ ^ 2 / (ks t + ks t))) -/ ring
  replace k := sum_le_sum k
  --> k : ∑ i ∈ range kn, (∑ i_1, ∑ c ∈ range 6, Vk i c (x i_1) - (12 * kco i (ks i + ks i) + kw i * kself i / 2)) ≤ ∑ i ∈ range kn, ∑ i_1, ∑ j < i_1, kco i (ks i + ks i) * rexp (-(1 / (ks i + ks i)) * ‖x i_1 - x j‖ ^ 2)
  rw [sum_sub_distrib] at k
  --> k : ∑ x_1 ∈ range kn, ∑ i, ∑ c ∈ range 6, Vk x_1 c (x i) - ∑ x ∈ range kn, (12 * kco x (ks x + ks x) + kw x * kself x / 2) ≤ …
  simp only [sum_comm (s := range kn) (t := (_ : Finset (Fin 24))), sum_comm (s := range kn) (t := range 6)] at k
  --> k : ∑ x_1, ∑ y ∈ range 6, ∑ x_2 ∈ range kn, Vk x_2 y (x x_1) - … ≤ ∑ x_1, ∑ y < x_1, ∑ x_2 ∈ range kn, kco x_2 (ks x_2 + ks x_2) * rexp (-(1 / (ks x_2 + ks x_2)) * ‖x x_1 - x y‖ ^ 2)
  have c : ∑ i : Fin 24, ∑ _j ∈ Iio i, c0 = 276*c0 := by
    simp only [sum_const, Fin.card_Iio, ← sum_smul, show ∑ i : Fin 24, (i:ℕ) = 276 by decide]; /-> ⊢ 276 • c0 = 276 * c0 -/ simp
  rw [pot_eq]; simp only [Lv, Lw, Kk, kC, sum_add_distrib, sum_sub_distrib, c] at k ⊢; /-> k : … - (∑ x ∈ range kn, 12 * kco x (ks x + ks x) + ∑ x ∈ range kn, kw x * kself x / 2) ≤ …  ⊢ (long) -/ linarith
include O
lemma Lv_ge (x : Space) (hx : ∀ c, x ≠ NP c) : ∑ c ∈ range 6, pB c + ∑ t ∈ range nU, uc t * Op t x - ∑ t ∈ range nR, uc (nU+t) * Op (nU+t) x - ∑ c ∈ range 6, pe c * (1/‖x - NP c‖^2) ≤ Lv x := by
  obtain ⟨gN, g0, g1, P⟩ := F.2.1
  --> gN : 0 < pN;  g0 : pg 0 = 0;  g1 : pg pN = 0
  --> P : ∀ c < 6, 0 < pe c ∧ ∀ i < pN, pB c ≤ PN c (pg i) (pg (i + 1)) 0 + ∑ k ∈ range 8, min 0 (PN c (pg i) (pg (i + 1)) (k + 1))
  have := sum_le_sum (s := range 6) fun c hc => Minorant.le (g := pg) ((((minorant_poles (pe c) (-nZ c) (.inl (P c (mem_range.1 hc)).1)).add
    (.sum (J := kn) fun t ht => .sum (J := 3) fun j hj => minorant_g (kq c j * kco t (ks t+(ks t+kv j))) (a2 F ht hj))).add
    (.sum (J := nU) fun t _ => minorant_g (if un t = c then -uc t else 0) (ua_nn t))).add (.sum (J := nR) fun t _ => minorant_g (if un (nU+t) = c then uc (nU+t) else 0) (ua_nn (nU+t))))
    (P c (mem_range.1 hc)).2 gN g0.ge (norm_pos_iff.2 (sub_ne_zero.2 (hx c))) (g0.le.trans (norm_nonneg _)) (.inl g1)
  --> this : ∑ i ∈ range 6, pB i ≤ ∑ i ∈ range 6, (pe i / ‖x - NP i‖ ^ 2 + -nZ i / ‖x - NP i‖ + ∑ j ∈ range kn, ∑ j_1 ∈ range 3, kq i j_1 * kco j (ks j + (ks j + kv j_1)) * rexp (-(1 / (ks j + (ks j + kv j_1))) * ‖x - NP i‖ ^ 2) + ∑ j ∈ range nU, (if un j = i then -uc j else 0) * rexp (-ua j * ‖x - NP i‖ ^ 2) + ∑ j ∈ range nR, (if un (nU + j) = i then uc (nU + j) else 0) * rexp (-ua (nU + j) * ‖x - NP i‖ ^ 2))
  have k (n) (e : ℕ → ℕ) (w : ℕ → ℝ) (h : ∀ t < n, e t < nU+nR) : ∑ c ∈ range 6, ∑ t ∈ range n, (if un (e t) = c then w t else 0) * exp (-ua (e t) * ‖x - NP c‖^2) = ∑ t ∈ range n, w t * Op (e t) x := by
    rw [sum_comm]; /-> ⊢ ∑ y ∈ range n, ∑ x_1 ∈ range 6, (if un (e y) = x_1 then w y else 0) * rexp (-ua (e y) * ‖x - NP x_1‖ ^ 2) = ∑ t ∈ range n, w t * Op (e t) x -/ exact sum_congr rfl fun t ht => by simp [Op, (O.1 _ (h t (mem_range.1 ht))).1]
  simp only [sum_add_distrib] at this
  rw [k nU (fun t => t) _ (by omega), k nR (nU+·) _ (by simp)] at this
  --> this : ∑ i ∈ range 6, pB i ≤ ∑ x_1 ∈ range 6, pe x_1 / ‖x - NP x_1‖ ^ 2 + ∑ x_1 ∈ range 6, -nZ x_1 / ‖x - NP x_1‖ + ∑ x_1 ∈ range 6, ∑ j ∈ range kn, ∑ j_1 ∈ range 3, kq x_1 j_1 * kco j (ks j + (ks j + kv j_1)) * rexp (-(1 / (ks j + (ks j + kv j_1))) * ‖x - NP x_1‖ ^ 2) + ∑ t ∈ range nU, -uc t * Op t x + ∑ t ∈ range nR, uc (nU + t) * Op (nU + t) x
  simp only [neg_mul (uc _), sum_neg_distrib] at this
  --> this : ∑ i ∈ range 6, pB i ≤ … + -∑ x_1 ∈ range nU, uc x_1 * Op x_1 x + …
  simp only [Lv, Vk, sum_add_distrib, mul_one_div]; /-> ⊢ … - ∑ x_1 ∈ range 6, pe x_1 / ‖x - NP x_1‖ ^ 2 ≤ ∑ x_1 ∈ range 6, -nZ x_1 / ‖x - NP x_1‖ + ∑ x_1 ∈ range 6, ∑ t ∈ range kn, ∑ j ∈ range 3, kq x_1 j * kco t (ks t + (ks t + kv j)) * rexp (-(1 / (ks t + (ks t + kv j))) * ‖x - NP x_1‖ ^ 2) -/ linarith
lemma Lφ_eq {a} (ha : a < LM) : Lφ a = (vec (BD 3) a).1 := by
  obtain ⟨l, V, -⟩ := F.2.2.2.1.2 a ha
  --> l : vl a = Ln a
  --> V : ∀ m < Ln a, vv0 (vo a + m) = LC a (Llo a + m) ∧ ∀ k < 3, bv (vi a m) k = Lpv (Llo a + m) k
  ext x; rw [Lφ, Lwin]
  --> x : Space  ⊢ ∑ m ∈ range (Ln a), LC a (Llo a + m) * LP (Llo a + m) x = ↑(vec (BD 3) a) x
  simp only [vec, l, Submodule.coe_sum, Finset.sum_apply, Submodule.coe_smul, Pi.smul_apply, smul_eq_mul, BD3]
  --> ⊢ … = ∑ x_1 ∈ range (Ln a), vv0 (vo a + x_1) * F3 (bv (vi a x_1)) x
  refine sum_congr rfl fun m hm => ?_
  --> m : ℕ;  hm : m ∈ range (Ln a)
  --> ⊢ LC a (Llo a + m) * LP (Llo a + m) x = vv0 (vo a + m) * F3 (bv (vi a m)) x
  obtain ⟨a,b⟩ := V m (mem_range.1 hm)
  --> ha : a✝ < LM;  l : vl a✝ = Ln a✝
  --> V : ∀ m < Ln a✝, vv0 (vo a✝ + m) = LC a✝ (Llo a✝ + m) ∧ ∀ k < 3, bv (vi a✝ m) k = Lpv (Llo a✝ + m) k
  --> hm : m ∈ range (Ln a✝);  a : vv0 (vo a✝ + m) = LC a✝ (Llo a✝ + m)
  --> b : ∀ k < 3, bv (vi a✝ m) k = Lpv (Llo a✝ + m) k
  --> ⊢ LC a✝ (Llo a✝ + m) * LP (Llo a✝ + m) x = vv0 (vo a✝ + m) * F3 (bv (vi a✝ m)) x
  rw [a]; congr 1; unfold LP F3; /-> ⊢ ∏ k, F1 (Lpv (Llo a✝ + m) ↑k) (x.ofLp k) = ∏ k, F1 (bv (vi a✝ m) ↑k) (x.ofLp k) -/ exact prod_congr rfl fun k _ => by rw [b k k.2]
include T S
theorem lower : Claim lowE := by
  refine (regular_molecule 24 12 nuclei).le_groundEnergy_iff_states.2 fun ψ ⟨sm, cs, hP, nm⟩ => ?_
  --> ψ : (Fin 24 → Space) → ℝ;  x✝ : (molecule 24 12 nuclei).IsState ψ;  sm : ContDiff ℝ (↑⊤) ψ
  --> cs : HasCompactSupport ψ;  hP : (molecule 24 12 nuclei).Allowed ψ
  --> nm : ∫ (x : Fin 24 → Space), ψ x ^ 2 = 1  ⊢ lowE ≤ (molecule 24 12 nuclei).energy ψ
  have hψ : Test ψ := ⟨sm, cs⟩
  have wv := Lv_w F; have ww := Lw_w F
  --> wv : Weight Lv;  ww : Weight Lw
  obtain ⟨γ, D, R, k⟩ := many hψ hP nm LM Lφ (fun p => (Lφ_t p).rapid) (psd_congr F.2.2.2.2.1 fun a ha b hb => by
      --> a : ℕ;  ha : a < LM;  b : ℕ;  hb : b < LM
      --> ⊢ (if a = b then 1 else 0) - wD a b = SpinOrbitals.δ a b - ∫ (y : Space), Lφ a y * Lφ b y
      rw [Lφ_eq O F ha, Lφ_eq O F hb]; simp only [wD, wD1, tS, m2_eq, vec_l, vec_r]; rfl) wv (∑ c ∈ range 6, pB c - ee 6) Lh (fun u hu => by
      --> u : Space → ℝ;  hu : Test u
      --> ⊢ (((∑ c ∈ range 6, pB c - ee 6) * ∫ (y : Space), u y ^ 2) + quad LM Lh fun p => ∫ (y : Space), Lφ p y * u y) ≤ form₁ Lv u u
      have ht := hu.trial
      --> ht : Trial u
      have k := one_body O ⟨u, ht⟩
      --> k : (quad nM oh fun a => (IP (vec (BD 3) a)) ⟨u, ht⟩) ≤ (QQ ⟨u, ht⟩) ⟨u, ht⟩ - (RR ⟨u, ht⟩) ⟨u, ht⟩
      have e : quad nM oh (fun a => IP (vec (BD 3) a) ⟨u, ht⟩) = quad LM Lh fun p => ∫ y, Lφ p y * u y := by
        rw [F.2.2.2.1.1]; refine sum_congr rfl fun a ha => sum_congr rfl fun b hb => ?_
        --> a : ℕ;  ha : a ∈ range LM;  b : ℕ;  hb : b ∈ range LM
        --> ⊢ (fun a => (IP (vec (BD 3) a)) ⟨u, ht⟩) a * oh a b * (fun a => (IP (vec (BD 3) a)) ⟨u, ht⟩) b = (fun p => ∫ (y : Space), Lφ p y * u y) a * Lh a b * (fun p => ∫ (y : Space), Lφ p y * u y) b
        rw [mem_range] at ha hb; simp only [Lφ_eq O F ha, Lφ_eq O F hb, (F.2.2.2.1.2 a ha).2.2 b hb]; /-> ha : a < LM;  hb : b < LM  ⊢ (IP (vec (BD 3) a)) ⟨u, ht⟩ * Lh a b * (IP (vec (BD 3) b)) ⟨u, ht⟩ = (∫ (y : Space), ↑(vec (BD 3) a) y * u y) * Lh a b * ∫ (y : Space), ↑(vec (BD 3) b) y * u y -/ rfl
      have p : ∫ x, (∑ c ∈ range 6, pB c + ∑ t ∈ range nU, uc t * Op t x - ∑ t ∈ range nR, uc (nU+t) * Op (nU+t) x - ∑ c ∈ range 6, pe c * (1/‖x - NP c‖^2)) * u x^2 ≤ ∫ x, Lv x * u x^2 := by
        refine integral_mono_ae (by fun_prop) (by fun_prop) ?_
        --> ⊢ (fun x => …) ≤ᵐ[volume] fun x => Lv x * u x ^ 2
        filter_upwards [ae_all_iff.2 fun c => volume.ae_ne (NP c)] with x hx
        --> x : Space;  hx : ∀ (i : ℕ), x ≠ NP i  ⊢ … ≤ Lv x * u x ^ 2
        exact mul_le_mul_of_nonneg_right (Lv_ge O F x hx) (sq_nonneg _)
      generalize ∑ c ∈ range 6, pB c = B at p ⊢
      --> B : ℝ
      --> p : ∫ (x : Space), (B + ∑ t ∈ range nU, uc t * Op t x - … - …) * u x ^ 2 ≤ ∫ (x : Space), Lv x * u x ^ 2
      --> ⊢ (((B - ee 6) * ∫ (y : Space), u y ^ 2) + quad LM Lh fun p => ∫ (y : Space), Lφ p y * u y) ≤ form₁ Lv u u
      simp only [add_mul, sub_mul, sum_mul, mul_assoc] at p
      --> p : ∫ (x : Space), B * u x ^ 2 + ∑ x_1 ∈ range nU, uc x_1 * (Op x_1 x * u x ^ 2) - ∑ x_1 ∈ range nR, uc (nU + x_1) * (Op (nU + x_1) x * u x ^ 2) - ∑ x_1 ∈ range 6, pe x_1 * (1 / ‖x - NP x_1‖ ^ 2 * u x ^ 2) ≤ ∫ (x : Space), Lv x * u x ^ 2
      simp (disch := fun_prop) only [integral_add, integral_sub, integral_finsetSum, integral_const_mul] at p
      --> p : (((B * ∫ (a : Space), u a ^ 2) + ∑ x ∈ range nU, uc x * ∫ (a : Space), Op x a * u a ^ 2) - ∑ x ∈ range nR, uc (nU + x) * ∫ (a : Space), Op (nU + x) a * u a ^ 2) - ∑ x ∈ range 6, pe x * ∫ (a : Space), 1 / ‖a - NP x‖ ^ 2 * u a ^ 2 ≤ ∫ (x : Space), Lv x * u x ^ 2
      have h := sum_le_sum (s := range 6) fun c hc => mul_le_mul_of_nonneg_left (hardy hu (NP c)) (F.2.1.2.2.2 c (mem_range.1 hc)).1.le
      --> h : ∑ i ∈ range 6, pe i * ∫ (x : Space), 1 / ‖x - NP i‖ ^ 2 * u x ^ 2 ≤ ∑ i ∈ range 6, pe i * (4 * ∫ (x : Space), gradSq u x)
      have t := mul_le_mul_of_nonneg_right F.1.2.2 (KT_nn ⟨u, ht⟩)
      --> t : (th 6 + 8 * ∑ c ∈ range 6, pe c) * (KT ⟨u, ht⟩) ⟨u, ht⟩ ≤ 1 * (KT ⟨u, ht⟩) ⟨u, ht⟩
      rw [← sum_mul] at h; rw [e, QQ_ap, RR_ap] at k; rw [form₁_self wv ht]
      --> k : (quad LM Lh fun p => ∫ (y : Space), Lφ p y * u y) ≤ th 6 * (KT ⟨u, ht⟩) ⟨u, ht⟩ + ee 6 * (IP ⟨u, ht⟩) ⟨u, ht⟩ + ∑ t ∈ range nU, uc t * ((PO t) ⟨u, ht⟩) ⟨u, ht⟩ - ∑ t ∈ range nR, uc (nU + t) * ((PO (nU + t)) ⟨u, ht⟩) ⟨u, ht⟩
      --> h : … ≤ (∑ i ∈ range 6, pe i) * (4 * ∫ (x : Space), gradSq u x)
      --> ⊢ … ≤ (∫ (x : Space), gradSq u x) / 2 + ∫ (x : Space), Lv x * u x ^ 2
      simp only [KT_self, IP, PO, bil_apply, ip, ← sq] at k t; /-> k : … ≤ ((th 6 * ((∫ (x : Space), gradSq u x) / 2) + ee 6 * ∫ (x : Space), u x ^ 2) + ∑ x ∈ range nU, uc x * ∫ (x_1 : Space), Op x x_1 * u x_1 ^ 2) - ∑ x ∈ range nR, uc (nU + x) * ∫ (x_1 : Space), Op (nU + x) x_1 * u x_1 ^ 2;  t : (th 6 + 8 * ∑ c ∈ range 6, pe c) * ((∫ (x : Space), gradSq u x) / 2) ≤ 1 * ((∫ (x : Space), gradSq u x) / 2) -/ linarith)
    ww Lm_w (fun x => by simp only [Lw, Kk, norm_neg]) (mw_ok F) WW (dom T S)
  --> γ : ℕ → ℕ → ℝ;  D : ℕ → ℕ → ℕ → ℕ → ℝ;  R : RDM γ D
  --> k : 24 * (∑ c ∈ range 6, pB c - ee 6) + ∑ p ∈ range LM, ∑ q ∈ range LM, Lh p q * γ p q + (∑ p ∈ range LM, ∑ q ∈ range LM, ∑ r ∈ range LM, ∑ s ∈ range LM, WW p q r s * D p q r s) / 2 ≤ ∑ i, ((∫ (x : Config 24), gradSqOf i ψ x) / 2 + ∫ (x : Config 24), Lv (x i) * ψ x ^ 2) + ∑ i, ∑ j < i, ∫ (x : Config 24), Lw (x i - x j) * ψ x ^ 2
  have s := sos S R
  --> s : -sosC ≤ ∑ p ∈ range LM, ∑ q ∈ range LM, Lh p q * γ p q + (S4 fun p q r s => WW p q r s * D p q r s) / 2
  have wM := (regular_molecule 24 12 nuclei).weight
  --> wM : Weight (molecule 24 12 nuclei).potential
  have r := hψ.rapid.pow 2
  --> r : Rapid fun x => ψ x ^ 2
  have i1 (i : Fin 24) : Integrable fun x : Config 24 => Lv (x i) * ψ x^2 := (Weight.mul_rapid (wv.comp (by fun_prop)) r).integrable
  have i2 (i j : Fin 24) : Integrable fun x : Config 24 => Lw (x i - x j) * ψ x^2 := (Weight.mul_rapid (ww.comp (by fun_prop)) r).integrable
  have i0 := r.integrable.const_mul (enn - kC - 276*c0)
  --> i0 : Integrable (fun x => (enn - kC - 276 * c0) * ψ x ^ 2) volume
  have j1 := integrable_finsetSum univ fun i _ => i1 i
  --> j1 : Integrable (fun a => ∑ i, Lv (a i) * ψ a ^ 2) volume
  have j2 (i) := integrable_finsetSum (Iio i) fun j _ => i2 i j
  --> j2 : ∀ (i : Fin 24), Integrable (fun a => ∑ i_1 < i, Lw (a i - a i_1) * ψ a ^ 2) volume
  have j3 := integrable_finsetSum univ fun i _ => j2 i
  --> j3 : Integrable (fun a => ∑ i, ∑ i_1 < i, Lw (a i - a i_1) * ψ a ^ 2) volume
  have p := integral_mono ((i0.add j1).add j3) (wM.mul_rapid r).integrable fun x => by
    --> x : Fin 24 → Space
    --> ⊢ (((fun x => (enn - kC - 276 * c0) * ψ x ^ 2) + fun a => ∑ i, Lv (a i) * ψ a ^ 2) + fun a => ∑ i, ∑ i_1 < i, Lw (a i - a i_1) * ψ a ^ 2) x ≤ (molecule 24 12 nuclei).potential x * ψ x ^ 2
    simp only [Pi.add_apply, ← sum_mul, ← add_mul]; /-> ⊢ (enn - kC - 276 * c0 + ∑ i, Lv (x i) + ∑ i, ∑ i_1 < i, Lw (x i - x i_1)) * ψ x ^ 2 ≤ … -/ exact mul_le_mul_of_nonneg_right (ons F x) (sq_nonneg _)
  --> p : ∫ (x : Fin 24 → Space), (((fun x => (enn - kC - 276 * c0) * ψ x ^ 2) + fun a => ∑ i, Lv (a i) * ψ a ^ 2) + fun a => ∑ i, ∑ i_1 < i, Lw (a i - a i_1) * ψ a ^ 2) x ≤ ∫ (x : Fin 24 → Space), (molecule 24 12 nuclei).potential x * ψ x ^ 2
  rw [integral_add' (i0.add j1) j3, integral_add' i0 j1, integral_const_mul, nm, integral_finsetSum _ fun i _ => i1 i, integral_finsetSum _ fun i _ => j2 i] at p
  --> p : ((enn - kC - 276 * c0) * 1 + ∑ i, ∫ (a : Config 24), Lv (a i) * ψ a ^ 2) + ∑ i, ∫ (a : Config 24), … ≤ …
  simp only [fun i => integral_finsetSum (Iio i) fun j _ => i2 i j] at p
  --> p : … + ∑ x, ∑ i < x, ∫ (a : Config 24), Lw (a x - a i) * ψ a ^ 2 ≤ …
  rw [energy_eq wM hψ.trial, lowE]; rw [sum_add_distrib] at k; rw [S4] at s
  --> k : … ≤ (∑ x, (∫ (x_1 : Config 24), gradSqOf x ψ x_1) / 2 + ∑ x, ∫ (x_1 : Config 24), Lv (x_1 x) * ψ x_1 ^ 2) + …
  --> s : -sosC ≤ … + (∑ p ∈ range LM, ∑ q ∈ range LM, ∑ r ∈ range LM, ∑ s ∈ range LM, WW p q r s * D p q r s) / 2
  --> ⊢ enn - kC - 276 * c0 + 24 * (∑ c ∈ range 6, pB c - ee 6) - sosC ≤ ∑ i, (∫ (x : Config 24), gradSqOf i ψ x) / (2 * (molecule 24 12 nuclei).mass i) + ∫ (x : Fin 24 → Space), (molecule 24 12 nuclei).potential x * ψ x ^ 2
  simp only [show ∀ i, (molecule 24 12 nuclei).mass i = 1 from fun _ => rfl, mul_one]; /-> ⊢ … ≤ ∑ x, (∫ (x_1 : Config 24), gradSqOf x ψ x_1) / 2 + … -/ linarith
end My
end
end

-- Module Main
def Main.Facts : Prop :=
  ((-(349.8296 : ℝ)) ≤ (Numerics.«lowE»)) ∧
  ((Numerics.«upE» < ((-(346.136 : ℝ)) * Numerics.«nNN»)) ∧ (((Numerics.«upE» / Numerics.«nNN»)) < (0 : ℝ))) ∧
  True
theorem Facts.Ints (h : _root_.Facts) : Ints.Facts :=
  ⟨h.1, h.2.1, h.2.2.1, h.2.2.2.1, trivial⟩
theorem Facts.Com (h : _root_.Facts) : Com.Facts :=
  ⟨h.2.2.2.2.1, trivial⟩
theorem Facts.TwoU (h : _root_.Facts) : TwoU.Facts := …  -- left out, as it's much like another proof
theorem Facts.One (h : _root_.Facts) : One.Facts := …  -- left out, as it's much like another proof
theorem Facts.TwoL (h : _root_.Facts) : TwoL.Facts :=
  ⟨h.2.2.2.2.2.2.2.2.2.2.2.2.2.2.2.2.2.2.2.2.2.2.2.2.2.1, h.2.2.2.2.2.2.2.2.2.2.2.2.2.2.2.2.2.2.2.2.2.2.2.2.2.2.1, h.2.2.2.2.2.2.2.2.2.2.2.2.2.2.2.2.2.2.2.2.2.2.2.2.2.2.2.1, h.2.2.2.2.2.2.2.2.2.2.2.2.2.2.2.2.2.2.2.2.2.2.2.2.2.2.2.2.1, h.2.2.2.2.2.2.2.2.2.2.2.2.2.2.2.2.2.2.2.2.2.2.2.2.2.2.2.2.2.1, h.2.2.2.2.2.2.2.2.2.2.2.2.2.2.2.2.2.2.2.2.2.2.2.2.2.2.2.2.2.2.1, trivial⟩
theorem Facts.Sos (h : _root_.Facts) : Sos.Facts := …  -- left out, as it's much like another proof
theorem Facts.Low (h : _root_.Facts) : Low.Facts :=
  ⟨h.2.2.2.2.2.2.2.2.2.2.2.2.2.2.2.2.2.2.2.2.2.2.2.2.2.2.2.2.2.2.2.2.2.2.2.1, h.2.2.2.2.2.2.2.2.2.2.2.2.2.2.2.2.2.2.2.2.2.2.2.2.2.2.2.2.2.2.2.2.2.2.2.2.1, h.2.2.2.2.2.2.2.2.2.2.2.2.2.2.2.2.2.2.2.2.2.2.2.2.2.2.2.2.2.2.2.2.2.2.2.2.2.1, h.2.2.2.2.2.2.2.2.2.2.2.2.2.2.2.2.2.2.2.2.2.2.2.2.2.2.2.2.2.2.2.2.2.2.2.2.2.2.1, h.2.2.2.2.2.2.2.2.2.2.2.2.2.2.2.2.2.2.2.2.2.2.2.2.2.2.2.2.2.2.2.2.2.2.2.2.2.2.2.1, trivial⟩
theorem Facts.Main (h : _root_.Facts) : Main.Facts := …  -- left out, as it's much like another proof
section
theorem main : Facts → Claim (-349.8296) ∧ ¬Claim (-346.136) := fun h =>
  have : My.Base := ⟨h.Ints, h.Com⟩
  ⟨le_trans (le_of_eq_of_le (by norm_num) h.Main.1) (My.lower h.One h.TwoL h.Sos h.Low), My.upper h.TwoU (h.Main.2.1.1.trans_eq (by norm_num))⟩
end
```
